# Energy of the cluster Li₄H₂²⁺: bounds proved in Lean

## Problem

I want rigorous lower and upper bounds on the ground-state energy of the cluster Li₄H₂²⁺, in hartree. It has 12 electrons, whose total spin is free. The Hamiltonian is the nonrelativistic Coulomb one, with fixed point nuclei, and the energy includes their repulsion. The Lean file below gives their positions in bohr.

## Result

The exact value is between -30.98546 and -30.78053. The bounds differ by 0.66% of the size of the lower one.

## The claim in Lean 4

```lean
import Mathlib

open MeasureTheory

abbrev Space := EuclideanSpace ℝ (Fin 3)

/-- `N` quantum particles: their masses, their potential energy, and a condition on their wave function. -/
structure Particles (N : ℕ) where
  mass : Fin N → ℝ
  potential : (Fin N → Space) → ℝ
  Allowed : ((Fin N → Space) → ℝ) → Prop

def Particles.IsState {N : ℕ} (S : Particles N) (ψ : (Fin N → Space) → ℝ) : Prop :=
  ContDiff ℝ (⊤ : ℕ∞) ψ ∧ HasCompactSupport ψ ∧ S.Allowed ψ ∧ ∫ x, ψ x ^ 2 = 1

noncomputable def kinetic {N : ℕ} (mass : Fin N → ℝ) (ψ : (Fin N → Space) → ℝ)
    (x : Fin N → Space) : ℝ :=
  ∑ i, ∑ k, fderiv ℝ ψ x (Pi.single i (EuclideanSpace.single k 1)) ^ 2 / (2 * mass i)

noncomputable def Particles.energy {N : ℕ} (S : Particles N) (ψ : (Fin N → Space) → ℝ) : ℝ :=
  ∫ x, (kinetic S.mass ψ x + S.potential x * ψ x ^ 2)

noncomputable def Particles.groundEnergy {N : ℕ} (S : Particles N) : ℝ :=
  sInf (S.energy '' {ψ | S.IsState ψ})

/-- The Pauli principle for electrons, of which the first `up` have spin up and the rest spin down. -/
def Pauli {N : ℕ} (up : ℕ) (ψ : (Fin N → Space) → ℝ) : Prop :=
  ∀ i j : Fin N, i ≠ j → (i.val < up ↔ j.val < up) → ∀ x, ψ (x ∘ Equiv.swap i j) = -ψ x

/-- The Coulomb energy of electrons at `x`, among nuclei given as (charge, position). -/
noncomputable def coulomb {N : ℕ} (nuclei : List (ℝ × Space)) (x : Fin N → Space) : ℝ :=
  ∑ i, ((∑ j ∈ Finset.Iio i, 1 / ‖x i - x j‖) - (nuclei.map fun n => n.1 / ‖x i - n.2‖).sum)

/-- The Coulomb repulsion of the nuclei, with each pair counted once. -/
noncomputable def nuclearRepulsion : List (ℝ × Space) → ℝ
  | [] => 0
  | n :: rest => (rest.map fun m => n.1 * m.1 / ‖n.2 - m.2‖).sum + nuclearRepulsion rest

/-- `N` electrons, `up` of them with spin up, among fixed nuclei. -/
noncomputable def molecule (N up : ℕ) (nuclei : List (ℝ × Space)) : Particles N where
  mass _ := 1
  potential x := coulomb nuclei x + nuclearRepulsion nuclei
  Allowed := Pauli up

/-- The same particles, with a further condition on their wave function. -/
def Particles.restrict {N : ℕ} (S : Particles N) (P : ((Fin N → Space) → ℝ) → Prop) : Particles N :=
  { S with Allowed := fun ψ => S.Allowed ψ ∧ P ψ }

/-- The same particles, with `V` added to their potential energy. -/
def Particles.perturb {N : ℕ} (S : Particles N) (V : (Fin N → Space) → ℝ) : Particles N :=
  { S with potential := fun x => S.potential x + V x }

/-- The energy levels, by the min-max principle. They are counted from 0, with multiplicity. -/
noncomputable def Particles.level {N : ℕ} (S : Particles N) (k : ℕ) : ℝ :=
  sInf {E | ∃ ψ : Fin (k + 1) → (Fin N → Space) → ℝ, ∀ c : Fin (k + 1) → ℝ, ∑ a, c a ^ 2 = 1 →
    S.IsState (∑ a, c a • ψ a) ∧ S.energy (∑ a, c a • ψ a) ≤ E}

noncomputable def mean {N : ℕ} (f ψ : (Fin N → Space) → ℝ) : ℝ :=
  ∫ x, f x * ψ x ^ 2

/-- The value of `A` in the ground state, or its least value if there are several: the lower limit of
`A ψ` as the energy of `ψ` tends to the lowest. -/
noncomputable def Particles.groundValue {N : ℕ} (S : Particles N) (A : ((Fin N → Space) → ℝ) → ℝ) : ℝ :=
  sSup {a | ∃ ε > 0, ∀ ψ, S.IsState ψ → S.energy ψ ≤ S.groundEnergy + ε → a ≤ A ψ}

noncomputable def nuclei : List (ℝ × Space) :=
  [(3, !₂[-0.214, 0.031, -7.156]), (3, !₂[0.408, 1.023, -0.999]), (3, !₂[-0.02, -3.477, 3.231]),
   (3, !₂[-0.201, 2.384, 5.316]), (1, !₂[0.052, -0.018, 2.805]), (1, !₂[0.03, 0.135, -3.982])]

noncomputable def quantity : ℝ :=
  (molecule 12 6 nuclei).groundEnergy

def Claim (bound : ℝ) : Prop :=
  bound ≤ quantity
```

## Numerical facts

These assertions were checked in ball arithmetic. The proof assumes them, as the proposition `Facts` about exact real numbers, with their definitions in the namespace `Numerics`. A body of `...` stands for an array in the certificate.

```python
# Finite facts for two-sided bounds on the ground-state energy of Li4H2(2+).
bits = 64
def par(i: Nat) -> Nat: ...
def rp(i: Nat) -> Real: ...
nP = par(0)
nT = par(1)
cpi = 1/(pi*sqrt(pi))
def dl(i: Nat, j: Nat) -> Real:
    return real(1) if i == j else 0
def tw(i: Nat, j: Nat) -> Real:
    return real(1) if i == j else 2
def sq3(a: Real, b: Real, c: Real) -> Real:
    return a*a+b*b+c*c
def fnn(s: Real, D: Real) -> Real:
    u = 1/s
    return cpi*u*sqrt(u)*exp(-(D*u))
def fcou(s: Real, D: Real) -> Real:
    x = D/s
    return 2/sqrt(pi*s)*boys(0, x) if x < 0.00001 else erf(sqrt(x))/sqrt(D)
def pick(k: Nat, a: Real, b: Real, c: Real) -> Real:
    return a if k == 0 else b if k == 1 else c
def NZ(A: Nat) -> Real:
    return real(3) if A < 4 else 1
@table(6, 3)
def NX(A: Nat, k: Nat) -> Real:
    return pick(k, -0.214, 0.031, -7.156) if A == 0 else pick(k, 0.408, 1.023, -0.999) if A == 1 else pick(k, -0.02, -3.477, 3.231) if A == 2 else pick(k, -0.201, 2.384, 5.316) if A == 3 else pick(k, 0.052, -0.018, 2.805) if A == 4 else pick(k, 0.03, 0.135, -3.982)
ENuc = sum(NZ(D)*NZ(A)/sqrt(sq3(NX(D,0)-NX(A,0), NX(D,1)-NX(A,1), NX(D,2)-NX(A,2))) for A in range(6) for D in range(A))

# Primitive Gaussians of unit integral, and their products.
def pl(i: Nat) -> Real: ...
def px(i: Nat, k: Nat) -> Real: ...
@table(nP)
def ps(i: Nat) -> Real:
    return exp(pl(i))
def pd2(i: Nat, j: Nat) -> Real:
    return sq3(px(i,0)-px(j,0), px(i,1)-px(j,1), px(i,2)-px(j,2))
@table(nT, nT)
def sS(i: Nat, j: Nat) -> Real:
    return fnn(ps(i)+ps(j), pd2(i,j))
@table(nT, nT)
def sG(i: Nat, j: Nat) -> Real:
    return ps(i)*ps(j)/(ps(i)+ps(j))
@table(nT, nT, 3)
def sX(i: Nat, j: Nat, k: Nat) -> Real:
    return (ps(j)*px(i,k)+ps(i)*px(j,k))/(ps(i)+ps(j))
def sd2(i: Nat, j: Nat, x: Real, y: Real, z: Real) -> Real:
    return sq3(sX(i,j,0)-x, sX(i,j,1)-y, sX(i,j,2)-z)
def pT(i: Nat, j: Nat) -> Real:
    return (3-2*pd2(i,j)/(ps(i)+ps(j)))/(ps(i)+ps(j))*sS(i,j)
def pV(i: Nat, j: Nat) -> Real:
    return sum(NZ(A)*(sS(i,j)*fcou(sG(i,j), sd2(i,j,NX(A,0),NX(A,1),NX(A,2)))) for A in range(6))

# ---- Upper bound: an antisymmetrised product of six geminals. ----
nR = par(2)
nL = par(3)
nK = par(4)
def uo(A: Nat) -> Nat: ...
def un(A: Nat) -> Nat: ...
def uC(A: Nat, m: Nat, i: Nat) -> Real: ...
def ur(A: Nat, m: Nat) -> Real: ...
def jo(A: Nat) -> Nat: ...
def jn(A: Nat) -> Nat: ...
def jc(A: Nat, s: Nat) -> Real: ...
def ko(A: Nat, D: Nat) -> Nat: ...
def kn(A: Nat, D: Nat) -> Nat: ...
def kf(A: Nat, D: Nat, m: Nat, n: Nat, s: Nat) -> Real: ...
@table(6)
def uz(A: Nat) -> Real:
    return sum(ur(A,m)**2 for m in range(nR))
@table(6, nR)
def uw(A: Nat, m: Nat) -> Real:
    return ur(A,m)/sqrt(uz(A))
@table(6, nL, nL)
def uD(A: Nat, i: Nat, j: Nat) -> Real:
    return sum(uw(A,m)**2*(uC(A,m,i)*uC(A,m,j)) for m in range(nR))
@table(6, nL, nL)
def uG(A: Nat, i: Nat, j: Nat) -> Real:
    return sum(uw(A,m)*(uC(A,m,i)*uC(A,m,j)) for m in range(nR))
@table(6, nR, 6, nL)
def uS(A: Nat, m: Nat, D: Nat, j: Nat) -> Real:
    return sum(uC(A,m,i)*sS(uo(A)+i, uo(D)+j) for i in range(un(A)))
def pE(i: Nat, j: Nat, k: Nat, l: Nat) -> Real:
    return sS(i,j)*sS(k,l)*fcou(sG(i,j)+sG(k,l), sd2(i,j,sX(k,l,0),sX(k,l,1),sX(k,l,2)))
def pE3(i: Nat, j: Nat, k: Nat) -> Real:
    return sS(i,j)*fcou(sG(i,j)+ps(k), sd2(i,j,px(k,0),px(k,1),px(k,2)))
def pE2(i: Nat, j: Nat) -> Real:
    return fcou(ps(i)+ps(j), pd2(i,j))
@table(6, nL, nL)
def uE(A: Nat, i: Nat, k: Nat) -> Real:
    return sum(tw(i,j)*sum(tw(k,l)*((uG(A,i,k)*uG(A,j,l)+uG(A,i,l)*uG(A,j,k)+20*(uD(A,i,j)*uD(A,k,l)))*pE(uo(A)+i,uo(A)+j,uo(A)+k,uo(A)+l)) for l in range(k+1)) for j in range(i+1)) if i < un(A) and k <= i else 0
@table(6, 6)
def JF(A: Nat, D: Nat) -> Real:
    return sum(uD(A,i,j)*sum(jc(D,s)*pE3(uo(A)+i,uo(A)+j,jo(D)+s) for s in range(jn(D))) for i in range(un(A)) for j in range(un(A)))
@table(6, 6)
def JJ(A: Nat, D: Nat) -> Real:
    return sum(jc(A,s)*sum(jc(D,t)*pE2(jo(A)+s,jo(D)+t) for t in range(jn(D))) for s in range(jn(A)))
@table(6, 6)
def KK(A: Nat, D: Nat) -> Real:
    @table(kn(A,D), un(A), un(D))
    def y(s: Nat, i: Nat, j: Nat) -> Real:
        return pE3(uo(A)+i, uo(D)+j, ko(A,D)+s)
    @table(kn(A,D), kn(A,D))
    def z(s: Nat, t: Nat) -> Real:
        return pE2(ko(A,D)+s, ko(A,D)+t)
    return sum(uw(A,m)**2*uw(D,n)**2*(2*sum(kf(A,D,m,n,s)*sum(uC(A,m,i)*sum(uC(D,n,j)*y(s,i,j) for j in range(un(D))) for i in range(un(A))) for s in range(kn(A,D)))-sum(kf(A,D,m,n,s)*sum(kf(A,D,m,n,t)*z(s,t) for t in range(kn(A,D))) for s in range(kn(A,D)))) for m in range(nK) for n in range(nK))
EUp = ENuc+sum(2*sum(uD(A,i,j)*(pT(uo(A)+i,uo(A)+j)-pV(uo(A)+i,uo(A)+j)) for i in range(un(A)) for j in range(un(A)))+sum(tw(i,k)*uE(A,i,k) for i in range(un(A)) for k in range(i+1))/2+10*(JJ(A,A)-2*JF(A,A))+sum(0 if A == D else 2*(JF(A,D)+JF(D,A)-JJ(A,D))-KK(min(A,D),max(A,D)) for D in range(6)) for A in range(6))
assert show(EUp) < -30.78053 and nK <= nR and all(0 < uz(A) for A in range(6)) and psd(6*nR, lambda p, q: dl(p,q)-sum(uC(q//nR,q%nR,j)*uS(p//nR,p%nR,q//nR,j) for j in range(un(q//nR))))

# ---- Lower bound. First, 1/r >= w(r) + 1/rho(r), with w a positive sum of Gaussians. ----
nA = par(5)
nU = par(6)
nV = par(7)
nM = par(8)
nD = par(9)
nX = par(10)
nZ = par(11)
nB = par(12)
nQ = par(13)
nN = par(14)
nW = par(15)
nG = par(16)
nF = par(24)
def wl(k: Nat, i: Nat) -> Real: ...
def rl(j: Nat) -> Real: ...
@table(nW)
def wb(k: Nat) -> Real:
    return exp(wl(k,0))
@table(nW)
def wc(k: Nat) -> Real:
    return exp(wl(k,1))
@table(6)
def ra(j: Nat) -> Real:
    return 1 if j == 0 else exp(rl(j))
def fw(r: Real) -> Real:
    return sum(wc(k)*fnn(wb(k), r**2) for k in range(nW))
def fq(r: Real) -> Real:
    return ra(1)+r*(ra(2)+r*(ra(3)+r*(ra(4)+r*ra(5))))
def gr(i: Nat) -> Real:
    return (20*real(i)/nG)**2
assert all(fw(gr(i))*(1/fq(gr(i))+gr(i+1)) <= 1 for i in range(nG)) and fw(gr(nG))*(1/fq(gr(nG))+gr(nG)) <= 1 and all(wb(k) <= 2*gr(nG)*(1/fq(gr(nG))+gr(nG)) for k in range(nW))

# Reference charges for the positive definite part w.
def nl(m: Nat) -> Nat: ...
def nk(m: Nat, s: Nat) -> Nat: ...
def nc(m: Nat, s: Nat) -> Real: ...
def ng(m: Nat, s: Nat) -> Real: ...
def nx(m: Nat, s: Nat, k: Nat) -> Real: ...
@table(nN, nQ)
def ns(m: Nat, s: Nat) -> Real:
    return wb(nk(m,s))+exp(ng(m,s))
@table(nN, nQ)
def nw(m: Nat, s: Nat) -> Real:
    return wc(nk(m,s))*nc(m,s) if nk(m,s) < nW else 0
@table(nN, nN)
def NG(m: Nat, l: Nat) -> Real:
    return sum(wc(k)*sum(dl(nk(m,s),k)*nc(m,s)*sum(dl(nk(l,t),k)*nc(l,t)*fnn(wb(k)/2+exp(ng(m,s))+(wb(k)/2+exp(ng(l,t))), sq3(nx(m,s,0)-nx(l,t,0), nx(m,s,1)-nx(l,t,1), nx(m,s,2)-nx(l,t,2))) for t in range(nl(l))) for s in range(nl(m))) for k in range(nW))

# The dictionary of one-particle functions. The first nA are the active orbitals.
def lo(i: Nat) -> Nat: ...
def ln(i: Nat) -> Nat: ...
def pc(i: Nat) -> Real: ...
def km(i: Nat) -> Nat: ...
def kp(i: Nat) -> Nat: ...
def dn(i: Nat) -> Nat:
    return ln(i) if i < nV or nM <= i else nl(km(i))*ln(kp(i))
def kC(m: Nat, s: Nat, t: Nat) -> Real:
    return nw(m,s)*pc(t)*fnn(ns(m,s)+ps(t), sq3(nx(m,s,0)-px(t,0), nx(m,s,1)-px(t,1), nx(m,s,2)-px(t,2)))
def kS(m: Nat, s: Nat, t: Nat) -> Real:
    return ns(m,s)*ps(t)/(ns(m,s)+ps(t))
def kX(m: Nat, s: Nat, t: Nat, k: Nat) -> Real:
    return (ps(t)*nx(m,s,k)+ns(m,s)*px(t,k))/(ns(m,s)+ps(t))
@table(nD, nQ)
def dc(i: Nat, s: Nat) -> Real:
    return pc(lo(i)+s) if i < nV or nM <= i else kC(km(i), s//ln(kp(i)), lo(kp(i))+s%ln(kp(i)))
@table(nD, nQ)
def ds(i: Nat, s: Nat) -> Real:
    return ps(lo(i)+s) if i < nV or nM <= i else kS(km(i), s//ln(kp(i)), lo(kp(i))+s%ln(kp(i)))
@table(nD, nQ, 3)
def dx(i: Nat, s: Nat, k: Nat) -> Real:
    return px(lo(i)+s, k) if i < nV or nM <= i else kX(km(i), s//ln(kp(i)), lo(kp(i))+s%ln(kp(i)), k)
def dd2(i: Nat, s: Nat, j: Nat, t: Nat) -> Real:
    return sq3(dx(i,s,0)-dx(j,t,0), dx(i,s,1)-dx(j,t,1), dx(i,s,2)-dx(j,t,2))
@table(nD, nD)
def DS(i: Nat, j: Nat) -> Real:
    return sum(dc(i,s)*sum(dc(j,t)*fnn(ds(i,s)+ds(j,t), dd2(i,s,j,t)) for t in range(dn(j))) for s in range(dn(i)))

def ik(m: Nat, p: Nat) -> Nat: ...
def kc(m: Nat, p: Nat, q: Nat) -> Real: ...
def di(v: Nat) -> Nat: ...
def fr(v: Nat) -> Nat: ...
def lj(v: Nat) -> Nat: ...
def bf(v: Nat, q: Nat) -> Real: ...
def ba(F: Nat, q: Nat, p: Nat) -> Real: ...
def he(q: Nat, p: Nat) -> Real: ...
def Xi(v: Nat, p: Nat) -> Real: ...
def Nd(v: Nat, j: Nat) -> Real: ...
assert 6 <= nA and (nA <= nF and nF <= nU) and nU <= nV and nV <= nM and nB <= nZ and 0 < nN and all(fr(v) < 6 and (di(v) < nV or nM <= di(v)) for v in range(nZ)) and all(di(v) < nM for v in range(nB)) and all(ik(m,p) == 0 or nV <= ik(m,p) and ik(m,p) < nM and km(ik(m,p)) == m and kp(ik(m,p)) == p for m in range(nN) for p in range(nA))
@table(nN, nA, nA)
def KM(m: Nat, p: Nat, q: Nat) -> Real:
    return 0 if ik(m,p) == 0 or ik(m,q) == 0 else kc(m,p,q)-kc(m,q,p)
@table(6, nA, nM)
def FV(F: Nat, q: Nat, i: Nat) -> Real:
    return sum(dl(fr(v),F)*bf(v,q) if di(v) == i else 0 for v in range(nB))+(ba(F,q,i) if i < nA else 0)
# One Q condition per core reaches outside the active orbitals, with the pair function sum of TQ(F,i) d_i d_i.
def t0(F: Nat) -> Real: ...
def t1(v: Nat) -> Real: ...
def ty(v: Nat) -> Real:
    return t1(v)**2 if di(v) < nF else 0
@table(6, nF)
def TY(F: Nat, i: Nat) -> Real:
    return sum(dl(fr(v),F)*ty(v) if di(v) == i else 0 for v in range(nZ))
def TQ(F: Nat, i: Nat) -> Real:
    return dl(F,i)*t0(F)+TY(F,i)
def HQ(F: Nat, i: Nat, j: Nat) -> Real:
    return 2*(TQ(F,i)*TQ(F,j)*DS(i,j))-dl(i,j)*(TY(F,i)*sum(TY(F,l)*DS(l,l) for l in range(nF)))
def FH0(q: Nat, i: Nat) -> Real:
    return sum(4*DS(F,F)*FV(F,q,i) for F in range(6))-sum(KM(m,p,q) if ik(m,p) == i else 0 for m in range(nN) for p in range(nA))-(he(q,i) if i < nA else 0)
@table(nF, nM)
def FH(q: Nat, i: Nat) -> Real:
    return (FH0(q,i) if q < nA else 0)+(sum(HQ(F,q,i) for F in range(6)) if i < nF else 0)
def NN(v: Nat, w: Nat) -> Real:
    return Nd(v, lj(w)) if fr(v) == fr(w) else 0
mu = rp(0)

# ---- The one-particle operator inequality in the continuum. ----
ka = exp(rp(1))
ep = exp(rp(2))
kU = exp(rp(3))
cR = exp(rp(4))
cB = exp(rp(5))
et = exp(rp(6))
dH = exp(rp(7))
# Two majorants of 1/(p^2/2 + ka) by Gaussians.
def bn(j: Nat, k: Nat) -> Nat: ...
def bd(j: Nat, k: Nat, i: Nat) -> Real: ...
@table(2)
def be(j: Nat) -> Real:
    return exp(bd(j,0,2))
@table(2, bn(0,0))
def bb(j: Nat, k: Nat) -> Real:
    return exp(bd(j,k,0))
@table(2, bn(0,0))
def bc(j: Nat, k: Nat) -> Real:
    return exp(bd(j,k,1))
def gq(j: Nat, i: Nat) -> Real:
    return (4*real(i)/(real(bn(j,1)+1)-i))**2
assert all(1 <= (gq(j,bn(j,1))/2+ka)*be(j) and all(1 <= (gq(j,i)/2+ka)*(be(j)+sum(bc(j,k)*exp(-(bb(j,k)/4)*gq(j,i+1)) for k in range(bn(j,0)))) for i in range(bn(j,1))) for j in range(2))

# The trial space, nearly orthonormal for T + ka.
def uc(a: Nat, i: Nat) -> Real: ...
@table(nU, nU)
def TA(i: Nat, j: Nat) -> Real:
    return sum(pc(lo(i)+s)*sum(pc(lo(j)+t)*(pT(lo(i)+s,lo(j)+t)+ka*sS(lo(i)+s,lo(j)+t)) for t in range(ln(j))) for s in range(ln(i)))
@table(nX, nU)
def UA(a: Nat, j: Nat) -> Real:
    return sum(uc(a,i)*TA(j,i) for i in range(nU))
assert psd(nX, lambda a, b: dl(a,b)-sum(uc(a,i)*UA(b,i) for i in range(nU)))

# Poincare inequalities on a tree of boxes control the potential on its complement.
nBx = par(17)
nTr = par(18)
nCo = par(19)
nY = par(20)
def co(k: Nat, i: Nat) -> Real: ...
def bi(t: Nat, k: Nat, e: Nat) -> Nat: ...
def ch(t: Nat, k: Nat) -> Nat: ...
def bk(t: Nat) -> Real: ...
def bl(t: Nat, k: Nat) -> Real:
    return co(k, bi(t,k,0))
def bh(t: Nat, k: Nat) -> Real:
    return co(k, bi(t,k,1))
def bW(t: Nat) -> Real:
    return et/2*bk(t)**2
def bV(t: Nat) -> Real:
    return prod(bh(t,k)-bl(t,k) for k in range(3))
C0 = ka+mu+kU-(1-cR-cB)*ka
def near(a: Real, b: Real, c: Real) -> Real:
    return max(max(a-c, c-b), 0)
def far(a: Real, b: Real, c: Real) -> Real:
    return max(b-c, c-a)
def ub(a: Real, b: Real, c: Real, d: Real, e: Real, f: Real) -> Real:
    return (1+ep)*sum(NZ(A)*(1/max(sqrt(sq3(near(a,b,NX(A,0)), near(c,d,NX(A,1)), near(e,f,NX(A,2)))), dH)) for A in range(6))-sum(nw(0,s)*fnn(ns(0,s), sq3(far(a,b,nx(0,s,0)), far(c,d,nx(0,s,1)), far(e,f,nx(0,s,2)))) for s in range(nl(0)))+C0
def below(k: Nat, W: Real, a: Real, b: Real, c: Real, d: Real, e: Real, f: Real) -> Nat:
    return 0 if k == 0 else 1 if ub(a,b,c,d,e,f) <= W else below(k-1,W,a,(a+b)/2,c,d,e,f)*below(k-1,W,(a+b)/2,b,c,d,e,f) if d-c <= b-a and f-e <= b-a else below(k-1,W,a,b,c,(c+d)/2,e,f)*below(k-1,W,a,b,(c+d)/2,d,e,f) if f-e <= d-c else below(k-1,W,a,b,c,d,e,(e+f)/2)*below(k-1,W,a,b,c,d,(e+f)/2,f)
assert (1+ep)*(14/120)+C0 <= 0 and all(0 <= nw(0,s) for s in range(nl(0))) and all(bl(nTr,k) <= -128 and 128 <= bh(nTr,k) for k in range(3)) and all(below(200, bW(t) if t < nBx else 0, bl(t,0), bh(t,0), bl(t,1), bh(t,1), bl(t,2), bh(t,2)) != 0 if 3 <= ch(t,2) else ch(t,0) < t and ch(t,1) < t and all(bi(ch(t,0),k,0) == bi(t,k,0) and bi(ch(t,1),k,1) == bi(t,k,1) and (bi(ch(t,0),k,1) == bi(ch(t,1),k,0) if k == ch(t,2) else bi(ch(t,0),k,1) == bi(t,k,1) and bi(ch(t,1),k,0) == bi(t,k,0)) for k in range(3)) for t in range(nTr+1))
def fE1(s: Real, t: Real) -> Real:
    return erf(t/sqrt(s))/2
def fE2(s: Real, t: Real) -> Real:
    return t*fE1(s,t)+s/2*(exp(-(t**2/s))/sqrt(pi*s))
@table(3, nCo, lo(nU))
def ET(k: Nat, c: Nat, i: Nat) -> Real:
    return fE1(ps(i), co(k,c)-px(i,k))
@table(3, nCo, nCo, bn(1,0))
def EB(k: Nat, c: Nat, d: Nat, m: Nat) -> Real:
    return fE2(bb(1,m), co(k,c)-co(k,d))
def bE(t: Nat, k: Nat, i: Nat) -> Real:
    return ET(k,bi(t,k,1),i)-ET(k,bi(t,k,0),i)
@table(nBx, nU)
def BX(t: Nat, i: Nat) -> Real:
    return sum(pc(lo(i)+s)*(bE(t,0,lo(i)+s)*(bE(t,1,lo(i)+s)*bE(t,2,lo(i)+s))) for s in range(ln(i)))
@table(nBx, nY)
def YB(t: Nat, a: Nat) -> Real:
    return sum(uc(a,i)*BX(t,i) for i in range(nU))
def GB(t: Nat, u: Nat) -> Real:
    return be(1)*(bV(t) if t == u else 0)+sum(bc(1,m)*prod(EB(k,bi(t,k,0),bi(u,k,1),m)-EB(k,bi(t,k,1),bi(u,k,1),m)-(EB(k,bi(t,k,0),bi(u,k,0),m)-EB(k,bi(t,k,1),bi(u,k,0),m)) for k in range(3)) for m in range(bn(1,0)))-sum(YB(t,a)*YB(u,a) for a in range(nY))
assert nY <= nX and et+28*dH*(1+ep) <= 1-cR-cB and all(0 < bk(t) and all(bl(t,k) < bh(t,k) and bk(t)*(bh(t,k)-bl(t,k)) < pi for k in range(3)) for t in range(nBx)) and all(bh(t,0) <= bl(u,0) or bh(u,0) <= bl(t,0) or bh(t,1) <= bl(u,1) or bh(u,1) <= bl(t,1) or bh(t,2) <= bl(u,2) or bh(u,2) <= bl(t,2) for t in range(nBx) for u in range(t)) and psd(nBx, lambda t, u: dl(t,u)*(cB*bV(t)/bW(t))-(tw(t,u)*GB(t,u) if u <= t else 0))

def dB(s: Real, D: Real) -> Real:
    return sum(bc(0,k)*fnn(bb(0,k)+s, D) for k in range(bn(0,0)))
@table(nD, nD)
def DB0(i: Nat, j: Nat) -> Real:
    return be(0)*DS(i,j)+sum(dc(i,s)*sum(dc(j,t)*dB(ds(i,s)+ds(j,t), dd2(i,s,j,t)) for t in range(dn(j))) for s in range(dn(i))) if j <= i else 0
@table(nD, nD)
def DB(i: Nat, j: Nat) -> Real:
    return DB0(max(i,j), min(i,j))
def pU(i: Nat, j: Nat) -> Real:
    return sS(i,j)*sum(nw(0,s)*fnn(sG(i,j)+ns(0,s), sd2(i,j,nx(0,s,0),nx(0,s,1),nx(0,s,2))) for s in range(nl(0)))
@table(nl(0), nl(0))
def qC(s: Nat, t: Nat) -> Real:
    return tw(s,t)*(nw(0,s)*nw(0,t)*fnn(ns(0,s)+ns(0,t), sq3(nx(0,s,0)-nx(0,t,0), nx(0,s,1)-nx(0,t,1), nx(0,s,2)-nx(0,t,2))))
@table(nl(0), nl(0))
def qS(s: Nat, t: Nat) -> Real:
    return ns(0,s)*ns(0,t)/(ns(0,s)+ns(0,t))
@table(nl(0), nl(0), 3)
def qX(s: Nat, t: Nat, k: Nat) -> Real:
    return (ns(0,t)*nx(0,s,k)+ns(0,s)*nx(0,t,k))/(ns(0,s)+ns(0,t))
def pUU(i: Nat, j: Nat) -> Real:
    return sS(i,j)*sum(qC(s,t)*fnn(sG(i,j)+qS(s,t), sd2(i,j,qX(s,t,0),qX(s,t,1),qX(s,t,2))) for s in range(nl(0)) for t in range(s+1))
def pH(i: Nat, j: Nat) -> Real:
    return pT(i,j)-mu*sS(i,j)-(1+1/ep)*pV(i,j)+pU(i,j)-1/kU*pUU(i,j)
@table(nU, nU)
def TH(i: Nat, j: Nat) -> Real:
    return sum(pc(lo(i)+s)*sum(pc(lo(j)+t)*pH(lo(i)+s,lo(j)+t) for t in range(ln(j))) for s in range(ln(i))) if j <= i else 0
@table(nV, nU)
def TU(i: Nat, j: Nat) -> Real:
    return sum(pc(lo(i)+s)*sum(pc(lo(j)+t)*pU(lo(i)+s,lo(j)+t) for t in range(ln(j))) for s in range(ln(i)))
def fm1(s: Real, D: Real) -> Real:
    return (D+s/2)*fcou(s,D)+sqrt(s/pi)*exp(-(D/s))
def pR(A: Nat, i: Nat, j: Nat) -> Real:
    return sS(i,j)*fm1(sG(i,j), sd2(i,j,NX(A,0),NX(A,1),NX(A,2)))
@table(6, nV, nV)
def TR(A: Nat, i: Nat, j: Nat) -> Real:
    return tw(i,j)*sum(pc(lo(i)+s)*sum(pc(lo(j)+t)*pR(A,lo(i)+s,lo(j)+t) for t in range(ln(j))) for s in range(ln(i))) if j <= i else 0
@table(nX, nU)
def UH(a: Nat, j: Nat) -> Real:
    return sum(uc(a,i)*TH(max(j,i),min(j,i)) for i in range(nU))
@table(nX, nD)
def UD(a: Nat, j: Nat) -> Real:
    return sum(uc(a,i)*DS(j,i) for i in range(nU))
def vi(A: Nat, a: Nat, i: Nat) -> Real: ...
def vs(A: Nat, a: Nat) -> Real: ...
def vt(A: Nat, i: Nat) -> Real: ...
@table(7, nX, nV)
def vf(A: Nat, a: Nat, i: Nat) -> Real:
    return vi(A,a,i)*vs(A,a)*vt(A,i)
@table(6, nX, nV)
def VR(A: Nat, a: Nat, j: Nat) -> Real:
    return sum(vf(A,a,i)*TR(A,j,i) for i in range(j+1))-2*UD(a,j)
@table(nX, nV)
def VU(a: Nat, j: Nat) -> Real:
    return sum(vf(6,a,i)*DS(j,i) for i in range(nV))-2*sum(uc(a,i)*TU(j,i) for i in range(nU))
@table(nX, nF)
def UF(a: Nat, q: Nat) -> Real:
    return sum(FH(q,i)*UD(a,i) for i in range(nM))
@table(nX, nX)
def HH(a: Nat, b: Nat) -> Real:
    return sum(uc(a,i)*UH(b,i) for i in range(nU))-sum(NZ(A)/ep*sum(vf(A,a,i)*VR(A,b,i) for i in range(nV)) for A in range(6))-1/kU*sum(vf(6,a,i)*VU(b,i) for i in range(nV))+sum(UF(a,q)*UD(b,q) for q in range(nF))
def La(q: Nat, p: Nat) -> Real: ...
nJ = nX+nF+nZ
def jl(v: Nat) -> Nat:
    return nM if v < nX+nF else nA
@table(nX+nF, nM)
def JD(v: Nat, i: Nat) -> Real:
    return -(ka+mu)*(uc(v,i) if i < nU else 0)+(vf(6,v,i)-sum(NZ(A)*vf(A,v,i) for A in range(6)) if i < nV else 0)+1/2*(sum(UD(v,q)*FH(q,i) for q in range(nF))+(UF(v,i) if i < nF else 0)) if v < nX else FH(v-nX,i)-(La(v-nX,i) if i < nF else 0)
def JC(v: Nat, i: Nat) -> Real:
    return JD(v,i) if v < nX+nF else -Xi(v-(nX+nF),i)
@table(nJ, nD)
def JB(v: Nat, j: Nat) -> Real:
    return sum(JC(v,i)*DB(j,i) for i in range(jl(v)))+(0 if v < nX+nF else DB(j,di(v-(nX+nF))))
@table(nJ, nX)
def JY(v: Nat, a: Nat) -> Real:
    return sum(JC(v,i)*UD(a,i) for i in range(jl(v)))+(0 if v < nX+nF else UD(a,di(v-(nX+nF))))
def JG(v: Nat, w: Nat) -> Real:
    return sum(JC(v,i)*JB(w,i) for i in range(jl(v)))+(0 if v < nX+nF else JB(w,di(v-(nX+nF))))-sum(JY(v,a)*JY(w,a) for a in range(nX))
def JQ(v: Nat, w: Nat) -> Real:
    return (HH(v,w) if w < nX else 0) if v < nX else (0 if w < nX else 4*La(v-nX,w-nX) if w < nX+nF else 0) if v < nX+nF else (2*JY(v,w) if w < nX else 0 if w < nX+nF else NN(v-(nX+nF),w-(nX+nF)))
assert psd(nJ, lambda v, w: cR*JQ(v,w)-(tw(v,w)*JG(v,w) if w <= v else 0))

# ---- The two-particle certificate on the active orbitals. ----
nPr = par(21)
nCl = par(22)
nRw = par(23)
nRs = nRw+nB
nRt = nRs+6
def pa(a: Nat) -> Nat: ...
def pb(a: Nat) -> Nat: ...
def zA(s: Nat, a: Nat, R: Nat) -> Real: ...
def zb(v: Nat) -> Real: ...
def zd(v: Nat) -> Real: ...
def As(v: Nat, j: Nat) -> Real: ...
def pm2(a: Nat) -> Real:
    return 1/2 if pa(a) == pb(a) else 1
def sgn(s: Nat) -> Real:
    return 1 if s == 0 else -1
def Zo(R: Nat, p: Nat, q: Nat) -> Real:
    return dl(fr(R),p)*(2*bf(R,q)+dl(fr(R),q)*zb(R)) if R < nB else dl(R-nB,p)*dl(R-nB,q)
assert nRw <= nCl and nCl <= nPr and all(pa(a) < nA and pb(a) < nA and (a < nCl or 6 <= pa(a) and 6 <= pb(a)) for a in range(nPr)) and all(sum(pm2(a)*(dl(pa(a),p)*dl(pb(a),q)+dl(pb(a),p)*dl(pa(a),q)) for a in range(nPr)) == 1 for p in range(nA) for q in range(nA))
ipi = 1/pi
def frho(s: Real, D: Real) -> Real:
    x = D/s
    F = 2/sqrt(pi*s)*boys(0, x) if x < 0.00001 else erf(sqrt(x))/sqrt(D)
    v = s*0.5
    w = s*v
    a = D+v
    b = a+s
    c = b+s
    d = c+s
    e = d+s
    p = a*F+sqrt(s*ipi)*exp(-x)
    q = c*p-w*F
    r = d*b-3.0*w
    return p+ra(1)*b+ra(2)*q+ra(3)*r+ra(4)*(e*q-6.0*w*p)+ra(5)*((e+s)*r-10.0*w*b)
def pE4(i: Nat, j: Nat, k: Nat, l: Nat) -> Real:
    return sS(i,j)*sS(k,l)*frho(sG(i,j)+sG(k,l), sd2(i,j,sX(k,l,0),sX(k,l,1),sX(k,l,2)))
def lE(i: Nat, j: Nat, k: Nat, l: Nat) -> Real:
    return sum(pc(lo(i)+a)*sum(pc(lo(j)+b)*sum(pc(lo(k)+c)*sum(pc(lo(l)+d)*pE4(lo(i)+a,lo(j)+b,lo(k)+c,lo(l)+d) for d in range(ln(l))) for c in range(ln(k))) for b in range(ln(j))) for a in range(ln(i)))
def ri(R: Nat) -> Nat:
    return pa(R) if R < nRw else fr(R-nRw)
def rj(R: Nat) -> Nat:
    return pb(R) if R < nRw else di(R-nRw)
def lX(x: Nat, i: Nat, j: Nat, k: Nat, l: Nat) -> Real:
    return lE(i,k,j,l) if x == 0 else lE(i,l,j,k)
def rH(x: Nat, R: Nat, k: Nat, l: Nat) -> Real:
    return lX(x,ri(R),rj(R),k,l) if R < nRs else sum((0 if zd(v) == 0 else zd(v)*lX(x,di(v),di(v),k,l)) if fr(v) == R-nRs else 0 for v in range(nZ))
@table(nRt, nRt, 2)
def rG(R: Nat, T: Nat, x: Nat) -> Real:
    return (rH(x,R,ri(T),rj(T)) if T < nRs else sum((0 if zd(v) == 0 else zd(v)*rH(x,R,di(v),di(v))) if fr(v) == T-nRs else 0 for v in range(nZ))) if R <= T else 0
@table(2, nRt, nRt)
def RG(s: Nat, R: Nat, T: Nat) -> Real:
    return 1/2*(rG(min(R,T),max(R,T),0)+sgn(s)*rG(min(R,T),max(R,T),1))
@table(2, nCl, nRt)
def ZZ(s: Nat, a: Nat, R: Nat) -> Real:
    return zA(s,a,R) if R < nRw else pm2(a)*(Zo(R-nRw,pa(a),pb(a))+sgn(s)*Zo(R-nRw,pb(a),pa(a)))
@table(2, nCl, nRt)
def RZ(s: Nat, a: Nat, R: Nat) -> Real:
    return sum(ZZ(s,a,T)*RG(s,R,T) for T in range(nRt))

# Pair creation outside the active orbitals.
def zq(v: Nat) -> Real:
    return zd(v)-2*t0(fr(v))*ty(v)
@table(nZ, nZ)
def Eg(v: Nat, w: Nat) -> Real:
    return dl(v,w)*zq(v)/2+(As(v,lj(w))-As(w,lj(v))) if fr(v) == fr(w) else 0
def Zl(v: Nat) -> Real:
    return zb(v) if v < nB else 0
@table(nZ, nA)
def Ee(v: Nat, p: Nat) -> Real:
    return zq(v)*Xi(v,p)+dl(fr(v),p)*(Zl(v)/2)-sum(Eg(v,w)*Xi(w,p) for w in range(nZ))
def Ed(v: Nat, i: Nat) -> Real:
    return sum(Eg(v,w)*DS(i,di(w)) if fr(v) == fr(w) else 0 for w in range(nZ))+sum(Ee(v,p)*DS(i,p) for p in range(nA))
@table(nZ, nZ)
def EZ(v: Nat, w: Nat) -> Real:
    return Ed(v,di(w)) if fr(v) == fr(w) else 0
@table(nZ, nA)
def EA(v: Nat, p: Nat) -> Real:
    return Ed(v,p)
@table(nZ)
def cost(v: Nat) -> Real:
    return sum(NN(v,u)*(sum(Eg(v,w)*EZ(u,w) if fr(v) == fr(w) else 0 for w in range(nZ))+sum(Ee(v,p)*EA(u,p) for p in range(nA))) if fr(v) == fr(u) else 0 for u in range(nZ))
@table(6, nA, nA)
def CT(F: Nat, p: Nat, q: Nat) -> Real:
    return sum((zq(v)*Xi(v,p)+dl(fr(v),p)*Zl(v))*Xi(v,q)-dl(fr(v),p)*dl(fr(v),q)*cost(v) if fr(v) == F else 0 for v in range(nZ))
def cb(F: Nat) -> Real:
    return exp(rp(8+F))
@table(6, nA, nM)
def FS(F: Nat, q: Nat, j: Nat) -> Real:
    return sum(FV(F,q,i)*DS(j,i) for i in range(nM))
@table(6, nA, nA)
def FG(F: Nat, p: Nat, q: Nat) -> Real:
    return sum(FV(F,p,i)*FS(F,q,i) for i in range(nM))/cb(F)

# Sums of squares: singlet G, triplet G and Q conditions, then two number conditions and the Pauli bound.
def go(k: Nat) -> Nat: ...
def gn(k: Nat) -> Nat: ...
def gi(p: Nat, q: Nat, t: Nat) -> Nat: ...
gU = rp(14)
gO = rp(15)
def gf(p: Nat, q: Nat, t: Nat) -> Real:
    return gU*gi(p,q,t)-gO
@table(3, nA, nA)
def gS(k: Nat, p: Nat, q: Nat) -> Real:
    return sum(gO*(gU*gi(p,q,go(k)+t)-gO/2) for t in range(gn(k)))
def gc(t: Nat) -> Real: ...
def yf(k: Nat, p: Nat, t: Nat) -> Real: ...
@table(3, nA, nA, nA, nA)
def X0(k: Nat, p: Nat, q: Nat, r: Nat, s: Nat) -> Real:
    o = go(k)
    return gU*gU*sum(gi(p,q,o+t)*gi(r,s,o+t) for t in range(gn(k)))-gS(k,p,q)-gS(k,r,s) if r <= p else 0
def XX(k: Nat, p: Nat, q: Nat, r: Nat, s: Nat) -> Real:
    return X0(k,p,q,r,s) if r <= p else X0(k,r,s,p,q)
@table(nA, nA, nN)
def GK(r: Nat, s: Nat, m: Nat) -> Real:
    return sum(NG(m,l)*KM(l,r,s) for l in range(nN))
@table(nA, nA, nA, nA)
def XG(p: Nat, q: Nat, r: Nat, s: Nat) -> Real:
    return XX(0,p,q,r,s)+1/2*sum(KM(m,p,q)*GK(r,s,m) for m in range(nN))
@table(3, nA, nA)
def YY(k: Nat, p: Nat, q: Nat) -> Real:
    return sum(yf(k,p,t)*yf(k,q,t) for t in range(nA))
def Sv(q: Nat, p: Nat) -> Real: ...
@table(nA, nA)
def PM(q: Nat, s: Nat) -> Real:
    return sum(Sv(q,p)*sum(Sv(s,r)*DS(p,r) for r in range(nA)) for p in range(nA))-2*Sv(s,q)
@table(3)
def YS(k: Nat) -> Real:
    return sum(YY(k,p,q)*DS(p,q) for p in range(nA) for q in range(nA))
@table(nA, nA, nA, nA)
def WW(a: Nat, b: Nat, c: Nat, d: Nat) -> Real:
    return (dl(a,c)*(FG(a,b,d)-2*ba(a,d,b)) if a < 6 else 0)+(dl(c,d)*CT(c,a,b) if c < 6 else 0)-(dl(a,b)*(dl(a,c)*(dl(a,d)*t0(a)**2)) if a < 6 else 0)-XG(c,a,b,d)+2*XX(1,d,a,b,c)+XX(1,c,a,b,d)-XX(2,c,d,a,b)-(YY(0,a,c)-YY(1,a,c))*PM(b,d)
@table(nA, nA)
def hh(a: Nat, b: Nat) -> Real:
    return he(b,a)+sum(11*cb(F)*(dl(F,a)*dl(F,b))-2*DS(F,F)*FG(F,a,b) for F in range(6))-2*sum(gc(t)*gf(a,b,go(0)+t) for t in range(gn(0)))-11*(YY(0,a,b)-YY(1,a,b))-2*YS(1)*PM(a,b)+YY(2,a,b)-sum((XG(c,a,d,b)+3*XX(1,c,a,d,b)-2*XX(2,c,b,d,a)-2*XX(2,b,c,a,d)+XX(2,c,b,a,d)+XX(2,b,c,d,a))*DS(c,d) for c in range(nA) for d in range(nA))
EQ = sum(2*(TQ(F,i)*TQ(F,j)*DS(i,j)**2) for F in range(6) for i in range(nF) for j in range(nF))
ELo = ENuc+12*mu-6*fw(0)-NG(0,0)/2-sum(24*cb(F)*DS(F,F) for F in range(6))-EQ-sum(gc(t)**2 for t in range(gn(0)))-24*YS(1)-2*YS(2)-sum(XX(2,p,q,r,s)*(4*DS(p,r)*DS(q,s)-2*DS(p,s)*DS(q,r)) for p in range(nA) for q in range(nA) for r in range(nA) for s in range(nA))
def WH(s: Nat, p: Nat, q: Nat, b: Nat) -> Real:
    return pm2(b)*(WW(p,q,pa(b),pb(b))+sgn(s)*WW(p,q,pb(b),pa(b)))
def FM(s: Nat, a: Nat, b: Nat) -> Real:
    return pm2(a)*(WH(s,pa(a),pb(a),b)+sgn(s)*WH(s,pb(a),pa(a),b))+(dl(a,b) if s != 0 and pa(b) == pb(b) else 0)+((zA(s,a,b) if b < nRw else 0)-1/2*(tw(a,b)*sum(ZZ(s,a,R)*RZ(s,b,R) for R in range(nRt)) if b < a+1 else 0) if a < nCl else 0)
assert -30.98546 <= show(ELo) and psd(nA, lambda a, b: hh(a,b)) and all(psd(nPr, lambda a, b: FM(s,a,b)) for s in range(2))
```

The certificate's arrays, by value or by size: vi: 7 × 582 × 905; vs: 7 × 582; vt: 7 × 905; uc: 582 × 595; he: 55 × 55; La: 107 × 107; gi: 55 × 55 × 452; gc: 229; gn = [229, 216, 7]; go = [0, 229, 445, 452]; yf: 3 × 55 × 55; uo = [2343, 2415, 2491, 2563, 2635, 2729]; un = [72, 76, 72, 72, 94, 88]; uC: 6 × 56 × 94; ur: 6 × 56; jo = [2817, 2832, 2853, 2870, 2883, 2957]; jn = [15, 21, 17, 13, 74, 62]; jc: 6 × 74; ko: 6 × 6; kn: 6 × 6; kf: 6 × 6 × 5 × 5 × 100; pl: 3194; px: 3194 × 3; pc: 2421; lo: 2133; ln: 2133; wl: 4 × 2; rl = [0.0, -1.4834918074043282, -2.982490793945299, -4.67910055283014, -7.63012121532557, -8.20272678636465]; nl = [16, 4, 4, 4, 4, 4, 4, 4, 4, 4, 4, 4, 4, 6, 6, 6, 4, 6, 6, 6, 4]; nk: 21 × 78; nc: 21 × 78; ng: 21 × 78; nx: 21 × 78 × 3; km: 2133; kp: 2133; ik: 21 × 55; kc: 21 × 55 × 55; di: 1334; fr: 1334; lj: 1334; bf: 130 × 55; ba: 6 × 55 × 55; Xi: 1334 × 55; Nd: 1334 × 274; As: 1334 × 274; zb: 130; zd: 1334; pa: 1540; pb: 1540; zA: 2 × 961 × 860; bn = [[24, 1300000], [13, 60000]]; bd: 2 × 24 × 3; co: 3 × 176; bi: 6259 × 3 × 2; ch: 6259 × 3; bk: 3004; rp: 16; t0 = [1.1832159566199232, 1.118033988749895, 1.161895003862225, 1.1832159566199232, 0.0, 0.0]; Sv: 55 × 55; t1: 1334; par: 25.

The calls to `show` printed:

```text
[-30.78054388529471196468690 +/- 4.24e-9]
[-30.98539911023871725251344 +/- 4.63e-15]
```

## Proof

Comments that start with `-->` or `/->` are Lean's own output: what is new in the first goal and its hypotheses before the next tactic, apart from very long entries. In them, … is a subterm that hasn't changed since that goal or hypothesis was last shown.

```lean
section
open MeasureTheory Real Finset Filter Topology
noncomputable section
namespace LB

class Wt (α : Type) [MeasureSpace α] where
  wt : α → ℝ
  pos : ∀ x, 0 < wt x
  le : ∀ x, wt x ≤ 1
  meas : Measurable wt
  int : Integrable wt
export Wt (wt)

section
variable {α β : Type} [MeasureSpace α] [Wt α] [MeasureSpace β] [Wt β]

variable (α) in
def DomS : Submodule ℝ (α → ℝ) where
  carrier := {f | Measurable f ∧ ∃ C, ∀ x, |f x| ≤ C * wt x}
  zero_mem' := ⟨measurable_const, 0, by simp⟩
  add_mem' := by
    --> ⊢ ∀ {a b : α → ℝ}, a ∈ {f | Measurable f ∧ ∃ C, ∀ (x : α), |f x| ≤ C * wt x} → b ∈ {f | Measurable f ∧ ∃ C, ∀ (x : α), |f x| ≤ C * wt x} → a + b ∈ {f | Measurable f ∧ ∃ C, ∀ (x : α), |f x| ≤ C * wt x}
    rintro f g ⟨hf, C, hC⟩ ⟨hg, D, hD⟩
    --> f g : α → ℝ;  hf : Measurable f;  C : ℝ;  hC : ∀ (x : α), |f x| ≤ C * wt x;  hg : Measurable g;  D : ℝ
    --> hD : ∀ (x : α), |g x| ≤ D * wt x  ⊢ f + g ∈ {f | Measurable f ∧ ∃ C, ∀ (x : α), |f x| ≤ C * wt x}
    exact ⟨hf.add hg, C + D, fun x => (abs_add_le _ _).trans (by linarith [hC x, hD x])⟩
  smul_mem' := by
    --> ⊢ ∀ (c : ℝ) {x : α → ℝ}, x ∈ {f | Measurable f ∧ ∃ C, ∀ (x : α), |f x| ≤ C * wt x} → c • x ∈ {f | Measurable f ∧ ∃ C, ∀ (x : α), |f x| ≤ C * wt x}
    rintro c f ⟨hf, C, hC⟩
    --> c : ℝ;  f : α → ℝ;  hf : Measurable f;  C : ℝ;  hC : ∀ (x : α), |f x| ≤ C * wt x
    --> ⊢ c • f ∈ {f | Measurable f ∧ ∃ C, ∀ (x : α), |f x| ≤ C * wt x}
    refine ⟨hf.const_smul c, |c| * C, fun x => ?_⟩
    --> x : α  ⊢ |(c • f) x| ≤ |c| * C * wt x
    simp only [Pi.smul_apply, smul_eq_mul, abs_mul, mul_assoc]
    --> ⊢ |c| * |f x| ≤ |c| * (C * wt x)
    exact mul_le_mul_of_nonneg_left (hC x) (abs_nonneg c)

variable (α) in
structure Dom where
  val : α → ℝ
  mem : val ∈ DomS α
def Dom.eqv : Dom α ≃ DomS α := ⟨fun f => ⟨f.1, f.2⟩, fun f => ⟨f.1, f.2⟩, fun _ => rfl, fun _ => rfl⟩
instance : AddCommGroup (Dom α) := Dom.eqv.addCommGroup
instance : Module ℝ (Dom α) := Dom.eqv.module ℝ
@[simp] lemma d_add (f g : Dom α) (x) : (f + g).1 x = f.1 x + g.1 x := rfl
@[simp] lemma d_sub (f g : Dom α) (x) : (f - g).1 x = f.1 x - g.1 x := rfl
@[simp] lemma d_neg (f : Dom α) (x) : (-f).1 x = -f.1 x := rfl
@[simp] lemma d_zero (x) : (0 : Dom α).1 x = 0 := rfl
@[simp] lemma d_smul (c : ℝ) (f : Dom α) (x) : (c • f).1 x = c * f.1 x := rfl
@[fun_prop] lemma dmeas (f : Dom α) : Measurable f.1 := f.2.1
lemma dbound (f : Dom α) : ∃ C, 0 ≤ C ∧ ∀ x, |f.1 x| ≤ C * wt x := by
  obtain ⟨C, h⟩ := f.2.2
  --> C : ℝ;  h : ∀ (x : α), |f.val x| ≤ C * wt x
  exact ⟨|C|, abs_nonneg _, fun x => (h x).trans (mul_le_mul_of_nonneg_right (le_abs_self _) (Wt.pos x).le)⟩
lemma dext {f g : Dom α} (h : ∀ x, f.1 x = g.1 x) : f = g := Dom.eqv.injective (Subtype.ext (funext h))
lemma dsum {ι} (s : Finset ι) (f : ι → Dom α) (x) : (∑ i ∈ s, f i).1 x = ∑ i ∈ s, (f i).1 x :=
  map_sum (AddMonoidHom.mk' (fun f : Dom α => f.1 x) fun _ _ => rfl) f s

def BM {γ : Type} [MeasurableSpace γ] (k : γ → ℝ) : Prop := Measurable k ∧ ∃ C, ∀ x, |k x| ≤ C
section
variable {γ δ : Type} [MeasurableSpace γ] [MeasurableSpace δ] {k l : γ → ℝ}
lemma BM.const (c : ℝ) : BM (fun _ : γ => c) := ⟨measurable_const, |c|, fun _ => le_rfl⟩
lemma BM.add (h : BM k) (g : BM l) : BM fun x => k x + l x := by
  obtain ⟨h, C, hC⟩ := h; obtain ⟨g, D, hD⟩ := g
  exact ⟨h.add g, C + D, fun x => (abs_add_le _ _).trans (add_le_add (hC x) (hD x))⟩
lemma BM.mul (h : BM k) (g : BM l) : BM fun x => k x * l x := by
  obtain ⟨h, C, hC⟩ := h; obtain ⟨g, D, hD⟩ := g
  exact ⟨h.mul g, C * D, fun x => by rw [abs_mul]; exact mul_le_mul (hC x) (hD x) (abs_nonneg _) ((abs_nonneg _).trans (hC x))⟩
lemma BM.sub (h : BM k) (g : BM l) : BM fun x => k x - l x := by
  simpa [sub_eq_add_neg] using h.add ((BM.const (-1)).mul g)
lemma BM.sq (h : BM k) : BM fun x => k x ^ 2 := by simpa [pow_two] using h.mul h
lemma BM.comp (h : BM k) {f : δ → γ} (hf : Measurable f) : BM fun x => k (f x) :=
  ⟨h.1.comp hf, h.2.imp fun _ h _ => h _⟩
lemma BM.sum {ι} (s : Finset ι) {k : ι → γ → ℝ} (h : ∀ i, BM (k i)) : BM fun x => ∑ i ∈ s, k i x := by
  classical
  induction s using Finset.induction_on with
  | empty => simpa using BM.const 0
  | insert a s ha ih => simpa [sum_insert ha] using (h a).add ih
lemma BM.int (h : BM k) (μ : Measure γ) [IsFiniteMeasure μ] : Integrable k μ := by
  obtain ⟨h, C, hC⟩ := h
  exact Integrable.of_bound h.aestronglyMeasurable C (ae_of_all _ hC)
lemma BM.mul_int (h : BM k) {μ : Measure γ} (g : Integrable l μ) : Integrable (fun x => k x * l x) μ := by
  obtain ⟨h, C, hC⟩ := h
  exact g.bdd_mul h.aestronglyMeasurable (ae_of_all _ hC)
end

lemma dbm (f : Dom α) : BM f.1 := by
  obtain ⟨C, h0, h⟩ := dbound f
  --> C : ℝ;  h0 : 0 ≤ C;  h : ∀ (x : α), |f.val x| ≤ C * wt x
  exact ⟨f.2.1, C, fun x => (h x).trans (mul_le_of_le_one_right h0 (Wt.le x))⟩

def bmul {k : α → ℝ} (h : BM k) : Dom α →ₗ[ℝ] Dom α where
  toFun f := ⟨fun x => k x * f.1 x, h.1.mul f.2.1, by
    --> ⊢ ∃ C, ∀ (x : α), |(fun x => k x * f.val x) x| ≤ C * wt x
    obtain ⟨C, hC⟩ := h.2; obtain ⟨D, hD⟩ := f.2.2
    --> C : ℝ;  hC : ∀ (x : α), |k x| ≤ C;  D : ℝ;  hD : ∀ (x : α), |f.val x| ≤ D * wt x
    exact ⟨C * D, fun x => by rw [abs_mul, mul_assoc]; /-> x : α  ⊢ |k x| * |f.val x| ≤ C * (D * wt x) -/ exact mul_le_mul (hC x) (hD x) (abs_nonneg _) ((abs_nonneg _).trans (hC x))⟩⟩
  map_add' f g := dext fun x => by simp [mul_add]
  map_smul' c f := dext fun x => by simp; /-> ⊢ k x * (c * f.val x) = c * (k x * f.val x) -/ ring
@[simp] lemma bmul_ap {k : α → ℝ} (h : BM k) (f x) : (bmul h f).1 x = k x * f.1 x := rfl

def mul : Dom α →ₗ[ℝ] Dom α →ₗ[ℝ] Dom α where
  toFun f := bmul (dbm f)
  map_add' f g := LinearMap.ext fun h => dext fun x => by simp [add_mul]
  map_smul' c f := LinearMap.ext fun h => dext fun x => by simp [mul_assoc]
@[simp] lemma mul_ap (f g : Dom α) (x) : (mul f g).1 x = f.1 x * g.1 x := rfl
lemma mul_cm (f g : Dom α) : mul f g = mul g f := dext fun x => by simp [mul_comm]

def Ker (k : α → ℝ) : Prop := Integrable fun x => k x * wt x
lemma BM.ker {k : α → ℝ} (h : BM k) : Ker k := h.mul_int Wt.int
lemma Ker.add {k l : α → ℝ} (h : Ker k) (g : Ker l) : Ker fun x => k x + l x := by
  simpa [Ker, add_mul] using Integrable.fun_add h g
lemma Ker.sub {k l : α → ℝ} (h : Ker k) (g : Ker l) : Ker fun x => k x - l x := by
  simp only [Ker, sub_mul]; /-> ⊢ Integrable (fun x => k x * wt x - l x * wt x) volume -/ exact Integrable.sub h g
lemma Ker.cmul {k : α → ℝ} (h : Ker k) (c : ℝ) : Ker fun x => c * k x := by
  simpa [Ker, mul_assoc] using Integrable.const_mul h c
lemma Ker.sum {ι} (s : Finset ι) {k : ι → α → ℝ} (h : ∀ i ∈ s, Ker (k i)) : Ker fun x => ∑ i ∈ s, k i x := by
  simp only [Ker, sum_mul]; /-> ⊢ Integrable (fun x => ∑ i ∈ s, k i x * wt x) volume -/ exact integrable_finsetSum _ h
lemma Ker.int {k : α → ℝ} (h : Ker k) (f : Dom α) : Integrable fun x => k x * f.1 x := by
  obtain ⟨C, hC⟩ := f.2.2
  --> C : ℝ;  hC : ∀ (x : α), |f.val x| ≤ C * wt x
  have : BM fun x => f.1 x / wt x := ⟨f.2.1.div Wt.meas, C, fun x => by
    --> x : α  ⊢ |(fun x => f.val x / wt x) x| ≤ C
    rw [abs_div, abs_of_pos (Wt.pos x), div_le_iff₀ (Wt.pos x)]; /-> ⊢ |f.val x| ≤ C * wt x -/ exact hC x⟩
  refine (this.mul_int h).congr (ae_of_all _ fun x => ?_)
  --> x : α  ⊢ (fun x => f.val x / wt x * (k x * wt x)) x = (fun x => k x * f.val x) x
  have := (Wt.pos x).ne'
  --> this : wt x ≠ 0
  field_simp
lemma dint (f : Dom α) : Integrable f.1 := by simpa using (BM.const 1).ker.int f
lemma dint2 (f g : Dom α) : Integrable fun x => f.1 x * g.1 x := dint (mul f g)

open Classical in
def wint (k : α → ℝ) : Dom α →ₗ[ℝ] ℝ := if h : Ker k then
  { toFun := fun f => ∫ x, k x * f.1 x
    map_add' := fun f g => by simp only [d_add, mul_add]; /-> ⊢ ∫ (x : α), k x * f.val x + k x * g.val x = (∫ (x : α), k x * f.val x) + ∫ (x : α), k x * g.val x -/ exact integral_add (h.int f) (h.int g)
    map_smul' := fun c f => by simp [mul_left_comm _ c, integral_const_mul] } else 0
lemma wint_eq {k : α → ℝ} (h : Ker k) (f) : wint k f = ∫ x, k x * f.1 x := by simp [wint, h]
def wip (k : α → ℝ) : Dom α →ₗ[ℝ] Dom α →ₗ[ℝ] ℝ := mul.compr₂ (wint k)
lemma wip_def (k : α → ℝ) (f g) : wip k f g = wint k (mul f g) := rfl
lemma wip_cm (k : α → ℝ) (f g) : wip k f g = wip k g f := by rw [wip_def, mul_cm, wip_def]
def dot : Dom α →ₗ[ℝ] Dom α →ₗ[ℝ] ℝ := wip fun _ => 1
lemma dot_eq (f g : Dom α) : dot f g = ∫ x, f.1 x * g.1 x := by
  simp [dot, wip_def, wint_eq (BM.const 1).ker]
lemma dot_cm (f g : Dom α) : dot f g = dot g f := wip_cm _ _ _
lemma dot_nn (f : Dom α) : 0 ≤ dot f f := by rw [dot_eq]; /-> ⊢ 0 ≤ ∫ (x : α), f.val x * f.val x -/ exact integral_nonneg fun x => mul_self_nonneg _

def HI {γ : Type} [MeasureSpace γ] (f : γ → ℝ) (v : ℝ) : Prop := Integrable f ∧ ∫ x, f x = v
section
variable {γ : Type} [MeasureSpace γ] {f g : γ → ℝ} {u v : ℝ}
lemma HI.add (h : HI f u) (k : HI g v) : HI (fun x => f x + g x) (u + v) := ⟨h.1.add k.1, by rw [integral_add h.1 k.1, h.2, k.2]⟩
lemma HI.sub (h : HI f u) (k : HI g v) : HI (fun x => f x - g x) (u - v) := ⟨h.1.sub k.1, by rw [integral_sub h.1 k.1, h.2, k.2]⟩
lemma HI.cmul (h : HI f u) (c : ℝ) : HI (fun x => c * f x) (c * u) := ⟨h.1.const_mul c, by rw [integral_const_mul, h.2]⟩
lemma HI.sum {ι} (s : Finset ι) {f : ι → γ → ℝ} {u : ι → ℝ} (h : ∀ i ∈ s, HI (f i) (u i)) : HI (fun x => ∑ i ∈ s, f i x) (∑ i ∈ s, u i) := …  -- left out, as it's much like another proof
lemma HI.congr (h : HI f u) (e : ∀ x, f x = g x) (e' : u = v) : HI g v := by rwa [← funext e, ← e']
lemma HI.le (h : HI f u) (k : HI g v) (e : ∀ x, f x ≤ g x) : u ≤ v := by rw [← h.2, ← k.2]; exact integral_mono h.1 k.1 e
lemma HI.eq (h : HI f u) (k : HI g v) (e : ∀ x, f x = g x) : u = v := by rw [← h.2, ← k.2, funext e]
lemma HI.nn (h : HI f u) (e : ∀ x, 0 ≤ f x) : 0 ≤ u := by rw [← h.2]; exact integral_nonneg e
lemma HI.mp {δ : Type} [MeasureSpace δ] (h : HI f u) {e : δ ≃ᵐ γ} (he : MeasurePreserving e) : HI (fun x => f (e x)) u :=
  ⟨(he.integrable_comp_emb e.measurableEmbedding).2 h.1, by rw [he.integral_comp', h.2]⟩
lemma HI.prod {δ : Type} [MeasureSpace δ] [SigmaFinite (volume : Measure γ)] [SigmaFinite (volume : Measure δ)] {g : δ → ℝ} (h : HI f u) (k : HI g v) :
    HI (fun p : γ × δ => f p.1 * g p.2) (u * v) := ⟨h.1.mul_prod k.1, by rw [← h.2, ← k.2]; exact integral_prod_mul f g⟩
end
lemma Ker.hi {k : α → ℝ} (h : Ker k) (f g : Dom α) : HI (fun x => k x * (f.1 x * g.1 x)) (wip k f g) :=
  ⟨h.int (mul f g), (wint_eq h (mul f g)).symm⟩
lemma dot_hi (f g : Dom α) : HI (fun x => f.1 x * g.1 x) (dot f g) := ⟨dint2 f g, (dot_eq f g).symm⟩

variable [SigmaFinite (volume : Measure α)] [SigmaFinite (volume : Measure β)]
instance : Wt (α × β) where
  wt p := wt p.1 * wt p.2
  pos _ := mul_pos (Wt.pos _) (Wt.pos _)
  le _ := mul_le_one₀ (Wt.le _) (Wt.pos _).le (Wt.le _)
  meas := (Wt.meas.comp measurable_fst).mul (Wt.meas.comp measurable_snd)
  int := Wt.int.mul_prod Wt.int
lemma wt_prod (p : α × β) : wt p = wt p.1 * wt p.2 := rfl
instance (n : ℕ) : Wt (Fin n → α) where
  wt z := ∏ i, wt (z i)
  pos _ := prod_pos fun _ _ => Wt.pos _
  le _ := prod_le_one (fun _ _ => (Wt.pos _).le) fun _ _ => Wt.le _
  meas := Finset.measurable_prod _ fun i _ => Wt.meas.comp (measurable_pi_apply i)
  int := Integrable.fintype_prod (f := fun _ => wt) fun _ => Wt.int
lemma wt_pi {n} (z : Fin n → α) : wt z = ∏ i, wt (z i) := rfl

def pull (e : β → α) (he : Measurable e) (K : ℝ) (h : ∀ x, wt (e x) = K * wt x) : Dom α →ₗ[ℝ] Dom β where
  toFun f := ⟨fun x => f.1 (e x), f.2.1.comp he, by
    --> ⊢ ∃ C, ∀ (x : β), |(fun x => f.val (e x)) x| ≤ C * wt x
    obtain ⟨C, hC⟩ := f.2.2
    --> C : ℝ;  hC : ∀ (x : α), |f.val x| ≤ C * wt x
    exact ⟨C * K, fun x => by rw [mul_assoc, ← h]; /-> x : β  ⊢ |(fun x => f.val (e x)) x| ≤ C * wt (e x) -/ exact hC _⟩⟩
  map_add' _ _ := rfl
  map_smul' _ _ := rfl
@[simp] lemma pull_ap (e : β → α) (he K h f x) : (pull e he K h f).1 x = f.1 (e x) := rfl

def tens : Dom α →ₗ[ℝ] Dom β →ₗ[ℝ] Dom (α × β) := LinearMap.mk₂ ℝ
  (fun f g => ⟨fun p => f.1 p.1 * g.1 p.2, by fun_prop, by
    --> ⊢ ∃ C, ∀ (x : α × β), |(fun p => f.val p.1 * g.val p.2) x| ≤ C * wt x
    obtain ⟨C, hC⟩ := f.2.2; obtain ⟨D, hD⟩ := g.2.2
    --> C : ℝ;  hC : ∀ (x : α), |f.val x| ≤ C * wt x;  D : ℝ;  hD : ∀ (x : β), |g.val x| ≤ D * wt x
    exact ⟨C * D, fun x => by
      --> x : α × β  ⊢ |(fun p => f.val p.1 * g.val p.2) x| ≤ C * D * wt x
      rw [abs_mul, wt_prod, mul_mul_mul_comm]; /-> ⊢ |f.val x.1| * |g.val x.2| ≤ C * wt x.1 * (D * wt x.2) -/ exact mul_le_mul (hC _) (hD _) (abs_nonneg _) ((abs_nonneg _).trans (hC _))⟩⟩)
  (fun _ _ _ => dext fun x => by simp [add_mul]) (fun _ _ _ => dext fun x => by simp [mul_assoc])
  (fun _ _ _ => dext fun x => by simp [mul_add]) (fun _ _ _ => dext fun x => by simp; /-> ⊢ x✝¹.val x.1 * (x✝² * x✝.val x.2) = x✝² * (x✝¹.val x.1 * x✝.val x.2) -/ ring)
@[simp] lemma tens_ap (f : Dom α) (g : Dom β) (p) : (tens f g).1 p = f.1 p.1 * g.1 p.2 := rfl
lemma mul_tens (f f' : Dom α) (g g' : Dom β) : mul (tens f g) (tens f' g') = tens (mul f f') (mul g g') :=
  dext fun x => by simp; /-> ⊢ f.val x.1 * g.val x.2 * (f'.val x.1 * g'.val x.2) = f.val x.1 * f'.val x.1 * (g.val x.2 * g'.val x.2) -/ ring
def sw : Dom (α × α) →ₗ[ℝ] Dom (α × α) := pull Prod.swap measurable_swap 1 fun x => by simp [wt_prod, mul_comm]
@[simp] lemma sw_ap (F : Dom (α × α)) (p) : (sw F).1 p = F.1 p.swap := rfl
@[simp] lemma sw_tens (f g : Dom α) : sw (tens f g) = tens g f := dext fun x => by simp [mul_comm]
@[simp] lemma sw_sw (F : Dom (α × α)) : sw (sw F) = F := rfl
end

lemma int_rad (k : ℝ → ℝ) (n : ℕ) (h : ∀ r, 0 < r → r ^ 2 * k r = r ^ n) : Integrable fun x : Space => k ‖x‖ * exp (-‖x‖) := by
  rw [integrable_fun_norm_addHaar volume (f := fun r => k r * exp (-r))]
  --> ⊢ IntegrableOn (fun y => y ^ (Module.finrank ℝ Space - 1) • (k y * rexp (-y))) (Set.Ioi 0) volume
  refine (Real.GammaIntegral_convergent (s := n + 1) (by positivity)).congr_fun (fun r hr => ?_) measurableSet_Ioi
  --> r : ℝ;  hr : r ∈ Set.Ioi 0
  --> ⊢ (fun x => rexp (-x) * x ^ (↑n + 1 - 1)) r = r ^ (Module.finrank ℝ Space - 1) • (k r * rexp (-r))
  simp [← mul_assoc, h r hr]; /-> ⊢ rexp (-r) * r ^ n = r ^ n * rexp (-r) -/ ring

instance : Wt Space where
  wt x := exp (-‖x‖)
  pos _ := exp_pos _
  le _ := by simp
  meas := by fun_prop
  int := by simpa using int_rad (fun _ => 1) 2 (by simp)
lemma wt_sp (x : Space) : wt x = exp (-‖x‖) := rfl
abbrev O := Dom Space
abbrev O2 := Dom (Space × Space)

lemma inv_split : ∃ u v : Space → ℝ, Integrable u ∧ BM v ∧ ∀ x, 1 / ‖x‖ = u x + v x := by
  refine ⟨_, fun x => (1 - exp (-‖x‖)) / ‖x‖, int_rad (fun r => 1 / r) 1 (fun r h => by field_simp), ⟨by fun_prop, 1, fun x => ?_⟩, fun x => by ring⟩
  --> x : Space  ⊢ |(fun x => (1 - rexp (-‖x‖)) / ‖x‖) x| ≤ 1
  rw [abs_div, abs_norm, abs_of_nonneg (by simp)]
  --> ⊢ (1 - rexp (-‖x‖)) / ‖x‖ ≤ 1
  exact div_le_one_of_le₀ (by linarith [add_one_le_exp (-‖x‖)]) (norm_nonneg _)
lemma wt_bm {α : Type} [MeasureSpace α] [Wt α] : BM (wt : α → ℝ) := ⟨Wt.meas, 1, fun x => by rw [abs_of_pos (Wt.pos x)]; /-> ⊢ wt x ≤ 1 -/ exact Wt.le x⟩
lemma ker_c1 (a : Space) : Ker fun x => 1 / ‖x - a‖ := by
  obtain ⟨u, v, hu, hv, h⟩ := inv_split
  --> u v : Space → ℝ;  hu : Integrable u volume;  hv : BM v;  h : ∀ (x : Space), 1 / ‖x‖ = u x + v x
  simp only [h]
  --> ⊢ Ker fun x => u (x - a) + v (x - a)
  refine Ker.add ?_ (hv.comp (by fun_prop)).ker
  --> ⊢ Ker fun x => u (x - a)
  simpa [Ker, mul_comm] using wt_bm.mul_int (hu.comp_sub_right a)
lemma ker_c2 : Ker fun p : Space × Space => 1 / ‖p.1 - p.2‖ := by
  obtain ⟨u, v, hu, hv, h⟩ := inv_split
  --> u v : Space → ℝ;  hu : Integrable u volume;  hv : BM v;  h : ∀ (x : Space), 1 / ‖x‖ = u x + v x
  simp only [h]
  --> ⊢ Ker fun p => u (p.1 - p.2) + v (p.1 - p.2)
  refine Ker.add ?_ (hv.comp (by fun_prop)).ker
  --> ⊢ Ker fun p => u (p.1 - p.2)
  have := (Wt.int (α := Space)).convolution_integrand (ContinuousLinearMap.mul ℝ ℝ) hu
  --> this : Integrable (fun p => ((ContinuousLinearMap.mul ℝ ℝ) (wt p.2)) (u (p.1 - p.2))) (volume.prod volume)
  refine ((wt_bm.comp measurable_fst).mul_int this).congr (ae_of_all _ fun p => ?_)
  --> p : Space × Space
  --> ⊢ (fun x => wt x.1 * ((ContinuousLinearMap.mul ℝ ℝ) (wt x.2)) (u (x.1 - x.2))) p = (fun x => (fun p => u (p.1 - p.2)) x * wt x) p
  simp [wt_prod]; /-> ⊢ wt p.1 * (wt p.2 * u (p.1 - p.2)) = u (p.1 - p.2) * (wt p.1 * wt p.2) -/ ring
lemma ker_n (n : ℕ) : Ker fun x : Space => ‖x‖ ^ n := int_rad (fun r => r ^ n) (2 + n) fun r _ => by ring
lemma Ker.mono {α : Type} [MeasureSpace α] [Wt α] {k l : α → ℝ} (h : Ker l) (m : Measurable k) (e : ∀ x, |k x| ≤ l x) : Ker k :=
  Integrable.mono' h (m.mul Wt.meas).aestronglyMeasurable (ae_of_all _ fun x => by
    --> ⊢ ‖k x * wt x‖ ≤ l x * wt x
    rw [norm_mul, Real.norm_of_nonneg (Wt.pos x).le]; /-> ⊢ ‖k x‖ * wt x ≤ l x * wt x -/ exact mul_le_mul_of_nonneg_right (e x) (Wt.pos x).le)
lemma pow_bd (x a : Space) (n : ℕ) : |‖x - a‖ ^ n| ≤ 2 ^ (n - 1) * (‖x‖ ^ n + ‖a‖ ^ n) := by
  rw [abs_of_nonneg (by positivity)]
  --> ⊢ ‖x - a‖ ^ n ≤ 2 ^ (n - 1) * (‖x‖ ^ n + ‖a‖ ^ n)
  exact (pow_le_pow_left₀ (norm_nonneg _) (norm_sub_le _ _) n).trans (add_pow_le (norm_nonneg _) (norm_nonneg _) n)
lemma ker_p1 (a : Space) (n : ℕ) : Ker fun x => ‖x - a‖ ^ n :=
  (((ker_n n).add (BM.const _).ker).cmul _).mono (by fun_prop) fun x => pow_bd x a n
lemma ker_p2 (n : ℕ) : Ker fun p : Space × Space => ‖p.1 - p.2‖ ^ n := by
  refine ((Ker.add ?_ ?_).cmul _).mono (by fun_prop) fun p => pow_bd p.1 p.2 n
  --> ⊢ Ker fun p => ‖p.1‖ ^ n
  · exact (Integrable.mul_prod (ker_n n) (Wt.int (α := Space))).congr (ae_of_all _ fun p => by simp [wt_prod]; /-> p : Space × Space  ⊢ ‖p.1‖ ^ n * wt p.1 * wt p.2 = ‖p.1‖ ^ n * (wt p.1 * wt p.2) -/ ring)
  --> ⊢ Ker fun p => ‖p.2‖ ^ n
  · exact (Integrable.mul_prod (Wt.int (α := Space)) (ker_n n)).congr (ae_of_all _ fun p => by simp [wt_prod]; /-> p : Space × Space  ⊢ wt p.1 * (‖p.2‖ ^ n * wt p.2) = ‖p.2‖ ^ n * (wt p.1 * wt p.2) -/ ring)

/-- two-body form of a radial kernel -/
def k2 (k : ℝ → ℝ) : O2 →ₗ[ℝ] O2 →ₗ[ℝ] ℝ := wip fun p => k ‖p.1 - p.2‖
def J2 (k : ℝ → ℝ) : O →ₗ[ℝ] O →ₗ[ℝ] ℝ := tens.compr₂ (wint fun p : Space × Space => k ‖p.1 - p.2‖)
abbrev Ker2 (k : ℝ → ℝ) := Ker fun p : Space × Space => k ‖p.1 - p.2‖
lemma k2_tens (k) (f g f' g' : O) : k2 k (tens f g) (tens f' g') = J2 k (mul f f') (mul g g') := by
  simp [k2, J2, wip_def, mul_tens]
lemma wint_sw {k} (h : Ker2 k) (F : O2) : wint (fun p : Space × Space => k ‖p.1 - p.2‖) (sw F) = wint (fun p : Space × Space => k ‖p.1 - p.2‖) F := by
  rw [wint_eq h, wint_eq h, Measure.volume_eq_prod, ← integral_prod_swap]
  --> ⊢ ∫ (z : Space × Space), k ‖z.swap.1 - z.swap.2‖ * (sw F).val z.swap ∂volume.prod volume = ∫ (x : Space × Space), k ‖x.1 - x.2‖ * F.val x ∂volume.prod volume
  simp [norm_sub_rev]
lemma J2_cm {k} (h : Ker2 k) (f g : O) : J2 k f g = J2 k g f := by simpa [J2] using wint_sw h (tens g f)
lemma k2_sw {k} (h : Ker2 k) (F G : O2) : k2 k (sw F) (sw G) = k2 k F G := wint_sw h (mul F G)
lemma J2_hi {k} (h : Ker2 k) (f g : O) : HI (fun p : Space × Space => k ‖p.1 - p.2‖ * (f.1 p.1 * g.1 p.2)) (J2 k f g) :=
  ⟨h.int (tens f g), (wint_eq h (tens f g)).symm⟩
lemma J2_it {k} (h : Ker2 k) (f g : O) : HI (fun y => (∫ x, k ‖x - y‖ * f.1 x) * g.1 y) (J2 k f g) := by
  have := J2_hi h f g
  --> this : HI (fun p => k ‖p.1 - p.2‖ * (f.val p.1 * g.val p.2)) (((J2 k) f) g)
  refine HI.congr ⟨this.1.integral_prod_right, (integral_prod_symm _ this.1).symm.trans this.2⟩ (fun y => ?_) rfl
  --> y : Space  ⊢ ∫ (x : Space), k ‖(x, y).1 - (x, y).2‖ * (f.val (x, y).1 * g.val (x, y).2) = …
  simp only [← mul_assoc, integral_mul_const]

section
variable {V : Type} [AddCommMonoid V] [Module ℝ V]
structure PS (B : V →ₗ[ℝ] V →ₗ[ℝ] ℝ) : Prop where
  cm : ∀ x y, B x y = B y x
  nn : ∀ x, 0 ≤ B x x
lemma PS.cs {B : V →ₗ[ℝ] V →ₗ[ℝ] ℝ} (h : PS B) (x y) : B x y ^ 2 ≤ B x x * B y y := by
  have := discrim_le_zero (a := B x x) (b := 2 * B x y) (c := B y y) fun t => by
    --> t : ℝ  ⊢ 0 ≤ (B x) x * (t * t) + 2 * (B x) y * t + (B y) y
    have := h.nn (t • x + y); simp [h.cm y x] at this; /-> this : 0 ≤ t * (t * (B x) x + (B x) y) + (t * (B x) y + (B y) y) -/ linarith
  --> this : discrim ((B x) x) (2 * (B x) y) ((B y) y) ≤ 0
  unfold discrim at this; /-> this : (2 * (B x) y) ^ 2 - 4 * (B x) x * (B y) y ≤ 0 -/ linarith
lemma PS.lo {B : V →ₗ[ℝ] V →ₗ[ℝ] ℝ} (h : PS B) (x y) : 2 * B x y - B y y ≤ B x x := by
  have := h.nn (x + (-1 : ℝ) • y); simp [h.cm y x] at this; /-> this : 0 ≤ (B x) x + -(B x) y + ((B y) y + -(B x) y) -/ linarith
lemma bsum {W U : Type} [AddCommMonoid W] [Module ℝ W] [AddCommMonoid U] [Module ℝ U] (B : V →ₗ[ℝ] W →ₗ[ℝ] U) {ι κ} (s : Finset ι) (t : Finset κ) (a : ι → ℝ) (b : κ → ℝ) (f : ι → V) (g : κ → W) :
    B (∑ i ∈ s, a i • f i) (∑ j ∈ t, b j • g j) = ∑ i ∈ s, ∑ j ∈ t, (a i * b j) • B (f i) (g j) := by
  rw [LinearMap.map_sum₂]; /-> ⊢ ∑ i ∈ s, (B (a i • f i)) (∑ j ∈ t, b j • g j) = ∑ i ∈ s, ∑ j ∈ t, (a i * b j) • (B (f i)) (g j) -/ simp only [map_sum, map_smul, LinearMap.smul_apply, smul_smul, mul_comm]
lemma lsum {W : Type} [AddCommMonoid W] [Module ℝ W] (B : V →ₗ[ℝ] W →ₗ[ℝ] ℝ) {ι} (s : Finset ι) (a : ι → ℝ) (f : ι → V) (g) :
    B (∑ i ∈ s, a i • f i) g = ∑ i ∈ s, a i * B (f i) g := by simp
lemma rsum (B : V →ₗ[ℝ] ℝ) {ι} (s : Finset ι) (a : ι → ℝ) (f : ι → V) :
    B (∑ i ∈ s, a i • f i) = ∑ i ∈ s, a i * B (f i) := by simp
end
lemma dot_ps {α : Type} [MeasureSpace α] [Wt α] : PS (dot (α := α)) := ⟨dot_cm, dot_nn⟩
lemma rcongr {M : Type} [AddCommMonoid M] {n : ℕ} {f g : ℕ → M} (h : ∀ i < n, f i = g i) : ∑ i ∈ range n, f i = ∑ i ∈ range n, g i :=
  sum_congr rfl fun i hi => h i (mem_range.1 hi)

def ee (k : Fin 3) : Space := EuclideanSpace.single k 1
def H1S : Submodule ℝ (O × (Fin 3 → O)) where
  carrier := {u | Continuous u.1.1 ∧ ∀ k x, HasDerivAt (fun t : ℝ => u.1.1 (x + t • ee k)) ((u.2 k).1 x) 0}
  zero_mem' := ⟨continuous_const, fun _ _ => hasDerivAt_const _ _⟩
  add_mem' h g := ⟨h.1.add g.1, fun k x => (h.2 k x).add (g.2 k x)⟩
  smul_mem' c _ h := ⟨h.1.const_smul c, fun k x => (h.2 k x).const_mul c⟩
structure H1 where
  val : O × (Fin 3 → O)
  mem : val ∈ H1S
def H1.eqv : H1 ≃ H1S := ⟨fun f => ⟨f.1, f.2⟩, fun f => ⟨f.1, f.2⟩, fun _ => rfl, fun _ => rfl⟩
instance : AddCommGroup H1 := H1.eqv.addCommGroup
instance : Module ℝ H1 := H1.eqv.module ℝ
def H1.of (f : Space → ℝ) (g : Fin 3 → Space → ℝ) (hf : f ∈ DomS Space) (hg : ∀ k, g k ∈ DomS Space) (hc : Continuous f)
  (hd : ∀ k x, HasDerivAt (fun t : ℝ => f (x + t • ee k)) (g k x) 0) : H1 := ⟨(⟨f, hf⟩, fun k => ⟨g k, hg k⟩), hc, hd⟩
def vl : H1 →ₗ[ℝ] O := ⟨⟨fun u => u.1.1, fun _ _ => rfl⟩, fun _ _ => rfl⟩
def dv (k : Fin 3) : H1 →ₗ[ℝ] O := ⟨⟨fun u => u.1.2 k, fun _ _ => rfl⟩, fun _ _ => rfl⟩
lemma h1_cont (u : H1) : Continuous (vl u).1 := u.2.1
lemma h1_der (u : H1) (k x) : HasDerivAt (fun t : ℝ => (vl u).1 (x + t • ee k)) ((dv k u).1 x) 0 := u.2.2 k x
def kin : H1 →ₗ[ℝ] H1 →ₗ[ℝ] ℝ := (1 / 2 : ℝ) • ∑ k, dot.compl₁₂ (dv k) (dv k)
lemma kin_eq (u v) : kin u v = 1 / 2 * ∑ k, dot (dv k u) (dv k v) := by simp [kin]
lemma kin_ps : PS kin := ⟨fun u v => by simp only [kin_eq, dot_cm], fun u => by
  --> ⊢ 0 ≤ (kin u) u
  rw [kin_eq]; /-> ⊢ 0 ≤ 1 / 2 * ∑ k, (dot ((dv k) u)) ((dv k) u) -/ exact mul_nonneg (by norm_num) (sum_nonneg fun _ _ => dot_nn _)⟩
lemma kin_hi (u v : H1) : HI (fun x => 1 / 2 * ∑ k, (dv k u).1 x * (dv k v).1 x) (kin u v) := by
  rw [kin_eq]; /-> ⊢ HI (fun x => 1 / 2 * ∑ k, ((dv k) u).val x * ((dv k) v).val x) (1 / 2 * ∑ k, (dot ((dv k) u)) ((dv k) v)) -/ exact (HI.sum _ fun k _ => dot_hi _ _).cmul _
lemma int_der {f g : Space → ℝ} (hf : Integrable f) (hg : Integrable g) (v : Space)
    (h : ∀ x, HasDerivAt (fun t : ℝ => f (x + t • v)) (g x) 0) : HI g 0 := by
  refine ⟨hg, ?_⟩
  --> ⊢ ∫ (x : Space), g x = 0
  simpa using integral_bilinear_hasLineDerivAt_right_eq_neg_left_of_integrable (μ := volume) (f := fun _ => (1 : ℝ)) (f' := fun _ => 0)
    (g := f) (g' := g) (v := v) (B := ContinuousLinearMap.mul ℝ ℝ) (by simp) (by simpa using hg) (by simpa using hf)
    (fun x _ => hasDerivAt_const _ _) fun x _ => h x
lemma nsq (x : Space) : ‖x‖ ^ 2 = x 0 ^ 2 + x 1 ^ 2 + x 2 ^ 2 := by
  simp [EuclideanSpace.norm_sq_eq, Fin.sum_univ_three]
lemma nsq_der (x a : Space) (k) : HasDerivAt (fun t : ℝ => ‖x + t • ee k - a‖ ^ 2) (2 * (x k - a k)) 0 := by
  have := ((((hasDerivAt_id (0 : ℝ)).smul_const (ee k)).const_add x).sub_const a).norm_sq
  simpa [ee, EuclideanSpace.inner_single_right] using this

def Vn (x : Space) : ℝ := (nuclei.map fun n => n.1 / ‖x - n.2‖).sum
lemma ker_Vn : Ker Vn := by
  unfold Vn
  --> ⊢ Ker fun x => (List.map (fun n => n.1 / ‖x - n.2‖) nuclei).sum
  induction nuclei with
  --> ⊢ Ker fun x => (List.map (fun n => n.1 / ‖x - n.2‖) []).sum
  | nil => exact (BM.const _).ker
  --> a : ℝ × Space;  l : List (ℝ × Space);  ih : Ker fun x => (List.map (fun n => n.1 / ‖x - n.2‖) l).sum
  --> ⊢ Ker fun x => (List.map (fun n => n.1 / ‖x - n.2‖) (a :: l)).sum
  | cons a l ih => simpa [div_eq_mul_inv] using ((ker_c1 a.2).cmul a.1).add ih

end LB
end
end

section
open MeasureTheory Real Finset Filter Topology
noncomputable section
namespace LB

def kpi : ℝ := 1 / (π * √π)
def nn (s D : ℝ) : ℝ := kpi * (1 / s) * √(1 / s) * exp (-(D * (1 / s)))
lemma nn_eq {s : ℝ} (h : 0 < s) (D) : nn s D = exp (-D / s) / √(π * s) ^ 3 := by
  have h1 := sqrt_pos.2 h; have h2 := sqrt_pos.2 pi_pos
  --> h1 : 0 < √s;  h2 : 0 < √π
  rw [nn, kpi, pow_succ, sq_sqrt (by positivity), sqrt_mul pi_pos.le, one_div s, sqrt_inv, show -(D * s⁻¹) = -D / s by ring]
  --> ⊢ 1 / (π * √π) * s⁻¹ * (√s)⁻¹ * rexp (-D / s) = rexp (-D / s) / (π * s * (√π * √s))
  field_simp
lemma nn_pos {s : ℝ} (h : 0 < s) (D) : 0 < nn s D := by rw [nn_eq h]; /-> ⊢ 0 < rexp (-D / s) / √(π * s) ^ 3 -/ positivity
lemma nn_0 (s D) : nn s D = nn s 0 * exp (-D / s) := by simp [nn, div_eq_mul_inv]
lemma nn_anti {s : ℝ} (h : 0 < s) {D E} (e : D ≤ E) : nn s E ≤ nn s D := by simp only [nn_eq h]; /-> ⊢ rexp (-E / s) / √(π * s) ^ 3 ≤ rexp (-D / s) / √(π * s) ^ 3 -/ gcongr
@[fun_prop] lemma nn_cont (s) : Continuous (nn s) := by unfold nn; /-> ⊢ Continuous fun D => kpi * (1 / s) * √(1 / s) * rexp (-(D * (1 / s))) -/ fun_prop
lemma nn_bm {s : ℝ} (h : 0 < s) : BM fun x : Space => nn s (‖x‖ ^ 2) :=
  ⟨by fun_prop, nn s 0, fun x => by rw [abs_of_pos (nn_pos h _)]; /-> ⊢ nn s (‖x‖ ^ 2) ≤ nn s 0 -/ exact nn_anti h (by positivity)⟩

lemma nn_dom {s : ℝ} (h : 0 < s) (P : Space) (u : Space → ℝ) (hu : Measurable u) (hb : ∀ x, |u x| ≤ ‖x - P‖ + 1) :
    (fun x => u x * nn s (‖x - P‖ ^ 2)) ∈ DomS Space := by
  refine ⟨by fun_prop, nn s 0 * exp (s + ‖P‖), fun x => ?_⟩
  --> x : Space  ⊢ |(fun x => u x * nn s (‖x - P‖ ^ 2)) x| ≤ nn s 0 * rexp (s + ‖P‖) * wt x
  have h0 := nn_pos h 0
  --> h0 : 0 < nn s 0
  rw [abs_mul, abs_of_pos (nn_pos h _), nn_0, wt_sp, mul_left_comm, mul_assoc]
  --> ⊢ nn s 0 * (|u x| * rexp (-‖x - P‖ ^ 2 / s)) ≤ nn s 0 * (rexp (s + ‖P‖) * rexp (-‖x‖))
  refine mul_le_mul_of_nonneg_left ((mul_le_mul_of_nonneg_right ((hb x).trans (add_one_le_exp _)) (exp_pos _).le).trans ?_) h0.le
  --> ⊢ rexp ‖x - P‖ * rexp (-‖x - P‖ ^ 2 / s) ≤ rexp (s + ‖P‖) * rexp (-‖x‖)
  rw [← exp_add, ← exp_add, exp_le_exp]
  --> ⊢ ‖x - P‖ + -‖x - P‖ ^ 2 / s ≤ s + ‖P‖ + -‖x‖
  have : -‖x - P‖ ^ 2 / s ≤ s - 2 * ‖x - P‖ := by rw [div_le_iff₀ h]; /-> ⊢ -‖x - P‖ ^ 2 ≤ (s - 2 * ‖x - P‖) * s -/ nlinarith [sq_nonneg (s - ‖x - P‖)]
  linarith [norm_sub_norm_le x P]

def GH (s : ℝ) (P : Space) : H1 := if h : 0 < s then
  H1.of (fun x => nn s (‖x - P‖ ^ 2)) (fun k x => -2 / s * ((x k - P k) * nn s (‖x - P‖ ^ 2))) (by simpa using nn_dom h P (fun _ => 1) measurable_const (by simp))
    (fun k => (DomS Space).smul_mem (-2 / s) (nn_dom h P (fun x => x k - P k) (by fun_prop) fun x => by
      --> ⊢ |x.ofLp k - P.ofLp k| ≤ ‖x - P‖ + 1
      have := PiLp.norm_apply_le (x - P) k
      --> this : ‖(x - P).ofLp k‖ ≤ ‖x - P‖
      simp at this; linarith)) (by fun_prop) (fun k x => by
    --> ⊢ HasDerivAt (fun t => nn s (‖x + t • ee k - P‖ ^ 2)) (-2 / s * ((x.ofLp k - P.ofLp k) * nn s (‖x - P‖ ^ 2))) 0
    have := (((nsq_der x P k).neg.div_const s).exp).const_mul (nn s 0)
    --> this : HasDerivAt (fun y => nn s 0 * rexp ((-fun t => ‖x + t • ee k - P‖ ^ 2) y / s)) (nn s 0 * (rexp ((-fun t => ‖x + t • ee k - P‖ ^ 2) 0 / s) * (-(2 * (x.ofLp k - P.ofLp k)) / s))) 0
    simp only [Pi.neg_apply, ← nn_0] at this
    --> this : HasDerivAt (fun y => nn s (‖x + y • ee k - P‖ ^ 2)) (nn s 0 * (rexp (-‖x + 0 • ee k - P‖ ^ 2 / s) * (-(2 * (x.ofLp k - P.ofLp k)) / s))) 0
    refine this.congr_deriv ?_
    --> ⊢ nn s 0 * (rexp (-‖x + 0 • ee k - P‖ ^ 2 / s) * (-(2 * (x.ofLp k - P.ofLp k)) / s)) = -2 / s * …
    simp only [zero_smul, add_zero]
    --> ⊢ nn s 0 * (rexp (-‖x - P‖ ^ 2 / s) * (-(2 * (x.ofLp k - P.ofLp k)) / s)) = …
    rw [nn_0 s (‖x - P‖ ^ 2)]; ring) else 0
def G (s : ℝ) (P : Space) : O := vl (GH s P)
lemma G_ap {s : ℝ} (h : 0 < s) (P x) : (G s P).1 x = nn s (‖x - P‖ ^ 2) := by rw [G, GH, dif_pos h]; /-> ⊢ (vl (H1.of (fun x => nn s (‖x - P‖ ^ 2)) (fun k x => -2 / s * ((x.ofLp k - P.ofLp k) * nn s (‖x - P‖ ^ 2))) ⋯ ⋯ ⋯ ⋯)).val x = nn s (‖x - P‖ ^ 2) -/ rfl
lemma GH_dv {s : ℝ} (h : 0 < s) (P k x) : (dv k (GH s P)).1 x = -2 / s * ((x k - P k) * nn s (‖x - P‖ ^ 2)) := by
  rw [GH, dif_pos h]; /-> ⊢ ((dv k) (H1.of (fun x => nn s (‖x - P‖ ^ 2)) (fun k x => …) ⋯ ⋯ ⋯ ⋯)).val x = -2 / s * ((x.ofLp k - P.ofLp k) * nn s (‖x - P‖ ^ 2)) -/ rfl

lemma nn_hi {s : ℝ} (h : 0 < s) (P : Space) : HI (fun x => nn s (‖x - P‖ ^ 2)) 1 := by
  refine ⟨by simpa only [← G_ap h] using dint (G s P), ?_⟩
  --> ⊢ ∫ (x : Space), (fun x => nn s (‖x - P‖ ^ 2)) x = 1
  rw [integral_sub_right_eq_self (fun x : Space => nn s (‖x‖ ^ 2))]
  --> ⊢ ∫ (x : Space), nn s (‖x‖ ^ 2) ∂volume = 1
  simp only [nn_eq h, integral_div, show ∀ D : ℝ, -D / s = -s⁻¹ * D from fun D => by ring]
  --> ⊢ (∫ (a : Space), rexp (-s⁻¹ * ‖a‖ ^ 2) ∂volume) / √(π * s) ^ 3 = 1
  rw [GaussianFourier.integral_rexp_neg_mul_sq_norm (inv_pos.2 h), div_eq_one_iff_eq (by positivity), sqrt_eq_rpow, ← rpow_natCast, ← rpow_mul (by positivity)]
  --> ⊢ (π / s⁻¹) ^ (↑(Module.finrank ℝ Space) / 2) = (π * s) ^ (1 / 2 * ↑3)
  norm_num

def mid (s t : ℝ) (P Q : Space) : Space := (s + t)⁻¹ • (t • P + s • Q)
lemma mid_ap (s t P Q k) : mid s t P Q k = (t * P k + s * Q k) / (s + t) := by simp [mid]; /-> ⊢ (s + t)⁻¹ * (t * P.ofLp k) + (s + t)⁻¹ * (s * Q.ofLp k) = (t * P.ofLp k + s * Q.ofLp k) / (s + t) -/ ring
lemma nn_mul {s t : ℝ} (hs : 0 < s) (ht : 0 < t) (P Q x : Space) :
    nn s (‖x - P‖ ^ 2) * nn t (‖x - Q‖ ^ 2) = nn (s + t) (‖P - Q‖ ^ 2) * nn (s * t / (s + t)) (‖x - mid s t P Q‖ ^ 2) := by
  rw [nn_eq hs, nn_eq ht, nn_eq (by positivity), nn_eq (by positivity), div_mul_div_comm, div_mul_div_comm, ← exp_add, ← exp_add,
    ← mul_pow, ← mul_pow, ← sqrt_mul (by positivity), ← sqrt_mul (by positivity)]
  --> ⊢ rexp (-‖x - P‖ ^ 2 / s + -‖x - Q‖ ^ 2 / t) / √(π * s * (π * t)) ^ 3 = rexp (-‖P - Q‖ ^ 2 / (s + t) + -‖x - mid s t P Q‖ ^ 2 / (s * t / (s + t))) / √(π * (s + t) * (π * (s * t / (s + t)))) ^ 3
  congr 2
  --> ⊢ -‖x - P‖ ^ 2 / s + -‖x - Q‖ ^ 2 / t = -‖P - Q‖ ^ 2 / (s + t) + -‖x - mid s t P Q‖ ^ 2 / (s * t / (s + t))
  · simp only [nsq, PiLp.sub_apply, mid_ap]; field_simp; ring
  --> ⊢ √(π * s * (π * t)) = √(π * (s + t) * (π * (s * t / (s + t))))
  · congr 1; /-> ⊢ π * s * (π * t) = π * (s + t) * (π * (s * t / (s + t))) -/ field_simp
lemma G_mul {s t : ℝ} (hs : 0 < s) (ht : 0 < t) (P Q) :
    mul (G s P) (G t Q) = nn (s + t) (‖P - Q‖ ^ 2) • G (s * t / (s + t)) (mid s t P Q) := dext fun x => by
  --> ⊢ ((mul (G s P)) (G t Q)).val x = (nn (s + t) (‖P - Q‖ ^ 2) • G (s * t / (s + t)) (mid s t P Q)).val x
  simp [G_ap hs, G_ap ht, G_ap (show 0 < s * t / (s + t) by positivity), nn_mul hs ht]
lemma nn_hi2 {s t : ℝ} (hs : 0 < s) (ht : 0 < t) (P Q : Space) :
    HI (fun x => nn s (‖x - P‖ ^ 2) * nn t (‖x - Q‖ ^ 2)) (nn (s + t) (‖P - Q‖ ^ 2)) :=
  ((nn_hi (by positivity) _).cmul _).congr (fun x => (nn_mul hs ht P Q x).symm) (mul_one _)
lemma G_dot {s t : ℝ} (hs : 0 < s) (ht : 0 < t) (P Q) : dot (G s P) (G t Q) = nn (s + t) (‖P - Q‖ ^ 2) := by
  simp only [dot_eq, G_ap hs, G_ap ht, (nn_hi2 hs ht P Q).2]

lemma nn_quad {s : ℝ} (h : 0 < s) (P : Space) (k) (a b : ℝ) :
    HI (fun x : Space => (x k - a) * (x k - b) * nn s (‖x - P‖ ^ 2)) ((P k - a) * (P k - b) + s / 2) := by
  have hk : Ker fun x : Space => x k - P k + (2 * P k - a - b) := Ker.add ((ker_p1 P 1).mono (by fun_prop) fun x => by
    --> x : Space  ⊢ |x.ofLp k - P.ofLp k| ≤ ‖x - P‖ ^ 1
    simpa using PiLp.norm_apply_le (x - P) k) (BM.const _).ker
  have := int_der (hk.int (G s P)) ((dint (G s P)).fun_add (hk.int (dv k (GH s P)))) (ee k) fun x => by
    --> x : Space
    --> ⊢ HasDerivAt (fun t => ((x + t • ee k).ofLp k - P.ofLp k + (2 * P.ofLp k - a - b)) * (G s P).val (x + t • ee k)) ((G s P).val x + (x.ofLp k - P.ofLp k + (2 * P.ofLp k - a - b)) * ((dv k) (GH s P)).val x) 0
    have h1 : HasDerivAt (fun t : ℝ => (x + t • ee k) k - P k + (2 * P k - a - b)) 1 0 := by
      simpa [ee] using (hasDerivAt_id' (0 : ℝ)).const_add (x k)
    exact (h1.mul (h1_der (GH s P) k x)).congr_deriv (by simp [G])
  --> this : HI (fun i => (G s P).val i + (i.ofLp k - P.ofLp k + (2 * P.ofLp k - a - b)) * ((dv k) (GH s P)).val i) 0
  refine (((nn_hi h P).cmul ((P k - a) * (P k - b) + s / 2)).sub (this.cmul (s / 2))).congr (fun x => ?_) (by ring)
  --> x : Space
  --> ⊢ … * nn s (‖x - P‖ ^ 2) - s / 2 * ((G s P).val x + (x.ofLp k - P.ofLp k + (2 * P.ofLp k - a - b)) * ((dv k) (GH s P)).val x) = (x.ofLp k - a) * (x.ofLp k - b) * nn s (‖x - P‖ ^ 2)
  rw [G_ap h, GH_dv h]; field_simp; /-> ⊢ nn s (‖x - P‖ ^ 2) * ((P.ofLp k - a) * (P.ofLp k - b) * 2 + s - (s + -(2 * (x.ofLp k - P.ofLp k) * (x.ofLp k - P.ofLp k + (P.ofLp k * 2 - a - b))))) = 2 * nn s (‖x - P‖ ^ 2) * (x.ofLp k - a) * (x.ofLp k - b) -/ ring
lemma G_kin {s t : ℝ} (hs : 0 < s) (ht : 0 < t) (P Q) :
    kin (GH s P) (GH t Q) = (3 - 2 * ‖P - Q‖ ^ 2 / (s + t)) / (s + t) * nn (s + t) (‖P - Q‖ ^ 2) := by
  have := (HI.sum univ fun k _ => nn_quad (show 0 < s * t / (s + t) by positivity) (mid s t P Q) k (P k) (Q k)).cmul (2 / (s * t) * nn (s + t) (‖P - Q‖ ^ 2))
  --> this : HI (fun x => 2 / (s * t) * nn (s + t) (‖P - Q‖ ^ 2) * ∑ i, (x.ofLp i - P.ofLp i) * (x.ofLp i - Q.ofLp i) * nn (s * t / (s + t)) (‖x - mid s t P Q‖ ^ 2)) (2 / (s * t) * nn (s + t) (‖P - Q‖ ^ 2) * ∑ i, (((mid s t P Q).ofLp i - P.ofLp i) * ((mid s t P Q).ofLp i - Q.ofLp i) + s * t / (s + t) / 2))
  rw [(kin_hi _ _).eq this fun x => ?_]
  --> ⊢ 2 / (s * t) * nn (s + t) (‖P - Q‖ ^ 2) * ∑ i, (((mid s t P Q).ofLp i - P.ofLp i) * ((mid s t P Q).ofLp i - Q.ofLp i) + s * t / (s + t) / 2) = …
  · generalize nn _ _ = N
    --> N : ℝ  ⊢ 2 / (s * t) * N * … = … * N
    simp only [Fin.sum_univ_three, mid_ap, nsq, PiLp.sub_apply]; field_simp; ring
  --> x : Space
  --> ⊢ 1 / 2 * ∑ k, ((dv k) (GH s P)).val x * ((dv k) (GH t Q)).val x = 2 / (s * t) * nn (s + t) (‖P - Q‖ ^ 2) * ∑ i, (x.ofLp i - P.ofLp i) * (x.ofLp i - Q.ofLp i) * nn (s * t / (s + t)) (‖x - mid s t P Q‖ ^ 2)
  · simp only [mul_sum, GH_dv hs, GH_dv ht]
    --> ⊢ ∑ i, 1 / 2 * (-2 / s * ((x.ofLp i - P.ofLp i) * nn s (‖x - P‖ ^ 2)) * (-2 / t * ((x.ofLp i - Q.ofLp i) * nn t (‖x - Q‖ ^ 2)))) = ∑ i, … * (… * …)
    refine sum_congr rfl fun k _ => ?_
    --> k : Fin 3;  x✝ : k ∈ univ
    --> ⊢ 1 / 2 * (-2 / s * ((x.ofLp k - P.ofLp k) * nn s (‖x - P‖ ^ 2)) * (-2 / t * ((x.ofLp k - Q.ofLp k) * nn t (‖x - Q‖ ^ 2)))) = … * ((x.ofLp k - P.ofLp k) * (x.ofLp k - Q.ofLp k) * …)
    linear_combination (2 / (s * t) * (x k - P k) * (x k - Q k)) * nn_mul hs ht P Q x

/-- mean of a radial kernel over a Gaussian -/
def avg (k : ℝ → ℝ) (s : ℝ) (P : Space) : ℝ := ∫ x : Space, k ‖x‖ * nn s (‖x - P‖ ^ 2)
lemma avg_shift (k : ℝ → ℝ) (s) (P a : Space) : ∫ x, k ‖x - a‖ * nn s (‖x - P‖ ^ 2) = avg k s (P - a) := by
  rw [avg, ← integral_sub_right_eq_self (fun x : Space => k ‖x‖ * nn s (‖x - (P - a)‖ ^ 2)) a]; /-> ⊢ … = ∫ (x : Space), k ‖x - a‖ * nn s (‖x - a - (P - a)‖ ^ 2) ∂volume -/ simp
lemma J2_G {k} (h : Ker2 k) {s t : ℝ} (hs : 0 < s) (ht : 0 < t) (P Q) : J2 k (G s P) (G t Q) = avg k (s + t) (P - Q) := by
  let e : Space × Space ≃ᵐ Space × Space := ⟨⟨fun p => (p.1 + p.2, p.2), fun p => (p.1 - p.2, p.2), fun p => by simp, fun p => by simp⟩,
    by simp only [Equiv.coe_fn_mk]; fun_prop, by simp only [Equiv.coe_fn_symm_mk]; /-> ⊢ Measurable fun p => (p.1 - p.2, p.2) -/ fun_prop⟩
  have := (J2_hi h (G s P) (G t Q)).mp (e := e) (measurePreserving_add_prod volume volume)
  --> this : HI (fun x => k ‖(e x).1 - (e x).2‖ * ((G s P).val (e x).1 * (G t Q).val (e x).2)) (((J2 k) (G s P)) (G t Q))
  rw [← this.2, Measure.volume_eq_prod, integral_prod _ this.1, avg]
  --> ⊢ ∫ (x : Space) (y : Space), k ‖(e (x, y)).1 - (e (x, y)).2‖ * ((G s P).val (e (x, y)).1 * (G t Q).val (e (x, y)).2) = ∫ (x : Space), k ‖x‖ * nn (s + t) (‖x - (P - Q)‖ ^ 2)
  congr 1; ext x
  --> x : Space  ⊢ ∫ (y : Space), … = …
  have := ((nn_hi2 hs ht (P - x) Q).cmul (k ‖x‖)).2
  --> this : ∫ (x_1 : Space), (fun x_2 => k ‖x‖ * (nn s (‖x_2 - (P - x)‖ ^ 2) * nn t (‖x_2 - Q‖ ^ 2))) x_1 = k ‖x‖ * nn (s + t) (‖P - x - Q‖ ^ 2)
  rw [← norm_neg (x - _), show -(x - (P - Q)) = P - x - Q by abel, ← this]
  --> ⊢ … = ∫ (x_1 : Space), (fun x_2 => k ‖x‖ * (nn s (‖x_2 - (P - x)‖ ^ 2) * nn t (‖x_2 - Q‖ ^ 2))) x_1
  congr 1; ext y
  --> y : Space  ⊢ … = (fun x_1 => k ‖x‖ * (nn s (‖x_1 - (P - x)‖ ^ 2) * nn t (‖x_1 - Q‖ ^ 2))) y
  simp [e, G_ap hs, G_ap ht, show x + y - P = y - (P - x) by abel]
def gk (b : ℝ) : O →ₗ[ℝ] O →ₗ[ℝ] ℝ := J2 fun r => nn b (r ^ 2)
lemma ker_gk {b : ℝ} (h : 0 < b) : Ker2 fun r => nn b (r ^ 2) := ((nn_bm h).comp (by fun_prop)).ker
lemma gk_G {b s t : ℝ} (hb : 0 < b) (hs : 0 < s) (ht : 0 < t) (P Q) : gk b (G s P) (G t Q) = nn (b + (s + t)) (‖P - Q‖ ^ 2) := by
  rw [gk, J2_G (ker_gk hb) hs ht, avg]
  --> ⊢ ∫ (x : Space), nn b (‖x‖ ^ 2) * nn (s + t) (‖x - (P - Q)‖ ^ 2) = nn (b + (s + t)) (‖P - Q‖ ^ 2)
  simpa [norm_sub_rev Q] using (nn_hi2 hb (add_pos hs ht) 0 (P - Q)).2

def erf (x : ℝ) : ℝ := … (left out)
lemma erf_der (x) : HasDerivAt erf (2 / √π * exp (-x ^ 2)) x := …  -- left out, as it's much like another proof
lemma erf_neg (x) : erf (-x) = -erf x := …  -- left out, as it's much like another proof
def boys0 (x : ℝ) : ℝ := … (left out)
def cou (s D : ℝ) : ℝ := if D / s < 0.00001 then 2 / √(π * s) * boys0 (D / s) else erf √(D / s) / √D
lemma cou_0 (s) : cou s 0 = 2 / √(π * s) := by norm_num [cou, boys0]
lemma cou_pos {s d : ℝ} (hs : 0 < s) (hd : 0 < d) : cou s (d ^ 2) = erf (d / √s) / d := by
  have h1 := sqrt_pos.2 hs; have h2 := sqrt_pos.2 pi_pos
  --> h1 : 0 < √s;  h2 : 0 < √π
  rw [cou, sqrt_div (by positivity), sqrt_sq hd.le]
  --> ⊢ (if d ^ 2 / s < 1e-5 then 2 / √(π * s) * boys0 (d ^ 2 / s) else erf (d / √s) / d) = erf (d / √s) / d
  split_ifs; swap; /-> h✝ : ¬d ^ 2 / s < 1e-5  ⊢ erf (d / √s) / d = erf (d / √s) / d -/ rfl
  --> h✝ : d ^ 2 / s < 1e-5  ⊢ 2 / √(π * s) * boys0 (d ^ 2 / s) = erf (d / √s) / d
  have := intervalIntegral.integral_comp_mul_left (a := 0) (b := 1) (fun t => exp (-t ^ 2)) (div_pos hd h1).ne'
  --> this : ∫ (x : ℝ) in 0..1, rexp (-(d / √s * x) ^ 2) = (d / √s)⁻¹ • ∫ (x : ℝ) in d / √s * 0..d / √s * 1, rexp (-x ^ 2)
  simp only [mul_pow, div_pow, sq_sqrt hs.le, mul_zero, mul_one, smul_eq_mul] at this
  --> this : ∫ (x : ℝ) in 0..1, rexp (-(d ^ 2 / s * x ^ 2)) = (d / √s)⁻¹ * ∫ (x : ℝ) in 0..d / √s, rexp (-x ^ 2)
  simp only [boys0, mul_zero, pow_zero, one_mul, neg_mul, this, erf, sqrt_mul pi_pos.le]
  field_simp

def e3 : ℝ × ℝ × ℝ ≃ᵐ Space :=
  (((MeasurableEquiv.piFinSuccAbove (fun _ : Fin 3 => ℝ) 0).trans ((MeasurableEquiv.refl ℝ).prodCongr MeasurableEquiv.finTwoArrow)).symm).trans (MeasurableEquiv.toLp 2 _)
lemma e3_mp : MeasurePreserving e3 :=
  (PiLp.volume_preserving_toLp (Fin 3)).comp (MeasurePreserving.symm ((MeasurableEquiv.piFinSuccAbove (fun _ : Fin 3 => ℝ) 0).trans ((MeasurableEquiv.refl ℝ).prodCongr MeasurableEquiv.finTwoArrow))
    (((MeasurePreserving.id volume).prod (volume_preserving_finTwoArrow ℝ)).comp (volume_preserving_piFinSuccAbove (fun _ : Fin 3 => ℝ) 0)))
lemma e3_ap (p : ℝ × ℝ × ℝ) : e3 p = !₂[p.1, p.2.1, p.2.2] := by
  ext i; /-> i : Fin 3  ⊢ (e3 p).ofLp i = !₂[p.1, p.2.1, p.2.2].ofLp i -/ fin_cases i <;> rfl

open ENNReal Set in
lemma polar (f : ℝ × ℝ → ℝ≥0∞) (hf : Measurable f) : ∫⁻ p, f p = ∫⁻ r in Ioi 0, ∫⁻ t in Ioo (-π) π, .ofReal r * f (r * cos t, r * sin t) := by
  rw [← lintegral_comp_polarCoord_symm, polarCoord_target, Measure.volume_eq_prod, setLIntegral_prod]
  · rfl
  · simp only [polarCoord_symm_apply, smul_eq_mul]; fun_prop

open ENNReal Set in
lemma axial (f : ℝ → ℝ → ℝ≥0∞) (hf : Measurable fun p : ℝ × ℝ => f p.1 p.2) :
    ∫⁻ x : Space, f ‖x‖ (x 0) = ∫⁻ r in Ioi 0, ∫⁻ t in Ioc 0 π, .ofReal (2 * π * r ^ 2 * sin t) * f r (r * cos t) := by
  have hm {γ : Type} [MeasurableSpace γ] {u v : γ → ℝ} (hu : Measurable u) (hv : Measurable v) : Measurable fun x => f (u x) (v x) := hf.comp (hu.prodMk hv)
  have sc (r t : ℝ) : (r * cos t) ^ 2 + (r * sin t) ^ 2 = r ^ 2 := by linear_combination r ^ 2 * sin_sq_add_cos_sq t
  calc _ = ∫⁻ p : ℝ × ℝ × ℝ, f √(p.1 ^ 2 + (p.2.1 ^ 2 + p.2.2 ^ 2)) p.1 := by
        rw [← e3_mp.lintegral_comp_emb e3.measurableEmbedding]; congr 1; ext p
        --> p : ℝ × ℝ × ℝ  ⊢ f ‖e3 p‖ ((e3 p).ofLp 0) = f (√(p.1 ^ 2 + (p.2.1 ^ 2 + p.2.2 ^ 2))) p.1
        rw [← sqrt_sq (norm_nonneg _), nsq, e3_ap, add_assoc]; /-> ⊢ f (√(!₂[p.1, p.2.1, p.2.2].ofLp 0 ^ 2 + (!₂[p.1, p.2.1, p.2.2].ofLp 1 ^ 2 + !₂[p.1, p.2.1, p.2.2].ofLp 2 ^ 2))) (!₂[p.1, p.2.1, p.2.2].ofLp 0) = … -/ rfl
    _ = ∫⁻ p : ℝ × ℝ, .ofReal (2 * π * p.2) * f √(p.1 ^ 2 + p.2 ^ 2) p.1 := by
        rw [Measure.volume_eq_prod, lintegral_prod _ (hm (by fun_prop) (by fun_prop)).aemeasurable]
        --> ⊢ ∫⁻ (x : ℝ) (y : ℝ × ℝ), f √((x, y).1 ^ 2 + ((x, y).2.1 ^ 2 + (x, y).2.2 ^ 2)) (x, y).1 = …
        conv_rhs => rw [Measure.volume_eq_prod, lintegral_prod _ (Measurable.fun_mul (by fun_prop) (hm (by fun_prop) (by fun_prop))).aemeasurable]
        --> ⊢ … = ∫⁻ (x : ℝ) (y : ℝ), ENNReal.ofReal (2 * π * (x, y).2) * f √((x, y).1 ^ 2 + (x, y).2 ^ 2) (x, y).1
        congr 1; ext a
        --> a : ℝ
        --> ⊢ ∫⁻ (y : ℝ × ℝ), f √((a, y).1 ^ 2 + ((a, y).2.1 ^ 2 + (a, y).2.2 ^ 2)) (a, y).1 = ∫⁻ (y : ℝ), ENNReal.ofReal (2 * π * (a, y).2) * f √((a, y).1 ^ 2 + (a, y).2 ^ 2) (a, y).1
        rw [polar _ (hm (by fun_prop) (by fun_prop)), ← lintegral_indicator measurableSet_Ioi]
        --> ⊢ ∫⁻ (a_1 : ℝ), (Set.Ioi 0).indicator (fun r => ∫⁻ (t : ℝ) in Set.Ioo (-π) π, ENNReal.ofReal r * f √((a, r * cos t, r * sin t).1 ^ 2 + ((a, r * cos t, r * sin t).2.1 ^ 2 + (a, r * cos t, r * sin t).2.2 ^ 2)) (a, r * cos t, r * sin t).1) a_1 = …
        congr 1; ext r
        --> r : ℝ
        --> ⊢ (Set.Ioi 0).indicator … r = ENNReal.ofReal (2 * π * (a, r).2) * f √((a, r).1 ^ 2 + (a, r).2 ^ 2) (a, r).1
        by_cases hr : 0 < r
        --> hr : 0 < r
        · simp only [sc, indicator_of_mem (Set.mem_Ioi.2 hr), setLIntegral_const, Real.volume_Ioo]
          --> ⊢ ENNReal.ofReal r * f (√(a ^ 2 + r ^ 2)) a * ENNReal.ofReal (π - -π) = ENNReal.ofReal (2 * π * r) * f (√(a ^ 2 + r ^ 2)) a
          rw [ofReal_mul (by positivity : 0 ≤ 2 * π), show π - -π = 2 * π by ring]; /-> ⊢ … * ENNReal.ofReal (2 * π) = ENNReal.ofReal (2 * π) * ENNReal.ofReal r * f (√(a ^ 2 + r ^ 2)) a -/ ring
        --> hr : ¬0 < r
        · rw [indicator_of_notMem (by simpa using hr), ofReal_of_nonpos (by simp only []; nlinarith [pi_pos]), zero_mul]
    _ = _ := by
        rw [polar _ (Measurable.fun_mul (by fun_prop) (hm (by fun_prop) (by fun_prop)))]
        --> ⊢ ∫⁻ (r : ℝ) in Set.Ioi 0, ∫⁻ (t : ℝ) in Set.Ioo (-π) π, ENNReal.ofReal r * (ENNReal.ofReal (2 * π * (r * cos t, r * sin t).2) * f √((r * cos t, r * sin t).1 ^ 2 + (r * cos t, r * sin t).2 ^ 2) (r * cos t, r * sin t).1) = …
        refine setLIntegral_congr_fun measurableSet_Ioi fun r (hr : 0 < r) => ?_
        --> r : ℝ;  hr : 0 < r
        --> ⊢ ∫⁻ (t : ℝ) in Set.Ioo (-π) π, ENNReal.ofReal r * (ENNReal.ofReal (2 * π * (r * cos t, r * sin t).2) * f √((r * cos t, r * sin t).1 ^ 2 + (r * cos t, r * sin t).2 ^ 2) (r * cos t, r * sin t).1) = ∫⁻ (t : ℝ) in Set.Ioc 0 π, ENNReal.ofReal (2 * π * r ^ 2 * sin t) * f r (r * cos t)
        simp only [sc, sqrt_sq hr.le, ← mul_assoc, ← ofReal_mul hr.le, show r * 2 * π * r = 2 * π * r ^ 2 by ring]
        --> ⊢ ∫⁻ (t : ℝ) in Set.Ioo (-π) π, … = ∫⁻ (t : ℝ) in Set.Ioc 0 π, ENNReal.ofReal (2 * π * r ^ 2 * sin t) * f r (r * cos t)
        rw [Measure.restrict_congr_set Ioo_ae_eq_Ioc, ← Set.Ioc_union_Ioc_eq_Ioc (b := 0) (by linarith [pi_pos]) pi_pos.le,
          lintegral_union measurableSet_Ioc (by simp), setLIntegral_eq_zero measurableSet_Ioc, zero_add]
        --> ⊢ EqOn (fun a => ENNReal.ofReal (2 * π * r ^ 2 * sin a) * f r (r * cos a)) 0 (Set.Ioc (-π) 0)
        intro t ht
        --> t : ℝ;  ht : t ∈ Set.Ioc (-π) 0
        --> ⊢ (fun a => ENNReal.ofReal (2 * π * r ^ 2 * sin a) * f r (r * cos a)) t = 0 t
        simp only []
        --> ⊢ ENNReal.ofReal (2 * π * r ^ 2 * sin t) * f r (r * cos t) = 0 t
        rw [ofReal_of_nonpos (mul_nonpos_of_nonneg_of_nonpos (by positivity) (sin_nonpos_of_nonpos_of_neg_pi_le ht.2 ht.1.le))]; /-> ⊢ 0 * f r (r * cos t) = 0 t -/ simp

def sh (a r : ℝ) : ℝ := if a = 0 then r else sinh (a * r) / a
lemma sh_der (a r) : HasDerivAt (sh a) (cosh (a * r)) r := by
  unfold sh; split_ifs with h
  --> h : a = 0  ⊢ HasDerivAt (fun r => r) (cosh (a * r)) r
  · simpa [h] using hasDerivAt_id' r
  --> h : ¬a = 0  ⊢ HasDerivAt (fun r => sinh (a * r) / a) (cosh (a * r)) r
  · exact (((hasDerivAt_id' r).const_mul a).sinh.div_const a).congr_deriv (by field_simp)
lemma sh_mul (a r) : a * sh a r = sinh (a * r) := by unfold sh; split_ifs with h; simp [h]; /-> h : ¬a = 0  ⊢ a * (sinh (a * r) / a) = sinh (a * r) -/ field_simp
lemma ang (a r : ℝ) : ∫ t in (0:ℝ)..π, r * sin t * exp (a * (r * cos t)) = 2 * sh a r := by
  unfold sh; split_ifs with h
  --> h : a = 0  ⊢ ∫ (t : ℝ) in 0..π, r * sin t * rexp (a * (r * cos t)) = 2 * r
  · simp [h]; /-> ⊢ r * (1 + 1) = 2 * r -/ ring
  --> h : ¬a = 0  ⊢ ∫ (t : ℝ) in 0..π, r * sin t * rexp (a * (r * cos t)) = 2 * (sinh (a * r) / a)
  · rw [intervalIntegral.integral_eq_sub_of_hasDerivAt (f := fun t => -1 / a * exp (a * (r * cos t)))
      (fun t _ => ((((hasDerivAt_cos t).const_mul r).const_mul a).exp.const_mul _).congr_deriv (by field_simp)) (Continuous.intervalIntegrable (by fun_prop) _ _)]
    --> ⊢ -1 / a * rexp (a * (r * cos π)) - -1 / a * rexp (a * (r * cos 0)) = 2 * (sinh (a * r) / a)
    simp [sinh_eq]; /-> ⊢ -1 / a * rexp (-(a * r)) - -1 / a * rexp (a * r) = 2 * ((rexp (a * r) - rexp (-(a * r))) / 2 / a) -/ ring

open Set in
lemma avg_rad {k : ℝ → ℝ} (hk : Measurable k) (h0 : ∀ r, 0 ≤ r → 0 ≤ k r) {s : ℝ} (hs : 0 < s) (P : Space) :
    avg k s P = 4 * π * nn s (‖P‖ ^ 2) * ∫ r in Ioi 0, r * k r * (exp (-r ^ 2 / s) * sh (2 * ‖P‖ / s) r) := by
  set d := ‖P‖ with hd
  --> ⊢ avg k s P = 4 * π * nn s (d ^ 2) * ∫ (r : ℝ) in Set.Ioi 0, r * k r * (rexp (-r ^ 2 / s) * sh (2 * d / s) r)
  have d0 : 0 ≤ d := norm_nonneg _
  have n0 := nn_pos hs (d ^ 2)
  --> n0 : 0 < nn s (d ^ 2)
  have hc : Continuous (sh (2 * d / s)) := continuous_iff_continuousAt.2 fun r => (sh_der _ r).continuousAt
  obtain ⟨U, hU⟩ : ∃ U : Space ≃ₗᵢ[ℝ] Space, U (d • ee 0) = P := ⟨_, Submodule.reflection_sub (by simp [norm_smul, ee, hd])⟩
  have : avg k s P = ∫ x : Space, k ‖x‖ * nn s (‖x‖ ^ 2 - 2 * d * x 0 + d ^ 2) := by
    rw [avg, ← U.measurePreserving.integral_comp U.toHomeomorph.measurableEmbedding]
    --> ⊢ ∫ (x : Space), k ‖U x‖ * nn s (‖U x - P‖ ^ 2) ∂volume = …
    congr 1; ext x
    --> x : Space  ⊢ k ‖U x‖ * nn s (‖U x - P‖ ^ 2) = k ‖x‖ * nn s (‖x‖ ^ 2 - 2 * d * x.ofLp 0 + d ^ 2)
    rw [← hU, ← map_sub, U.norm_map, U.norm_map]; congr 2
    --> ⊢ ‖x - d • ee 0‖ ^ 2 = ‖x‖ ^ 2 - 2 * d * x.ofLp 0 + d ^ 2
    simp [nsq, ee]; /-> ⊢ (x.ofLp 0 - d) ^ 2 + x.ofLp 1 ^ 2 + x.ofLp 2 ^ 2 = x.ofLp 0 ^ 2 + x.ofLp 1 ^ 2 + x.ofLp 2 ^ 2 - 2 * d * x.ofLp 0 + d ^ 2 -/ ring
  have sn (r : ℝ) (hr : 0 < r) : 0 ≤ sh (2 * d / s) r := by unfold sh; /-> ⊢ 0 ≤ if 2 * d / s = 0 then r else sinh (2 * d / s * r) / (2 * d / s) -/ split_ifs <;> positivity
  rw [this, ← integral_const_mul, integral_eq_lintegral_of_nonneg_ae (ae_of_all _ fun x => mul_nonneg (h0 _ (norm_nonneg _)) (nn_pos hs _).le) (Measurable.aestronglyMeasurable (by fun_prop)),
    integral_eq_lintegral_of_nonneg_ae (ae_restrict_of_forall_mem measurableSet_Ioi fun r (hr : 0 < r) => by have := h0 r hr.le; have := sn r hr; simp only [Pi.zero_apply]; positivity) (Measurable.aestronglyMeasurable (by fun_prop)),
    axial (fun r u => .ofReal (k r * nn s (r ^ 2 - 2 * d * u + d ^ 2))) (by fun_prop)]
  --> ⊢ (∫⁻ (r : ℝ) in Set.Ioi 0, ∫⁻ (t : ℝ) in Set.Ioc 0 π, ENNReal.ofReal (2 * π * r ^ 2 * sin t) * ENNReal.ofReal (k r * nn s (r ^ 2 - 2 * d * (r * cos t) + d ^ 2))).toReal = (∫⁻ (a : ℝ) in Set.Ioi 0, ENNReal.ofReal (4 * π * nn s (d ^ 2) * (a * k a * (rexp (-a ^ 2 / s) * sh (2 * d / s) a)))).toReal
  congr 1
  --> ⊢ ∫⁻ (r : ℝ) in Set.Ioi 0, … = ∫⁻ (a : ℝ) in Set.Ioi 0, …
  refine setLIntegral_congr_fun measurableSet_Ioi fun r (hr : 0 < r) => ?_
  --> r : ℝ;  hr : 0 < r
  --> ⊢ … = ENNReal.ofReal (4 * π * nn s (d ^ 2) * (r * k r * (rexp (-r ^ 2 / s) * sh (2 * d / s) r)))
  have k0 := h0 r hr.le
  --> k0 : 0 ≤ k r
  simp only [← ENNReal.ofReal_mul' (mul_nonneg k0 (nn_pos hs _).le)]
  --> ⊢ ∫⁻ (t : ℝ) in Set.Ioc 0 π, ENNReal.ofReal (2 * π * r ^ 2 * sin t * …) = …
  rw [← ofReal_integral_eq_lintegral_ofReal (Continuous.integrableOn_Ioc (by fun_prop)) (ae_restrict_of_forall_mem measurableSet_Ioc fun t ht => by
    --> t : ℝ;  ht : t ∈ Set.Ioc 0 π
    --> ⊢ 0 t ≤ 2 * π * r ^ 2 * sin t * (k r * nn s (r ^ 2 - 2 * d * (r * cos t) + d ^ 2))
    have := sin_nonneg_of_nonneg_of_le_pi ht.1.le ht.2
    --> this : 0 ≤ sin t
    exact mul_nonneg (by positivity) (mul_nonneg k0 (nn_pos hs _).le)), ← intervalIntegral.integral_of_le pi_pos.le]
  --> ⊢ ENNReal.ofReal (∫ (x : ℝ) in 0..π, 2 * π * r ^ 2 * sin x * (k r * nn s (r ^ 2 - 2 * d * (r * cos x) + d ^ 2))) = …
  congr 1
  --> ⊢ ∫ (x : ℝ) in 0..π, … = 4 * π * nn s (d ^ 2) * …
  trans 2 * π * nn s (d ^ 2) * r * k r * exp (-r ^ 2 / s) * (2 * sh (2 * d / s) r); swap; /-> ⊢ 2 * π * nn s (d ^ 2) * r * k r * rexp (-r ^ 2 / s) * (2 * sh (2 * d / s) r) = … -/ ring
  --> ⊢ … = 2 * π * nn s (d ^ 2) * r * k r * rexp (-r ^ 2 / s) * (2 * sh (2 * d / s) r)
  rw [← ang, ← intervalIntegral.integral_const_mul]
  --> ⊢ … = ∫ (x : ℝ) in 0..π, … * (r * sin x * rexp (2 * d / s * (r * cos x)))
  congr 1; ext t
  --> t : ℝ
  --> ⊢ 2 * π * r ^ 2 * sin t * (k r * nn s (r ^ 2 - 2 * d * (r * cos t) + d ^ 2)) = … * (r * sin t * rexp (2 * d / s * (r * cos t)))
  rw [nn_0, nn_0 s (d ^ 2), show -(r ^ 2 - 2 * d * (r * cos t) + d ^ 2) / s = -d ^ 2 / s + -r ^ 2 / s + 2 * d / s * (r * cos t) by ring, exp_add, exp_add]; /-> ⊢ 2 * π * r ^ 2 * sin t * (k r * (nn s 0 * (rexp (-d ^ 2 / s) * rexp (-r ^ 2 / s) * rexp (2 * d / s * (r * cos t))))) = 2 * π * (nn s 0 * rexp (-d ^ 2 / s)) * r * k r * rexp (-r ^ 2 / s) * … -/ ring

open Set in
lemma gint {s : ℝ} (hs : 0 < s) (a : ℝ) (n : ℕ) : IntegrableOn (fun r : ℝ => r ^ n * (exp (-r ^ 2 / s) * exp (a * r))) (Ioi 0) := by
  refine Integrable.mono' ((Real.GammaIntegral_convergent (s := n + 1) (by positivity)).const_mul (exp (s * (a + 1) ^ 2 / 4))) (Continuous.aestronglyMeasurable (by fun_prop))
    (ae_restrict_of_forall_mem measurableSet_Ioi fun r (hr : 0 < r) => ?_)
  --> r : ℝ;  hr : 0 < r
  --> ⊢ ‖r ^ n * (rexp (-r ^ 2 / s) * rexp (a * r))‖ ≤ rexp (s * (a + 1) ^ 2 / 4) * (rexp (-r) * r ^ (↑n + 1 - 1))
  rw [Real.norm_of_nonneg (by positivity), add_sub_cancel_right, rpow_natCast, mul_comm, ← mul_assoc, ← exp_add, ← exp_add]
  --> ⊢ rexp (-r ^ 2 / s + a * r) * r ^ n ≤ rexp (s * (a + 1) ^ 2 / 4 + -r) * r ^ n
  refine mul_le_mul_of_nonneg_right (exp_le_exp.2 ?_) (by positivity)
  --> ⊢ -r ^ 2 / s + a * r ≤ s * (a + 1) ^ 2 / 4 + -r
  have : -r ^ 2 / s ≤ s * (a + 1) ^ 2 / 4 - (a + 1) * r := by rw [div_le_iff₀ hs]; /-> ⊢ -r ^ 2 ≤ (s * (a + 1) ^ 2 / 4 - (a + 1) * r) * s -/ nlinarith [sq_nonneg (s * (a + 1) / 2 - r)]
  linarith

open Set in
def MM (s a : ℝ) (n : ℕ) := ∫ r in Ioi 0, r ^ n * (exp (-r ^ 2 / s) * sh a r)
open Set in
def CC (s a : ℝ) (n : ℕ) := ∫ r in Ioi 0, r ^ n * (exp (-r ^ 2 / s) * cosh (a * r))
open Set in
lemma MC_rec {s : ℝ} (hs : 0 < s) (a : ℝ) (n : ℕ) :
    n * MM s a (n - 1) - 2 / s * MM s a (n + 1) + CC s a n = 0 ∧ n * CC s a (n - 1) - 2 / s * CC s a (n + 1) + a ^ 2 * MM s a n = -(0 : ℝ) ^ n := by
  have iC (n : ℕ) : IntegrableOn (fun r : ℝ => r ^ n * (exp (-r ^ 2 / s) * cosh (a * r))) (Ioi 0) :=
    (((gint hs a n).add (gint hs (-a) n)).div_const 2).congr (ae_of_all _ fun r => by simp [cosh_eq]; /-> r : ℝ  ⊢ (r ^ n * (rexp (-r ^ 2 / s) * rexp (a * r)) + r ^ n * (rexp (-r ^ 2 / s) * rexp (-(a * r)))) / 2 = r ^ n * (rexp (-r ^ 2 / s) * ((rexp (a * r) + rexp (-(a * r))) / 2)) -/ ring)
  have iM (n : ℕ) : IntegrableOn (fun r : ℝ => r ^ n * (exp (-r ^ 2 / s) * sh a r)) (Ioi 0) := by
    unfold sh; split_ifs with h
    --> h : a = 0  ⊢ IntegrableOn (fun r => r ^ n * (rexp (-r ^ 2 / s) * r)) (Set.Ioi 0) volume
    · exact Integrable.congr (gint hs 0 (n + 1)) (ae_of_all _ fun r => by simp; /-> r : ℝ  ⊢ r ^ (n + 1) * rexp (-r ^ 2 / s) = r ^ n * (rexp (-r ^ 2 / s) * r) -/ ring)
    --> h : ¬a = 0
    --> ⊢ IntegrableOn (fun r => r ^ n * (rexp (-r ^ 2 / s) * (sinh (a * r) / a))) (Set.Ioi 0) volume
    · exact (((gint hs a n).sub (gint hs (-a) n)).div_const (2 * a)).congr (ae_of_all _ fun r => by simp [sinh_eq]; /-> r : ℝ  ⊢ (r ^ n * (rexp (-r ^ 2 / s) * rexp (a * r)) - r ^ n * (rexp (-r ^ 2 / s) * rexp (-(a * r)))) / (2 * a) = r ^ n * (rexp (-r ^ 2 / s) * ((rexp (a * r) - rexp (-(a * r))) / 2 / a)) -/ ring)
  have key (u v : ℝ → ℝ) (c : ℝ) (iu : ∀ n : ℕ, IntegrableOn (fun r : ℝ => r ^ n * (exp (-r ^ 2 / s) * u r)) (Ioi 0))
      (iv : IntegrableOn (fun r : ℝ => r ^ n * (exp (-(r ^ 2 : ℝ) / s) * v r)) (Ioi 0)) (h : ∀ r, HasDerivAt u (c * v r) r) :
      (n : ℝ) * (∫ r : ℝ in Ioi 0, r ^ (n - 1) * (exp (-(r : ℝ) ^ 2 / s) * u r) : ℝ) - 2 / s * (∫ r : ℝ in Ioi 0, r ^ (n + 1) * (exp (-r ^ 2 / s) * u r))
        + c * (∫ r : ℝ in Ioi 0, r ^ n * (exp (-(r ^ 2 : ℝ) / s) * v r)) = -(0 : ℝ) ^ n * u 0 := by
    have i1 := (iu (n - 1)).const_mul (n : ℝ); have i2 := (iu (n + 1)).const_mul (2 / s); have i3 := iv.const_mul c
    --> i1 : Integrable (fun x => ↑n * (x ^ (n - 1) * (rexp (-x ^ 2 / s) * u x))) (volume.restrict (Set.Ioi 0))
    --> i2 : Integrable (fun x => 2 / s * (x ^ (n + 1) * (rexp (-x ^ 2 / s) * u x))) (volume.restrict (Set.Ioi 0))
    --> i3 : Integrable (fun x => c * (x ^ n * (rexp (-x ^ 2 / s) * v x))) (volume.restrict (Set.Ioi 0))
    have hd (r : ℝ) : HasDerivAt (fun r => r ^ n * (exp (-r ^ 2 / s) * u r)) (n * (r ^ (n - 1) * (exp (-r ^ 2 / s) * u r)) - 2 / s * (r ^ (n + 1) * (exp (-r ^ 2 / s) * u r)) + c * (r ^ n * (exp (-(r ^ 2 : ℝ) / s) * v r))) r :=
      ((hasDerivAt_pow n r).mul (((hasDerivAt_pow 2 r).neg.div_const s).exp.mul (h r))).congr_deriv (by simp; /-> r : ℝ  ⊢ ↑n * r ^ (n - 1) * (rexp (-r ^ 2 / s) * u r) + r ^ n * (rexp (-r ^ 2 / s) * (-(2 * r) / s) * u r + rexp (-r ^ 2 / s) * (c * v r)) = ↑n * (r ^ (n - 1) * (rexp (-r ^ 2 / s) * u r)) - 2 / s * (r ^ (n + 1) * (rexp (-r ^ 2 / s) * u r)) + c * (r ^ n * (rexp (-r ^ 2 / s) * v r)) -/ ring)
    have := integral_Ioi_of_hasDerivAt_of_tendsto' (fun r _ => hd r) ((i1.sub i2).add i3)
      (tendsto_zero_of_hasDerivAt_of_integrableOn_Ioi (fun r _ => hd r) ((i1.sub i2).add i3) (iu n))
    --> this : ∫ (x : ℝ) in Set.Ioi 0, ↑n * (x ^ (n - 1) * (rexp (-x ^ 2 / s) * u x)) - 2 / s * (x ^ (n + 1) * (rexp (-x ^ 2 / s) * u x)) + c * (x ^ n * (rexp (-x ^ 2 / s) * v x)) = 0 - 0 ^ n * (rexp (-0 ^ 2 / s) * u 0)
    rw [integral_add (i1.sub' i2) i3, integral_sub i1 i2] at this
    --> this : ∫ (a : ℝ) in Set.Ioi 0, ↑n * (a ^ (n - 1) * (rexp (-a ^ 2 / s) * u a)) ∂volume - ∫ (a : ℝ) in Set.Ioi 0, 2 / s * (a ^ (n + 1) * (rexp (-a ^ 2 / s) * u a)) ∂volume + ∫ (a : ℝ) in Set.Ioi 0, c * (a ^ n * (rexp (-a ^ 2 / s) * v a)) ∂volume = …
    simpa [integral_const_mul] using this
  constructor
  --> ⊢ ↑n * MM s a (n - 1) - 2 / s * MM s a (n + 1) + CC s a n = 0
  · simpa [MM, CC, sh] using key (sh a) (fun r => cosh (a * r)) 1 iM (iC n) (by simpa using sh_der a)
  --> ⊢ ↑n * CC s a (n - 1) - 2 / s * CC s a (n + 1) + a ^ 2 * MM s a n = -0 ^ n
  · simpa [MM, CC] using key (fun r => cosh (a * r)) (sh a) (a ^ 2) iC (iM n) fun r => ((hasDerivAt_id' r).const_mul a).cosh.congr_deriv (by rw [← sh_mul]; /-> r : ℝ  ⊢ a * sh a r * (a * 1) = a ^ 2 * sh a r -/ ring)

open Set in
lemma avg_cou {s : ℝ} (hs : 0 < s) (P : Space) : avg (fun r => 1 / r) s P = cou s (‖P‖ ^ 2) ∧ avg (fun r => 1 / r) s P = 4 * π * nn s (‖P‖ ^ 2) * MM s (2 * ‖P‖ / s) 0 := by
  have e : avg (fun r => 1 / r) s P = 4 * π * nn s (‖P‖ ^ 2) * MM s (2 * ‖P‖ / s) 0 := by
    rw [avg_rad (by fun_prop) (fun r h => by positivity) hs, MM]; congr 1
    --> ⊢ ∫ (r : ℝ) in Set.Ioi 0, r * (1 / r) * (rexp (-r ^ 2 / s) * sh (2 * ‖P‖ / s) r) = ∫ (r : ℝ) in Set.Ioi 0, r ^ 0 * (rexp (-r ^ 2 / s) * sh (2 * ‖P‖ / s) r)
    exact setIntegral_congr_fun measurableSet_Ioi fun r (hr : 0 < r) => by simp [hr.ne']
  refine ⟨?_, e⟩
  --> ⊢ avg (fun r => 1 / r) s P = cou s (‖P‖ ^ 2)
  have h1 := sqrt_pos.2 hs; have h2 := sqrt_pos.2 pi_pos
  --> h1 : 0 < √s;  h2 : 0 < √π
  rw [e, nn_eq hs, pow_succ _ 2, sq_sqrt (by positivity)]
  --> ⊢ 4 * π * (rexp (-‖P‖ ^ 2 / s) / (π * s * √(π * s))) * MM s (2 * ‖P‖ / s) 0 = cou s (‖P‖ ^ 2)
  rcases (norm_nonneg P).eq_or_lt with h | h
  --> h : 0 = ‖P‖
  · have := (MC_rec hs 0 0).2
    --> this : ↑0 * CC s 0 (0 - 1) - 2 / s * CC s 0 (0 + 1) + 0 ^ 2 * MM s 0 0 = -0 ^ 0
    have e : MM s 0 0 = CC s 0 1 := by simp [MM, CC, sh, mul_comm]
    simp at this
    --> this : 2 / s * CC s 0 1 = 1
    have : CC s 0 1 = s / 2 := by field_simp at this; /-> this : 2 * CC s 0 1 = s -/ linarith
    simp [← h, cou_0, e, this]; field_simp; /-> ⊢ 4 = 2 ^ 2 -/ norm_num
  --> h : 0 < ‖P‖
  · rw [cou_pos hs h, sqrt_mul pi_pos.le]
    --> ⊢ 4 * π * (rexp (-‖P‖ ^ 2 / s) / (π * s * (√π * √s))) * MM s (2 * ‖P‖ / s) 0 = erf (‖P‖ / √s) / ‖P‖
    generalize ‖P‖ = d at h
    --> d : ℝ;  h : 0 < d
    --> ⊢ 4 * π * (rexp (-d ^ 2 / s) / (π * s * (√π * √s))) * MM s (2 * d / s) 0 = erf (d / √s) / d
    have lim (c : ℝ) : Tendsto (fun r => erf ((r + c) / √s)) atTop (𝓝 (2 / √π * ∫ t in Ioi (0:ℝ), exp (-t ^ 2))) :=
      (intervalIntegral_tendsto_integral_Ioi 0 (by simpa using gint one_pos 0 0) ((tendsto_atTop_add_const_right _ c tendsto_id).atTop_div_const h1)).const_mul _
    have der (c r : ℝ) := (erf_der _).comp r (((hasDerivAt_id' r).add_const c).div_const √s)
    --> der : ∀ (c r : ℝ), HasDerivAt (erf ∘ fun x => (x + c) / √s) (2 / √π * rexp (-((r + c) / √s) ^ 2) * (1 / √s)) r
    have ha : 2 * d / s ≠ 0 := by positivity
    rw [MM, integral_Ioi_of_hasDerivAt_of_nonneg' (g := fun r => (√π * √s * s / (8 * d) / exp (-d ^ 2 / s)) * (erf ((r + -d) / √s) - erf ((r + d) / √s)))
      (fun r _ => (((der (-d) r).sub (der d r)).const_mul _).congr_deriv ?_) (fun r (hr : 0 < r) => by rw [sh, if_neg ha]; positivity) (((lim _).sub (lim _)).const_mul _)]
    --> ⊢ … * (√π * √s * s / (8 * d) / rexp (-d ^ 2 / s) * ((2 / √π * ∫ (t : ℝ) in Set.Ioi 0, rexp (-t ^ 2)) - 2 / √π * ∫ (t : ℝ) in Set.Ioi 0, rexp (-t ^ 2)) - √π * √s * s / (8 * d) / rexp (-d ^ 2 / s) * (erf ((0 + -d) / √s) - erf ((0 + d) / √s))) = erf (d / √s) / d
    · simp only [zero_add, neg_div √s, erf_neg]; field_simp; /-> ⊢ 4 * ((2 * …) * (1 - 1) - √π * erf (d / √s) * (-1 - 1)) = √π * 8 * erf (d / √s) -/ ring
    --> r : ℝ;  x✝ : r ∈ Set.Ici 0
    --> ⊢ √π * √s * s / (8 * d) / rexp (-d ^ 2 / s) * (2 / √π * rexp (-((r + -d) / √s) ^ 2) * (1 / √s) - 2 / √π * rexp (-((r + d) / √s) ^ 2) * (1 / √s)) = r ^ 0 * (rexp (-r ^ 2 / s) * sh (2 * d / s) r)
    · simp only [div_pow, sq_sqrt hs.le, sh, if_neg ha, sinh_eq]
      --> ⊢ … * (2 / √π * rexp (-((r + -d) ^ 2 / s)) * (1 / √s) - 2 / √π * rexp (-((r + d) ^ 2 / s)) * (1 / √s)) = r ^ 0 * (rexp (-r ^ 2 / s) * ((rexp (2 * d / s * r) - rexp (-(2 * d / s * r))) / 2 / (2 * d / s)))
      rw [show -((r + -d) ^ 2 / s) = -d ^ 2 / s + -r ^ 2 / s + 2 * d / s * r by ring, show -((r + d) ^ 2 / s) = -d ^ 2 / s + -r ^ 2 / s + -(2 * d / s * r) by ring]
      --> ⊢ … * (2 / √π * rexp (-d ^ 2 / s + -r ^ 2 / s + 2 * d / s * r) * (1 / √s) - 2 / √π * rexp (-d ^ 2 / s + -r ^ 2 / s + -(2 * d / s * r)) * (1 / √s)) = …
      simp only [exp_add]
      --> ⊢ … * (2 / √π * (rexp (-d ^ 2 / s) * rexp (-r ^ 2 / s) * rexp (2 * d / s * r)) * (1 / √s) - 2 / √π * (rexp (-d ^ 2 / s) * rexp (-r ^ 2 / s) * rexp (-(2 * d / s * r))) * (1 / √s)) = …
      have := exp_pos (-d ^ 2 / s)
      --> this : 0 < rexp (-d ^ 2 / s)
      generalize exp (-d ^ 2 / s) = A at this; generalize exp (-r ^ 2 / s) = B; generalize exp (2 * d / s * r) = C; generalize exp (-(2 * d / s * r)) = D
      --> A : ℝ;  this : 0 < A;  B C D : ℝ
      --> ⊢ √π * √s * s / (8 * d) / A * (2 / √π * (A * B * C) * (1 / √s) - 2 / √π * (A * B * D) * (1 / √s)) = r ^ 0 * (B * ((C - D) / 2 / (2 * d / s)))
      field_simp; /-> ⊢ 2 ^ 3 * B * (C - D) = 8 * B * (C - D) -/ ring

def poly (a : ℕ → ℝ) (r : ℝ) : ℝ := ∑ j ∈ range 6, a j * r ^ (j + 1)
lemma ker_poly (a) : Ker2 (poly a) := Ker.sum _ fun j _ => (ker_p2 _).cmul _
def mom1 (s D F : ℝ) : ℝ := (D + s / 2) * F + √(s / π) * exp (-(D / s))
def rho (a : ℕ → ℝ) (s D : ℝ) : ℝ :=
  let F := cou s D; let v := s / 2; let w := v * v; let m1 := mom1 s D F; let m2 := D + 3 * v
  let m3 := (D + 5 * v) * m1 - 2 * w * F; let m4 := (D + 7 * v) * m2 - 6 * w
  a 0 * m1 + a 1 * m2 + a 2 * m3 + a 3 * m4 + a 4 * ((D + 9 * v) * m3 - 12 * w * m1) + a 5 * ((D + 11 * v) * m4 - 20 * w * m2)

lemma avg_mom {s : ℝ} (hs : 0 < s) (P : Space) : avg (fun r => r ^ 1) s P = mom1 s (‖P‖ ^ 2) (cou s (‖P‖ ^ 2)) ∧ ∀ a, avg (poly a) s P = rho a s (‖P‖ ^ 2) := by
  obtain ⟨c1, c2⟩ := avg_cou hs P
  --> c1 : avg (fun r => 1 / r) s P = cou s (‖P‖ ^ 2)
  --> c2 : avg (fun r => 1 / r) s P = 4 * π * nn s (‖P‖ ^ 2) * MM s (2 * ‖P‖ / s) 0
  let m n := 4 * π * nn s (‖P‖ ^ 2) * MM s (2 * ‖P‖ / s) n
  have e (n : ℕ) : avg (fun r => r ^ n) s P = m (n + 1) := by
    rw [avg_rad (by fun_prop) (fun r h => by positivity) hs]; /-> ⊢ 4 * π * nn s (‖P‖ ^ 2) * ∫ (r : ℝ) in Set.Ioi 0, r * r ^ n * (rexp (-r ^ 2 / s) * sh (2 * ‖P‖ / s) r) = m (n + 1) -/ simp only [m, MM, pow_succ']
  have m0 : m 0 = cou s (‖P‖ ^ 2) := c2.symm.trans c1
  have m1 : m 1 = 1 := by rw [← e 0]; /-> ⊢ avg (fun r => r ^ 0) s P = 1 -/ simpa [avg] using (nn_hi hs P).2
  have cc (n : ℕ) : CC s (2 * ‖P‖ / s) n = 2 / s * MM s (2 * ‖P‖ / s) (n + 1) - n * MM s (2 * ‖P‖ / s) (n - 1) := by linarith [(MC_rec hs (2 * ‖P‖ / s) n).1]
  have rec' (n : ℕ) : m (n + 2) = (‖P‖ ^ 2 + (2 * n + 1) * (s / 2)) * m n - n * (n - 1) * (s / 2) ^ 2 * m (n - 2) + 0 ^ n * (π * s ^ 2 * nn s (‖P‖ ^ 2)) := by
    have := (MC_rec hs (2 * ‖P‖ / s) n).2
    --> this : ↑n * CC s (2 * ‖P‖ / s) (n - 1) - 2 / s * CC s (2 * ‖P‖ / s) (n + 1) + (2 * ‖P‖ / s) ^ 2 * MM s (2 * ‖P‖ / s) n = -0 ^ n
    rw [cc, cc, eq_neg_iff_add_eq_zero, add_eq_zero_iff_neg_eq] at this
    --> this : -(↑n * (2 / s * MM s (2 * ‖P‖ / s) (n - 1 + 1) - ↑(n - 1) * MM s (2 * ‖P‖ / s) (n - 1 - 1)) - 2 / s * (2 / s * MM s (2 * ‖P‖ / s) (n + 1 + 1) - ↑(n + 1) * MM s (2 * ‖P‖ / s) (n + 1 - 1)) + …) = 0 ^ n
    rw [← this]
    --> ⊢ m (n + 2) = … + -(↑n * (2 / s * MM s (2 * ‖P‖ / s) (n - 1 + 1) - ↑(n - 1) * MM s (2 * ‖P‖ / s) (n - 1 - 1)) - 2 / s * (2 / s * MM s (2 * ‖P‖ / s) (n + 1 + 1) - ↑(n + 1) * MM s (2 * ‖P‖ / s) (n + 1 - 1)) + (2 * ‖P‖ / s) ^ 2 * MM s (2 * ‖P‖ / s) n) * (π * s ^ 2 * nn s (‖P‖ ^ 2))
    rcases n with _ | n <;> simp [m] <;> field_simp <;> ring
  have e2 : π * s ^ 2 * nn s (‖P‖ ^ 2) = √(s / π) * exp (-(‖P‖ ^ 2 / s)) := by
    have h1 := sqrt_pos.2 hs; have h2 := sqrt_pos.2 pi_pos
    --> h1 : 0 < √s;  h2 : 0 < √π
    rw [nn_eq hs, pow_succ _ 2, sq_sqrt (by positivity), sqrt_mul pi_pos.le, sqrt_div hs.le, neg_div]; field_simp; /-> ⊢ s = √s ^ 2 -/ rw [sq_sqrt hs.le]
  have m2 : m 2 = mom1 s (‖P‖ ^ 2) (cou s (‖P‖ ^ 2)) := by rw [rec' 0, e2, m0, mom1]; /-> ⊢ (‖P‖ ^ 2 + (2 * ↑0 + 1) * (s / 2)) * cou s (‖P‖ ^ 2) - ↑0 * (↑0 - 1) * (s / 2) ^ 2 * cou s (‖P‖ ^ 2) + 0 ^ 0 * (√(s / π) * rexp (-(‖P‖ ^ 2 / s))) = (‖P‖ ^ 2 + s / 2) * cou s (‖P‖ ^ 2) + √(s / π) * rexp (-(‖P‖ ^ 2 / s)) -/ simp
  refine ⟨by rw [e, m2], fun a => ?_⟩
  --> a : ℕ → ℝ
  have : avg (poly a) s P = ∑ j ∈ range 6, a j * avg (fun r => r ^ (j + 1)) s P := by
    simp only [avg, poly, sum_mul, mul_assoc]
    --> ⊢ ∫ (x : Space), ∑ x_1 ∈ range 6, a x_1 * (‖x‖ ^ (x_1 + 1) * nn s (‖x - P‖ ^ 2)) = ∑ j ∈ range 6, a j * ∫ (x : Space), ‖x‖ ^ (j + 1) * nn s (‖x - P‖ ^ 2)
    exact (HI.sum _ fun j _ => HI.cmul ⟨by simpa only [G_ap hs] using (ker_n (j + 1)).int (G s P), rfl⟩ _).2
  clear_value m
  simp only [this, e, sum_range_succ, sum_range_zero, rho]
  norm_num only
  rw [rec' 5, rec' 4]; norm_num only; rw [rec' 3, rec' 2]; norm_num only; rw [rec' 1, m2, m1, m0]; norm_num only; ring

end LB
end
end

section
open MeasureTheory Real Finset Filter Topology
noncomputable section
namespace LB

section
variable {X : Type} [MeasureSpace X] [SigmaFinite (volume : Measure X)] {n : ℕ}
def econs (n : ℕ) : X × (Fin n → X) ≃ᵐ (Fin (n + 1) → X) := (MeasurableEquiv.piFinSuccAbove (fun _ => X) 0).symm
@[simp] lemma econs_ap (p : X × (Fin n → X)) : econs n p = Matrix.vecCons p.1 p.2 := by
  simp [econs, MeasurableEquiv.piFinSuccAbove, Fin.insertNthEquiv, Matrix.vecCons]
@[simp] lemma econs_symm (z : Fin (n + 1) → X) : (econs n).symm z = (z 0, Matrix.vecTail z) := rfl
lemma econs_mp : MeasurePreserving (econs (X := X) n) := (volume_preserving_piFinSuccAbove (fun _ => X) 0).symm
lemma HI.cons {f : (Fin (n + 1) → X) → ℝ} {v} (h : HI f v) : HI (fun p : X × (Fin n → X) => f (Matrix.vecCons p.1 p.2)) v := by
  simpa using h.mp econs_mp
lemma HI.uncons {f : X × (Fin n → X) → ℝ} {v} (h : HI f v) : HI (fun z : Fin (n + 1) → X => f (z 0, Matrix.vecTail z)) v :=
  h.mp (econs_mp.symm _)
lemma HI.left {Y : Type} [MeasureSpace Y] [SigmaFinite (volume : Measure Y)] {f : X × Y → ℝ} {v} (h : HI f v) : HI (fun x => ∫ y, f (x, y)) v :=
  ⟨h.1.integral_prod_left, (integral_prod _ h.1).symm.trans h.2⟩
lemma HI.right {Y : Type} [MeasureSpace Y] [SigmaFinite (volume : Measure Y)] {f : X × Y → ℝ} {v} (h : HI f v) : HI (fun y => ∫ x, f (x, y)) v :=
  ⟨h.1.integral_prod_right, (integral_prod_symm _ h.1).symm.trans h.2⟩
lemma HI.perm {f : (Fin n → X) → ℝ} {v} (h : HI f v) (p : Equiv.Perm (Fin n)) : HI (fun z : Fin n → X => f (z ∘ p)) v :=
  h.mp ((volume_measurePreserving_piCongrLeft (fun _ => X) p).symm _)
lemma HI.two {k : X × X → ℝ} {g : (Fin n → X) → ℝ} {u v} (h : HI k u) (hg : HI g v) :
    HI (fun z : Fin (n + 2) → X => k (z 0, z 1) * g (fun i => z i.succ.succ)) (u * v) := by
  have h1 := (h.prod hg).mp (e := MeasurableEquiv.prodAssoc.symm) (volume_preserving_prodAssoc.symm _)
  --> h1 : HI (fun x => k (MeasurableEquiv.prodAssoc.symm x).1 * g (MeasurableEquiv.prodAssoc.symm x).2) (u * v)
  exact (h1.mp (e := (MeasurableEquiv.refl X).prodCongr (econs n).symm) ((MeasurePreserving.id volume).prod (econs_mp.symm _))).uncons
lemma perm2 {i j : Fin (n + 2)} (h : i ≠ j) : ∃ p : Equiv.Perm (Fin (n + 2)), p 0 = i ∧ p 1 = j := …  -- left out, as it's much like another proof

variable [Wt X]
variable (X) in abbrev W (n : ℕ) := Dom (Fin n → X)
lemma wt_cons (x : X) (r : Fin n → X) : wt (Matrix.vecCons x r) = wt x * wt r := by simp [wt_pi, Fin.prod_univ_succ]
lemma cons_meas : Measurable fun p : X × (Fin n → X) => Matrix.vecCons p.1 p.2 := by
  simpa only [← econs_ap] using (econs (X := X) n).measurable
def sl (x : X) : W X (n + 1) →ₗ[ℝ] W X n := pull (Matrix.vecCons x) (cons_meas.comp measurable_prodMk_left) (wt x) (wt_cons x)
@[simp] lemma sl_ap (x : X) (F : W X (n + 1)) (r) : (sl x F).1 r = F.1 (Matrix.vecCons x r) := rfl
def hd (r : Fin n → X) : W X (n + 1) →ₗ[ℝ] Dom X := pull (fun x => Matrix.vecCons x r) (cons_meas.comp measurable_prodMk_right) (wt r) fun x => by rw [wt_cons, mul_comm]
@[simp] lemma hd_ap (x : X) (F : W X (n + 1)) (r) : (hd r F).1 x = F.1 (Matrix.vecCons x r) := rfl
lemma sext {F G : W X (n + 1)} (h : ∀ x, sl x F = sl x G) : F = G := dext fun z => by
  --> ⊢ F.val z = G.val z
  simpa using congrArg (fun f => f.1 (Matrix.vecTail z)) (h (Matrix.vecHead z))

def an : Dom X →ₗ[ℝ] W X (n + 1) →ₗ[ℝ] W X n := LinearMap.mk₂ ℝ (fun f F => ⟨fun r => dot f (hd r F), by
    --> ⊢ (fun r => (dot f) ((hd r) F)) ∈ DomS (Fin n → X)
    simp only [dot_eq, hd_ap]
    --> ⊢ (fun r => ∫ (x : X), f.val x * F.val (Matrix.vecCons x r)) ∈ DomS (Fin n → X)
    refine ⟨(StronglyMeasurable.integral_prod_left' (f := fun p : X × (Fin n → X) => f.1 p.1 * F.1 (Matrix.vecCons p.1 p.2))
      ((f.2.1.comp measurable_fst).mul (F.2.1.comp cons_meas)).stronglyMeasurable).measurable, ?_⟩
    --> ⊢ ∃ C, ∀ (x : Fin n → X), |(fun r => ∫ (x : X), f.val x * F.val (Matrix.vecCons x r)) x| ≤ C * wt x
    obtain ⟨C, C0, hC⟩ := dbound F
    --> C : ℝ;  C0 : 0 ≤ C;  hC : ∀ (x : Fin (n + 1) → X), |F.val x| ≤ C * wt x
    refine ⟨(∫ x, |f.1 x|) * C, fun r => ?_⟩
    --> r : Fin n → X
    --> ⊢ |(fun r => ∫ (x : X), f.val x * F.val (Matrix.vecCons x r)) r| ≤ (∫ (x : X), |f.val x|) * C * wt r
    rw [mul_assoc, ← integral_mul_const, ← Real.norm_eq_abs]
    --> ⊢ ‖(fun r => ∫ (x : X), f.val x * F.val (Matrix.vecCons x r)) r‖ ≤ ∫ (a : X), |f.val a| * (C * wt r)
    refine norm_integral_le_of_norm_le ((dint f).abs.mul_const _) (ae_of_all _ fun x => ?_)
    --> x : X  ⊢ ‖f.val x * F.val (Matrix.vecCons x r)‖ ≤ |f.val x| * (C * wt r)
    rw [norm_mul]
    --> ⊢ ‖f.val x‖ * ‖F.val (Matrix.vecCons x r)‖ ≤ |f.val x| * (C * wt r)
    refine mul_le_mul_of_nonneg_left ((hC _).trans (mul_le_mul_of_nonneg_left ?_ C0)) (abs_nonneg _)
    --> ⊢ wt (Matrix.vecCons x r) ≤ wt r
    rw [wt_cons]; /-> ⊢ wt x * wt r ≤ wt r -/ exact mul_le_of_le_one_left (Wt.pos r).le (Wt.le x)⟩)
  (fun _ _ _ => dext fun x => by simp) (fun _ _ _ => dext fun x => by simp) (fun _ _ _ => dext fun x => by simp) (fun _ _ _ => dext fun x => by simp)
lemma an_dot (f : Dom X) (F : W X (n + 1)) (r) : (an f F).1 r = dot f (hd r F) := rfl
lemma an_hi (f : Dom X) (F : W X (n + 1)) (r) : HI (fun x => f.1 x * F.1 (Matrix.vecCons x r)) ((an f F).1 r) := dot_hi f (hd r F)
def tn : Dom X →ₗ[ℝ] W X n →ₗ[ℝ] W X (n + 1) := tens.compr₂ (pull (econs (X := X) n).symm (econs n).symm.measurable 1 fun z => by
  --> ⊢ wt ((econs n).symm z) = 1 * wt z
  simp [wt_prod, wt_pi, Fin.prod_univ_succ, Matrix.vecTail])
lemma tn_ap (f : Dom X) (F : W X n) (z) : (tn f F).1 z = f.1 (z 0) * F.1 (Matrix.vecTail z) := rfl
@[simp] lemma sl_tn (f : Dom X) (F : W X n) (x) : sl x (tn f F) = f.1 x • F := dext fun r => by simp [tn_ap]
lemma an_tn (f g : Dom X) (F : W X n) : an f (tn g F) = dot f g • F := dext fun r =>
  ((an_hi _ _ r).eq ((dot_hi f g).cmul (F.1 r)) fun x => by simp [tn_ap]; ring).trans (mul_comm _ _)
lemma dot_tn (f : Dom X) (F : W X n) (G) : dot (tn f F) G = dot F (an f G) :=
  (dot_hi _ _).cons.right.eq (dot_hi _ _) fun r => by
    --> ⊢ ∫ (x : X), ((tn f) F).val (Matrix.vecCons (x, r).1 (x, r).2) * G.val (Matrix.vecCons (x, r).1 (x, r).2) = F.val r * ((an f) G).val r
    rw [← ((an_hi f G r).cmul _).2]; congr 1; ext x; simp [tn_ap]; /-> x : X  ⊢ f.val x * F.val r * G.val (Matrix.vecCons x r) = F.val r * (f.val x * G.val (Matrix.vecCons x r)) -/ ring
lemma dot_sl (F G : W X (n + 1)) : HI (fun x => dot (sl x F) (sl x G)) (dot F G) := by
  simpa only [dot_eq (sl _ _), sl_ap] using (dot_hi F G).cons.left
def pm (p : Equiv.Perm (Fin n)) : W X n →ₗ[ℝ] W X n := pull (fun z => z ∘ p) (measurable_pi_lambda _ fun i => measurable_pi_apply _) 1 fun z => by
  --> ⊢ wt (z ∘ ⇑p) = 1 * wt z
  simpa [wt_pi] using Equiv.prod_comp p fun i => wt (z i)
@[simp] lemma pm_ap (p) (F : W X n) (z) : (pm p F).1 z = F.1 (z ∘ p) := rfl
def cr : Dom X →ₗ[ℝ] W X n →ₗ[ℝ] W X (n + 1) := tn.compr₂ (∑ i : Fin (n + 1), ((-1 : ℝ) ^ i.1) • pm i.cycleRange.symm)
lemma cr_ap (f : Dom X) (F : W X n) (z) : (cr f F).1 z = ∑ i : Fin (n + 1), (-1) ^ i.1 * (f.1 (z i) * F.1 (z ∘ i.succAbove)) := by
  simp [cr, dsum, tn_ap, Matrix.vecTail, Function.comp_def]
lemma sl_cr0 (f : Dom X) (F : W X 0) (x) : sl x (cr f F) = f.1 x • F := dext fun r => by
  --> ⊢ ((sl x) ((cr f) F)).val r = (f.val x • F).val r
  simp [cr_ap, Function.comp_def]; /-> ⊢ (F.val fun x_1 => x) = F.val r ∨ f.val x = 0 -/ exact .inl (congrArg _ (Subsingleton.elim _ _))
lemma sl_cr (f : Dom X) (F : W X (n + 1)) (x) : sl x (cr f F) = f.1 x • F - cr f (sl x F) := dext fun r => by
  --> ⊢ ((sl x) ((cr f) F)).val r = (f.val x • F - (cr f) ((sl x) F)).val r
  have (i : Fin (n + 1)) : Matrix.vecCons x r ∘ i.succ.succAbove = Matrix.vecCons x (r ∘ i.succAbove) := by
    ext j; /-> j : Fin (n + 1)  ⊢ (Matrix.vecCons x r ∘ i.succ.succAbove) j = Matrix.vecCons x (r ∘ i.succAbove) j -/ refine Fin.cases ?_ (fun j => ?_) j <;> simp
  rw [sl_ap, cr_ap, Fin.sum_univ_succ]
  --> ⊢ (-1) ^ ↑0 * (f.val (Matrix.vecCons x r 0) * F.val (Matrix.vecCons x r ∘ Fin.succAbove 0)) + ∑ i, (-1) ^ ↑i.succ * (f.val (Matrix.vecCons x r i.succ) * F.val (Matrix.vecCons x r ∘ i.succ.succAbove)) = …
  simp only [this]
  --> ⊢ … + ∑ x_1, (-1) ^ ↑x_1.succ * (f.val (Matrix.vecCons x r x_1.succ) * F.val (Matrix.vecCons x (r ∘ x_1.succAbove))) = …
  simp [cr_ap, Function.comp_def, pow_succ, sub_eq_add_neg]
lemma an_cr (f g : Dom X) (F : W X (n + 1)) : an f (cr g F) = dot f g • F - cr g (an f F) := dext fun r => by
  --> ⊢ ((an f) ((cr g) F)).val r = ((dot f) g • F - (cr g) ((an f) F)).val r
  have := ((dot_hi f g).cmul (F.1 r)).sub (HI.sum univ fun (i : Fin (n + 1)) _ => ((an_hi f F (r ∘ i.succAbove)).cmul (g.1 (r i))).cmul ((-1) ^ i.1))
  --> this : HI (fun x => F.val r * (f.val x * g.val x) - ∑ i, (-1) ^ ↑i * (g.val (r i) * (f.val x * F.val (Matrix.vecCons x (r ∘ i.succAbove))))) (F.val r * (dot f) g - ∑ i, (-1) ^ ↑i * (g.val (r i) * ((an f) F).val (r ∘ i.succAbove)))
  rw [(an_hi _ _ r).eq this fun x => ?_]
  --> ⊢ F.val r * (dot f) g - ∑ i, (-1) ^ ↑i * (g.val (r i) * ((an f) F).val (r ∘ i.succAbove)) = …
  · simp [cr_ap, mul_comm]
  --> x : X
  --> ⊢ f.val x * ((cr g) F).val (Matrix.vecCons x r) = F.val r * (f.val x * g.val x) - ∑ i, (-1) ^ ↑i * (g.val (r i) * (f.val x * F.val (Matrix.vecCons x (r ∘ i.succAbove))))
  · rw [← sl_ap, sl_cr]; simp only [d_sub, cr_ap, mul_sub, mul_sum, sl_ap]
    --> ⊢ f.val x * (g.val x • F).val r - ∑ i, f.val x * ((-1) ^ ↑i * (g.val (r i) * …)) = F.val r * (f.val x * g.val x) - ∑ i, (-1) ^ ↑i * (g.val (r i) * (f.val x * F.val (Matrix.vecCons x (r ∘ i.succAbove))))
    congr 1
    --> ⊢ f.val x * (g.val x • F).val r = F.val r * (f.val x * g.val x)
    · simp; /-> ⊢ f.val x * (g.val x * F.val r) = F.val r * (f.val x * g.val x) -/ ring
    --> ⊢ ∑ i, f.val x * ((-1) ^ ↑i * (g.val (r i) * F.val (Matrix.vecCons x (r ∘ i.succAbove)))) = ∑ i, (-1) ^ ↑i * (g.val (r i) * (f.val x * F.val (Matrix.vecCons x (r ∘ i.succAbove))))
    · exact sum_congr rfl fun i _ => by ring

def Alt : ∀ {n}, W X n → Prop
  | 0, _ => True
  | 1, _ => True
  | _ + 2, F => (∀ x y, sl y (sl x F) = -sl x (sl y F)) ∧ ∀ x, Alt (sl x F)
lemma Alt.sl {F : W X (n + 1)} (h : Alt F) (x) : Alt (sl x F) := by cases n; trivial; /-> F : W X (n✝ + 1 + 1) -/ exact h.2 x
lemma Alt.lin {F G : W X n} (h : Alt F) (g : Alt G) (a b : ℝ) : Alt (a • F + b • G) := by
  induction n with
  --> F G : W X 0
  | zero => trivial
  | succ n ih =>
    --> ih : ∀ {F G : W X n}, Alt F → Alt G → Alt (a • F + b • G);  F G : W X (n + 1)
    cases n; /-> ih : ∀ {F G : W X 0}, Alt F → Alt G → Alt (a • F + b • G);  F G : W X (0 + 1) -/ trivial
    --> ih : ∀ {F G : W X (n✝ + 1)}, Alt F → Alt G → Alt (a • F + b • G);  F G : W X (n✝ + 1 + 1)
    exact ⟨fun x y => by simp only [map_add, map_smul, h.1 x y, g.1 x y]; module, fun x => by simpa using ih (h.2 x) (g.2 x)⟩
lemma Alt.cr {F : W X n} (h : Alt F) (f) : Alt (cr f F) := by
  induction n with
  --> F : W X 0
  | zero => trivial
  | succ n ih =>
    --> ih : ∀ {F : W X n}, Alt F → Alt ((LB.cr f) F);  F : W X (n + 1)
    refine ⟨fun x y => ?_, fun x => by simpa [sl_cr, sub_eq_add_neg] using h.lin (ih (h.sl x)) (f.1 x) (-1)⟩
    --> x y : X  ⊢ (LB.sl y) ((LB.sl x) ((LB.cr f) F)) = -(LB.sl x) ((LB.sl y) ((LB.cr f) F))
    cases n
    --> ih : ∀ {F : W X 0}, Alt F → Alt ((LB.cr f) F);  F : W X (0 + 1)
    · simp [sl_cr, sl_cr0]
    --> ih : ∀ {F : W X (n✝ + 1)}, Alt F → Alt ((LB.cr f) F);  F : W X (n✝ + 1 + 1)
    · simp only [sl_cr, map_sub, map_smul, h.1 x y, map_neg]; /-> ⊢ f.val x • (LB.sl y) F - (f.val y • (LB.sl x) F - -(LB.cr f) ((LB.sl x) ((LB.sl y) F))) = -(f.val y • (LB.sl x) F - (f.val x • (LB.sl y) F - (LB.cr f) ((LB.sl x) ((LB.sl y) F)))) -/ module
lemma Alt.int (f : X → ℝ) (F : X → W X n) (h : ∀ x, Alt (F x)) (G : W X n) (e : ∀ r, G.1 r = ∫ x, f x * (F x).1 r) : Alt G := by
  induction n with
  --> F : X → W X 0;  G : W X 0;  e : ∀ (r : Fin 0 → X), G.val r = ∫ (x : X), f x * (F x).val r
  | zero => trivial
  | succ n ih =>
    --> ih : ∀ (F : X → W X n), (∀ (x : X), Alt (F x)) → ∀ (G : W X n), (∀ (r : Fin n → X), G.val r = ∫ (x : X), f x * (F x).val r) → Alt G
    --> F : X → W X (n + 1);  G : W X (n + 1)
    --> e : ∀ (r : Fin (n + 1) → X), G.val r = ∫ (x : X), f x * (F x).val r
    cases n; /-> ih : ∀ (F : X → W X 0), (∀ (x : X), Alt (F x)) → ∀ (G : W X 0), (∀ (r : Fin 0 → X), …) → Alt G;  F : X → W X (0 + 1);  G : W X (0 + 1);  e : ∀ (r : Fin (0 + 1) → X), G.val r = ∫ (x : X), f x * (F x).val r -/ trivial
    --> ih : ∀ (F : X → W X (n✝ + 1)), (∀ (x : X), Alt (F x)) → ∀ (G : W X (n✝ + 1)), (∀ (r : Fin (n✝ + 1) → X), …) → Alt G
    --> F : X → W X (n✝ + 1 + 1);  G : W X (n✝ + 1 + 1)
    --> e : ∀ (r : Fin (n✝ + 1 + 1) → X), G.val r = ∫ (x : X), f x * (F x).val r
    refine ⟨fun x y => dext fun r => ?_, fun x => ih (fun u => LB.sl x (F u)) (fun u => (h u).2 x) _ fun r => e _⟩
    --> x y : X;  r : Fin n✝ → X  ⊢ ((LB.sl y) ((LB.sl x) G)).val r = (-(LB.sl x) ((LB.sl y) G)).val r
    have this (u : X) := congrArg (fun f => f.1 r) ((h u).1 x y)
    --> this : ∀ (u : X), ((LB.sl y) ((LB.sl x) (F u))).val r = (-(LB.sl x) ((LB.sl y) (F u))).val r
    simp only [sl_ap, d_neg] at this ⊢
    --> this : ∀ (u : X), (F u).val (Matrix.vecCons x (Matrix.vecCons y r)) = -(F u).val (Matrix.vecCons y (Matrix.vecCons x r))
    --> ⊢ G.val (Matrix.vecCons x (Matrix.vecCons y r)) = -G.val (Matrix.vecCons y (Matrix.vecCons x r))
    simp only [e, this, mul_neg, integral_neg]
lemma Alt.an {F : W X (n + 1)} (h : Alt F) (f) : Alt (an f F) := Alt.int f.1 _ h.sl _ fun r => (an_hi f F r).2.symm
lemma Alt.sl_an {F : W X (n + 2)} (h : Alt F) (f x) : LB.sl x (LB.an f F) = -LB.an f (LB.sl x F) := dext fun r => by
  --> ⊢ ((LB.sl x) ((LB.an f) F)).val r = (-(LB.an f) ((LB.sl x) F)).val r
  have this (u : X) := congrArg (fun f => f.1 r) (h.1 u x)
  --> this : ∀ (u : X), ((LB.sl x) ((LB.sl u) F)).val r = (-(LB.sl u) ((LB.sl x) F)).val r
  simp only [sl_ap, d_neg] at this ⊢
  --> this : ∀ (u : X), F.val (Matrix.vecCons u (Matrix.vecCons x r)) = -F.val (Matrix.vecCons x (Matrix.vecCons u r))
  --> ⊢ ((LB.an f) F).val (Matrix.vecCons x r) = -((LB.an f) ((LB.sl x) F)).val r
  simp only [← (an_hi _ _ _).2, sl_ap, ← integral_neg]
  --> ⊢ ∫ (x_1 : X), f.val x_1 * F.val (Matrix.vecCons x_1 (Matrix.vecCons x r)) = ∫ (a : X), -(f.val a * F.val (Matrix.vecCons x (Matrix.vecCons a r)))
  congr 1; ext u; rw [this u]; /-> u : X  ⊢ f.val u * -F.val (Matrix.vecCons x (Matrix.vecCons u r)) = -(f.val u * F.val (Matrix.vecCons x (Matrix.vecCons u r))) -/ ring
lemma Alt.an_an {F : W X (n + 2)} (h : Alt F) (f g) : LB.an g (LB.an f F) = -LB.an f (LB.an g F) := dext fun r => by
  --> ⊢ ((LB.an g) ((LB.an f) F)).val r = (-(LB.an f) ((LB.an g) F)).val r
  have i : Integrable (fun p : X × X => F.1 (Matrix.vecCons p.1 (Matrix.vecCons p.2 r)) * (f.1 p.1 * g.1 p.2)) :=
    ((dbm F).comp (cons_meas.comp (measurable_fst.prodMk (cons_meas.comp (measurable_snd.prodMk measurable_const))))).mul_int ((dint f).mul_prod (dint g))
  have i : HI _ _ := ⟨i, rfl⟩
  --> i : HI … (∫ (x : X × X), F.val (Matrix.vecCons x.1 (Matrix.vecCons x.2 r)) * (f.val x.1 * g.val x.2))
  rw [(an_hi _ _ r).eq i.right fun y => ?_, i.left.eq ((an_hi f (LB.an g F) r).cmul (-1)) fun x => ?_]
  --> ⊢ -1 * ((LB.an f) ((LB.an g) F)).val r = (-(LB.an f) ((LB.an g) F)).val r
  · simp
  --> x : X
  --> ⊢ ∫ (y : X), F.val (Matrix.vecCons (x, y).1 (Matrix.vecCons (x, y).2 r)) * (f.val (x, y).1 * g.val (x, y).2) = -1 * (f.val x * ((LB.an g) F).val (Matrix.vecCons x r))
  · rw [← sl_ap x (LB.an g F), h.sl_an]; simp only [d_neg, mul_neg, neg_mul, neg_neg, one_mul]
    --> ⊢ ∫ (y : X), F.val (Matrix.vecCons x (Matrix.vecCons y r)) * (f.val x * g.val y) = f.val x * ((LB.an g) ((LB.sl x) F)).val r
    rw [← ((an_hi _ _ _).cmul _).2]; congr 1; ext y; simp; /-> y : X  ⊢ … = f.val x * (g.val y * F.val (Matrix.vecCons x (Matrix.vecCons y r))) -/ ring
  --> y : X
  --> ⊢ g.val y * ((LB.an f) F).val (Matrix.vecCons y r) = ∫ (x : X), F.val (Matrix.vecCons (x, y).1 (Matrix.vecCons (x, y).2 r)) * (f.val (x, y).1 * g.val (x, y).2)
  · rw [← ((an_hi _ _ _).cmul _).2]; congr 1; ext y; /-> ⊢ (fun x => g.val y✝ * (f.val x * F.val (Matrix.vecCons x (Matrix.vecCons y✝ r)))) y = F.val (Matrix.vecCons (y, y✝).1 (Matrix.vecCons (y, y✝).2 r)) * (f.val (y, y✝).1 * g.val (y, y✝).2) -/ ring
lemma dot_cr (f : Dom X) (F : W X n) {G} (h : Alt G) : dot (cr f F) G = (n + 1) * dot F (an f G) := by
  induction n with
  --> F : W X 0;  G : W X (0 + 1)  ⊢ (dot ((cr f) F)) G = (↑0 + 1) * (dot F) ((an f) G)
  | zero => rw [show cr f F = tn f F from sext fun x => by simp [sl_cr0], dot_tn]; /-> ⊢ (dot F) ((an f) G) = (↑0 + 1) * (dot F) ((an f) G) -/ simp
  | succ n ih =>
    --> ih : ∀ (F : W X n) {G : W X (n + 1)}, Alt G → (dot ((cr f) F)) G = (↑n + 1) * (dot F) ((an f) G)
    --> F : W X (n + 1);  G : W X (n + 1 + 1)  ⊢ (dot ((cr f) F)) G = (↑(n + 1) + 1) * (dot F) ((an f) G)
    rw [(dot_sl _ _).eq ((dot_sl (tn f F) G).add ((dot_sl F (an f G)).cmul (n + 1))) fun x => ?_, dot_tn]
    --> ⊢ (dot F) ((an f) G) + (↑n + 1) * (dot F) ((an f) G) = (↑(n + 1) + 1) * (dot F) ((an f) G)
    · push_cast; /-> ⊢ (dot F) ((an f) G) + (↑n + 1) * (dot F) ((an f) G) = (↑n + 1 + 1) * (dot F) ((an f) G) -/ ring
    --> x : X
    --> ⊢ (dot ((sl x) ((cr f) F))) ((sl x) G) = (dot ((sl x) ((tn f) F))) ((sl x) G) + (↑n + 1) * (dot ((sl x) F)) ((sl x) ((an f) G))
    · simp [sl_cr, ih _ (h.sl x), h.sl_an, sub_eq_add_neg]

def ip : W X n →ₗ[ℝ] W X n →ₗ[ℝ] ℝ := (n.factorial : ℝ)⁻¹ • dot
lemma ip_eq (F G : W X n) : ip F G = (n.factorial : ℝ)⁻¹ * dot F G := rfl
lemma ip_cm (F G : W X n) : ip F G = ip G F := by rw [ip_eq, dot_cm, ip_eq]
lemma ip_nn (F : W X n) : 0 ≤ ip F F := mul_nonneg (by positivity) (dot_nn F)
lemma ip_cr (f : Dom X) (F : W X n) {G} (h : Alt G) : ip (cr f F) G = ip F (an f G) := by
  rw [ip_eq, ip_eq, dot_cr f F h, Nat.factorial_succ]; push_cast; /-> ⊢ ((↑n + 1) * ↑n.factorial)⁻¹ * ((↑n + 1) * (dot F) ((an f) G)) = (↑n.factorial)⁻¹ * (dot F) ((an f) G) -/ field_simp
lemma ip_cr' (f : Dom X) (F : W X n) {G} (h : Alt G) : ip G (cr f F) = ip (an f G) F := by rw [ip_cm, ip_cr f F h, ip_cm]
lemma ip_tn (f : Dom X) (F : W X n) (G) : (n + 1) * ip (tn f F) G = ip F (an f G) := by
  rw [ip_eq, ip_eq, dot_tn, Nat.factorial_succ]; push_cast; /-> ⊢ (↑n + 1) * (((↑n + 1) * ↑n.factorial)⁻¹ * (dot F) ((an f) G)) = (↑n.factorial)⁻¹ * (dot F) ((an f) G) -/ field_simp
lemma ip_cc (f g : Dom X) {F G : W X (n + 1)} (hF : Alt F) (hG : Alt G) : ip (cr f F) (cr g G) = dot f g * ip F G - ip (an g F) (an f G) := by
  rw [ip_cr _ _ (hG.cr g), an_cr, map_sub, ip_cr' _ _ hF]; /-> ⊢ (ip F) ((dot f) g • G) - (ip ((an g) F)) ((an f) G) = (dot f) g * (ip F) G - (ip ((an g) F)) ((an f) G) -/ simp
lemma bessel {ι} (s : Finset ι) (L : W X (n + 1)) (f : ι → Dom X) (Z : ι → W X n) :
    0 ≤ (n + 1) * ip L L - 2 * ∑ i ∈ s, ip (an (f i) L) (Z i) + ∑ i ∈ s, ∑ j ∈ s, dot (f i) (f j) * ip (Z i) (Z j) := by
  have := mul_le_mul_of_nonneg_left ((⟨ip_cm, ip_nn⟩ : PS (ip (X := X) (n := n + 1))).lo L (∑ i ∈ s, tn (f i) (Z i))) (by positivity : (0 : ℝ) ≤ n + 1)
  --> this : (↑n + 1) * (2 * (ip L) (∑ i ∈ s, (tn (f i)) (Z i)) - (ip (∑ i ∈ s, (tn (f i)) (Z i))) (∑ i ∈ s, (tn (f i)) (Z i))) ≤ (↑n + 1) * (ip L) L
  rw [ip_cm L, mul_sub, mul_left_comm, LinearMap.map_sum₂, LinearMap.map_sum₂, mul_sum, mul_sum _ _ ((n : ℝ) + 1)] at this
  --> this : 2 * ∑ i ∈ s, (↑n + 1) * (ip ((tn (f i)) (Z i))) L - ∑ i ∈ s, (↑n + 1) * (ip ((tn (f i)) (Z i))) (∑ i ∈ s, (tn (f i)) (Z i)) ≤ (↑n + 1) * (ip L) L
  simp only [ip_tn] at this
  --> this : 2 * ∑ x ∈ s, (ip (Z x)) ((an (f x)) L) - ∑ x ∈ s, (ip (Z x)) ((an (f x)) (∑ i ∈ s, (tn (f i)) (Z i))) ≤ (↑n + 1) * (ip L) L
  simp only [map_sum, an_tn, map_smul, smul_eq_mul, ip_cm (Z _) (an _ L)] at this
  --> this : 2 * ∑ x ∈ s, (ip ((an (f x)) L)) (Z x) - ∑ x ∈ s, ∑ x_1 ∈ s, (dot (f x)) (f x_1) * (ip (Z x)) (Z x_1) ≤ (↑n + 1) * (ip L) L
  linarith

def dG (w : Dom X) : W X n →ₗ[ℝ] W X n := bmul (BM.sum univ fun i => (dbm w).comp (measurable_pi_apply i))
lemma dG_ap (w : Dom X) (F : W X n) (z) : (dG w F).1 z = (∑ i, w.1 (z i)) * F.1 z := rfl
lemma sl_dG (w : Dom X) (F : W X (n + 1)) (x) : sl x (dG w F) = w.1 x • sl x F + dG w (sl x F) := dext fun r => by
  --> ⊢ ((sl x) ((dG w) F)).val r = (w.val x • (sl x) F + (dG w) ((sl x) F)).val r
  simp [dG_ap, Fin.sum_univ_succ, add_mul]
lemma Alt.dG {F : W X n} (h : Alt F) (w) : Alt (dG w F) := by
  induction n with
  --> F : W X 0
  | zero => trivial
  | succ n ih =>
    --> ih : ∀ {F : W X n}, Alt F → Alt ((LB.dG w) F);  F : W X (n + 1)
    cases n; /-> ih : ∀ {F : W X 0}, Alt F → Alt ((LB.dG w) F);  F : W X (0 + 1) -/ trivial
    --> ih : ∀ {F : W X (n✝ + 1)}, Alt F → Alt ((LB.dG w) F);  F : W X (n✝ + 1 + 1)
    exact ⟨fun x y => by simp only [sl_dG, map_add, map_smul, h.1 x y, map_neg]; module, fun x => by simpa [sl_dG] using (h.sl x).lin (ih (h.sl x)) (w.1 x) 1⟩
lemma ip_dG (w f : Dom X) {F : W X (n + 1)} (h : Alt F) (G) : ip (dG w F) (cr f G) = ip (an (mul w f) F) G + ip (dG w (an f F)) G := by
  have : an f (dG w F) = an (mul w f) F + dG w (an f F) := dext fun r =>
    (an_hi _ _ r).eq ((an_hi (mul w f) F r).add ((an_hi f F r).cmul (∑ i, w.1 (r i)))) fun x => by simp [dG_ap, Fin.sum_univ_succ]; /-> r : Fin n → X;  x : X  ⊢ f.val x * ((w.val x + ∑ x, w.val (r x)) * F.val (Matrix.vecCons x r)) = w.val x * f.val x * F.val (Matrix.vecCons x r) + (∑ x, w.val (r x)) * (f.val x * F.val (Matrix.vecCons x r)) -/ ring
  rw [ip_cr' _ _ (h.dG w), this]; /-> ⊢ (ip ((an ((mul w) f)) F + (dG w) ((an f) F))) G = (ip ((an ((mul w) f)) F)) G + (ip ((dG w) ((an f) F))) G -/ simp
lemma dG_cm (w : Dom X) (F G : W X n) : ip (dG w F) G = ip (dG w G) F := by
  simp only [ip_eq, dot_eq, dG_ap]; congr 2; ext z; /-> z : Fin n → X  ⊢ (∑ i, w.val (z i)) * F.val z * G.val z = (∑ i, w.val (z i)) * G.val z * F.val z -/ ring
lemma alt_of (F : W X n) (h : ∀ i j, i ≠ j → ∀ z, F.1 (z ∘ Equiv.swap i j) = -F.1 z) : Alt F := by
  induction n with
  --> F : W X 0;  h : ∀ (i j : Fin 0), i ≠ j → ∀ (z : Fin 0 → X), F.val (z ∘ ⇑(Equiv.swap i j)) = -F.val z
  | zero => trivial
  | succ n ih =>
    --> ih : ∀ (F : W X n), (∀ (i j : Fin n), i ≠ j → ∀ (z : Fin n → X), F.val (z ∘ ⇑(Equiv.swap i j)) = -F.val z) → Alt F
    --> F : W X (n + 1)
    --> h : ∀ (i j : Fin (n + 1)), i ≠ j → ∀ (z : Fin (n + 1) → X), F.val (z ∘ ⇑(Equiv.swap i j)) = -F.val z
    cases n; /-> ih : ∀ (F : W X 0), (∀ (i j : Fin 0), i ≠ j → ∀ (z : Fin 0 → X), F.val (z ∘ ⇑(Equiv.swap i j)) = -F.val z) → Alt F;  F : W X (0 + 1);  h : ∀ (i j : Fin (0 + 1)), i ≠ j → ∀ (z : Fin (0 + 1) → X), F.val (z ∘ ⇑(Equiv.swap i j)) = -F.val z -/ trivial
    --> ih : ∀ (F : W X (n✝ + 1)), (∀ (i j : Fin (n✝ + 1)), i ≠ j → ∀ (z : Fin (n✝ + 1) → X), …) → Alt F
    --> F : W X (n✝ + 1 + 1)
    --> h : ∀ (i j : Fin (n✝ + 1 + 1)), i ≠ j → ∀ (z : Fin (n✝ + 1 + 1) → X), F.val (z ∘ ⇑(Equiv.swap i j)) = -F.val z
    refine ⟨fun x y => dext fun r => ?_, fun x => ih _ fun i j hij z => ?_⟩
    --> x y : X;  r : Fin n✝ → X  ⊢ ((sl y) ((sl x) F)).val r = (-(sl x) ((sl y) F)).val r
    · simp only [sl_ap, d_neg]
      --> ⊢ F.val (Matrix.vecCons x (Matrix.vecCons y r)) = -F.val (Matrix.vecCons y (Matrix.vecCons x r))
      rw [← h 0 1 (by simp), Matrix.cons_cons_comp_swap_zero_one]
    --> x : X;  i j : Fin (n✝ + 1);  hij : i ≠ j;  z : Fin (n✝ + 1) → X
    --> ⊢ ((sl x) F).val (z ∘ ⇑(Equiv.swap i j)) = -((sl x) F).val z
    · simp only [sl_ap]
      --> ⊢ F.val (Matrix.vecCons x (z ∘ ⇑(Equiv.swap i j))) = -F.val (Matrix.vecCons x z)
      rw [← h i.succ j.succ (by simpa using hij), Matrix.cons_swap]
end

instance : MeasureSpace Bool := ⟨Measure.count⟩
instance : IsFiniteMeasure (volume : Measure Bool) := inferInstanceAs (IsFiniteMeasure Measure.count)
instance : Wt Bool := ⟨fun _ => 1, fun _ => one_pos, fun _ => le_rfl, measurable_const, integrable_const _⟩
lemma wt_bool (b : Bool) : wt b = 1 := rfl
lemma int_bool (f : Bool → ℝ) : ∫ b, f b = ∑ b, f b := integral_count f
abbrev XS := Space × Bool
instance : SigmaFinite (volume : Measure Space) := inferInstance
instance : SigmaFinite (volume : Measure XS) := inferInstance
instance {n : ℕ} : SigmaFinite (volume : Measure (Fin n → XS)) := inferInstance
instance {n : ℕ} : SigmaFinite (volume : Measure (Bool × (Fin n → XS))) := inferInstance
instance {n : ℕ} : SigmaFinite (volume : Measure (Bool × Bool × (Fin n → XS))) := inferInstance
abbrev WS := W XS
def so (s : Bool) : O →ₗ[ℝ] Dom XS := tens.flip ⟨fun b => if b = s then 1 else 0, measurable_of_finite _, 1, fun b => by by_cases h : b = s <;> simp [h, wt_bool]⟩
lemma so_ap (s f p) : (so s f).1 p = f.1 p.1 * if p.2 = s then 1 else 0 := rfl
def sp (s : Bool) : Dom XS →ₗ[ℝ] O := pull (fun x => (x, s)) measurable_prodMk_right 1 fun x => by simp [wt_prod, wt_bool]
@[simp] lemma sp_ap (s F x) : (sp s F).1 x = F.1 (x, s) := rfl
lemma dot_so' (s f F) : dot (so s f) F = dot f (sp s F) := by
  rw [← (dot_hi _ _).right.2, int_bool]; /-> ⊢ ∑ b, ∫ (x : Space), ((so s) f).val (x, b) * F.val (x, b) = (dot f) ((sp s) F) -/ cases s <;> simp [so_ap, dot_eq]
lemma dot_so (s t f g) : dot (so s f) (so t g) = if s = t then dot f g else 0 := by
  rw [dot_so']; /-> ⊢ (dot f) ((sp s) ((so t) g)) = if s = t then (dot f) g else 0 -/ by_cases h : s = t <;> simp [dot_eq, so_ap, h]
lemma an_so {n} (s f) (F : WS (n + 1)) (r) : (an (so s f) F).1 r = dot f (sp s (hd r F)) := by rw [an_dot, dot_so']
lemma HI.spin {n} {f : (Fin (n + 1) → XS) → ℝ} {v} (h : HI f v) : HI (fun r : Fin n → XS => ∑ s, ∫ x, f (Matrix.vecCons (x, s) r)) v := by
  exact (h.cons.mp (e := MeasurableEquiv.prodAssoc.symm) (volume_preserving_prodAssoc.symm _)).right.right.congr (fun r => int_bool _) rfl

def e2 (n : ℕ) : (Space × Space) × Bool × Bool × (Fin n → XS) ≃ᵐ (Fin (n + 2) → XS) :=
  let sw3 {A B C : Type} [MeasurableSpace A] [MeasurableSpace B] [MeasurableSpace C] : A × B × C ≃ᵐ B × A × C :=
    (MeasurableEquiv.prodAssoc.symm.trans (MeasurableEquiv.prodComm.prodCongr (.refl C))).trans MeasurableEquiv.prodAssoc
  ((MeasurableEquiv.prodAssoc.trans ((MeasurableEquiv.refl Space).prodCongr (sw3.trans ((MeasurableEquiv.refl Bool).prodCongr (MeasurableEquiv.prodAssoc.symm.trans (econs n)))))).trans MeasurableEquiv.prodAssoc.symm).trans (econs (n + 1))
lemma e2_ap {n} (p) : e2 n p = Matrix.vecCons (p.1.1, p.2.1) (Matrix.vecCons (p.1.2, p.2.2.1) p.2.2.2) := by
  show econs _ ((p.1.1, p.2.1), econs _ ((p.1.2, p.2.2.1), p.2.2.2)) = _
  --> ⊢ (econs (n + 1)) ((p.1.1, p.2.1), (econs n) ((p.1.2, p.2.2.1), p.2.2.2)) = …
  simp
lemma e2_mp {n} : MeasurePreserving (e2 n) := by
  have a {A B C : Type} [MeasureSpace A] [MeasureSpace B] [MeasureSpace C] [SigmaFinite (volume : Measure B)] [SigmaFinite (volume : Measure C)] :
    MeasurePreserving (MeasurableEquiv.prodAssoc : (A × B) × C ≃ᵐ _) := volume_preserving_prodAssoc
  --> a : ∀ {A B C : Type} [inst : MeasureSpace A] [inst_1 : MeasureSpace B] [inst_2 : MeasureSpace C] [SigmaFinite volume] [SigmaFinite volume], MeasurePreserving (⇑MeasurableEquiv.prodAssoc) volume volume
  have h1 := (econs_mp (X := XS) (n := n)).comp (a.symm _)
  --> h1 : MeasurePreserving (⇑(econs n) ∘ ⇑MeasurableEquiv.prodAssoc.symm) volume volume
  have h2 := (a (A := Bool) (B := Space) (C := Bool × (Fin n → XS))).comp ((Measure.measurePreserving_swap.prod (MeasurePreserving.id volume)).comp (a.symm _))
  --> h2 : MeasurePreserving (⇑MeasurableEquiv.prodAssoc ∘ Prod.map Prod.swap id ∘ ⇑MeasurableEquiv.prodAssoc.symm) volume volume
  exact (econs_mp (X := XS) (n := n + 1)).comp ((a.symm _).comp (((MeasurePreserving.id volume).prod (((MeasurePreserving.id volume).prod h1).comp h2)).comp a))
def hd2 {n} (s t : Bool) (r : Fin n → XS) : WS (n + 2) →ₗ[ℝ] O2 := pull (fun p => e2 n (p, s, t, r)) ((e2 n).measurable.comp measurable_prodMk_right) (wt r) fun p => by
  --> ⊢ wt ((e2 n) (p, s, t, r)) = wt r * wt p
  simp [e2_ap, wt_cons, wt_prod, wt_bool]; /-> ⊢ wt p.1 * (wt p.2 * wt r) = wt r * (wt p.1 * wt p.2) -/ ring
lemma hd2_ap {n} (s t r) (F : WS (n + 2)) (p) : (hd2 s t r F).1 p = F.1 (e2 n (p, s, t, r)) := rfl
def an2 {n} (F : WS (n + 2)) (s t : Bool) : O2 →ₗ[ℝ] WS n where
  toFun f := ⟨fun r => dot f (hd2 s t r F), by
    --> ⊢ (fun r => (dot f) ((hd2 s t r) F)) ∈ DomS (Fin n → XS)
    simp only [dot_eq, hd2_ap]
    --> ⊢ (fun r => ∫ (x : Space × Space), f.val x * F.val ((e2 n) (x, s, t, r))) ∈ DomS (Fin n → XS)
    refine ⟨(StronglyMeasurable.integral_prod_left' (f := fun p : (Space × Space) × (Fin n → XS) => f.1 p.1 * F.1 (e2 n (p.1, s, t, p.2)))
      ((f.2.1.comp measurable_fst).mul (F.2.1.comp ((e2 n).measurable.comp (by fun_prop)))).stronglyMeasurable).measurable, ?_⟩
    --> ⊢ ∃ C, ∀ (x : Fin n → XS), |… x| ≤ C * wt x
    obtain ⟨C, C0, hC⟩ := dbound F
    --> C : ℝ;  C0 : 0 ≤ C;  hC : ∀ (x : Fin (n + 2) → XS), |F.val x| ≤ C * wt x
    refine ⟨(∫ x, |f.1 x|) * C, fun r => ?_⟩
    --> r : Fin n → XS  ⊢ |… r| ≤ (∫ (x : Space × Space), |f.val x|) * C * wt r
    rw [mul_assoc, ← integral_mul_const, ← Real.norm_eq_abs]
    --> ⊢ ‖…‖ ≤ ∫ (a : Space × Space), |f.val a| * (C * wt r)
    refine norm_integral_le_of_norm_le ((dint f).abs.mul_const _) (ae_of_all _ fun x => ?_)
    --> x : Space × Space  ⊢ ‖f.val x * F.val ((e2 n) (x, s, t, r))‖ ≤ |f.val x| * (C * wt r)
    rw [norm_mul]
    --> ⊢ ‖f.val x‖ * ‖F.val ((e2 n) (x, s, t, r))‖ ≤ |f.val x| * (C * wt r)
    refine mul_le_mul_of_nonneg_left ((hC _).trans (mul_le_mul_of_nonneg_left ?_ C0)) (abs_nonneg _)
    --> ⊢ wt ((e2 n) (x, s, t, r)) ≤ wt r
    refine le_trans (le_of_eq ?_) (mul_le_of_le_one_left (Wt.pos r).le (Wt.le x))
    --> ⊢ wt ((e2 n) (x, s, t, r)) = wt x * wt r
    simp [e2_ap, wt_cons, wt_prod, wt_bool]; /-> ⊢ wt x.1 * (wt x.2 * wt r) = wt x.1 * wt x.2 * wt r -/ ring⟩
  map_add' _ _ := dext fun x => by simp
  map_smul' _ _ := dext fun x => by simp
lemma an2_ap {n} (F : WS (n + 2)) (s t f r) : (an2 F s t f).1 r = dot f (hd2 s t r F) := rfl
lemma an2_tens {n} (F : WS (n + 2)) (s t) (f g : O) : an2 F s t (tens f g) = an (so t g) (an (so s f) F) := dext fun r => by
  --> ⊢ ((an2 F s t) ((tens f) g)).val r = ((an ((so t) g)) ((an ((so s) f)) F)).val r
  rw [an2_ap, an_so]
  --> ⊢ (dot ((tens f) g)) ((hd2 s t r) F) = (dot g) ((sp t) ((hd r) ((an ((so s) f)) F)))
  refine (dot_hi _ _).right.eq (dot_hi _ _) fun y => ?_
  --> y : Space  ⊢ ∫ (x : Space), ((tens f) g).val (x, y) * ((hd2 s t r) F).val (x, y) = g.val y * ….val y
  rw [sp_ap, hd_ap, an_so, dot_eq, ← integral_const_mul]; congr 1; ext x
  --> x : Space  ⊢ … = g.val y * (f.val x * ((sp s) ((hd (Matrix.vecCons (y, t) r)) F)).val x)
  simp [hd2_ap, e2_ap]; /-> ⊢ f.val x * g.val y * F.val (Matrix.vecCons (x, s) (Matrix.vecCons (y, t) r)) = g.val y * (f.val x * F.val (Matrix.vecCons (x, s) (Matrix.vecCons (y, t) r))) -/ ring
lemma HI.spin2 {n} {f : (Fin (n + 2) → XS) → ℝ} {v} (h : HI f v) : HI (fun r : Fin n → XS => ∑ t, ∑ s, ∫ p, f (e2 n (p, s, t, r))) v := by
  simpa only [int_bool] using (h.mp e2_mp).right.right.right

end LB
end
end

section
open MeasureTheory Real Finset Filter Topology
noncomputable section
namespace LB

lemma bm_inv (a : Space) {e : ℝ} (he : 0 < e) : BM fun x : Space => 1 / (‖x - a‖ ^ 2 + e) :=
  ⟨by fun_prop, 1 / e, fun x => by rw [abs_of_pos (by positivity)]; /-> ⊢ (fun x => 1 / (‖x - a‖ ^ 2 + e)) x ≤ 1 / e -/ exact one_div_le_one_div_of_le he (by nlinarith [sq_nonneg ‖x - a‖])⟩
lemma hardy0 (u : H1) (a : Space) {e : ℝ} (he : 0 < e) : wip (fun x => 1 / (‖x - a‖ ^ 2 + e)) (vl u) (vl u) ≤ 8 * kin u u := by
  have b0 := bm_inv a he
  --> b0 : BM fun x => 1 / (‖x - a‖ ^ 2 + e)
  have b1 (k : Fin 3) : BM fun x : Space => (x k - a k) / (‖x - a‖ ^ 2 + e) := ⟨by fun_prop, 1 + 1 / e, fun x => by
    --> k : Fin 3;  x : Space  ⊢ |(fun x => (x.ofLp k - a.ofLp k) / (‖x - a‖ ^ 2 + e)) x| ≤ 1 + 1 / e
    have := PiLp.norm_apply_le (x - a) k
    --> this : ‖(x - a).ofLp k‖ ≤ ‖x - a‖
    simp only [PiLp.sub_apply, norm_eq_abs] at this
    --> this : |x.ofLp k - a.ofLp k| ≤ ‖x - a‖
    rw [abs_div, abs_of_pos (by positivity : 0 < ‖x - a‖ ^ 2 + e), div_le_iff₀ (by positivity)]
    --> ⊢ |x.ofLp k - a.ofLp k| ≤ (1 + 1 / e) * (‖x - a‖ ^ 2 + e)
    have h1 : 1 / e * e = 1 := by field_simp
    have h2 : 0 ≤ 1 / e * ‖x - a‖ ^ 2 := by positivity
    nlinarith [sq_nonneg (‖x - a‖ - 1 / 2)]⟩
  have key (k : Fin 3) := int_der ((b1 k).ker.hi (vl u) (vl u)).1
    ((((b0.ker.hi (vl u) (vl u)).sub (((b1 k).sq.ker.hi (vl u) (vl u)).cmul 2)).add (((b1 k).ker.hi (vl u) (dv k u)).cmul 2)).1) (ee k) fun x => by
      --> k : Fin 3;  x : Space
      --> ⊢ HasDerivAt (fun t => ((x + t • ee k).ofLp k - a.ofLp k) / (‖x + t • ee k - a‖ ^ 2 + e) * ((vl u).val (x + t • ee k) * (vl u).val (x + t • ee k))) (1 / (‖x - a‖ ^ 2 + e) * ((vl u).val x * (vl u).val x) - 2 * (((x.ofLp k - a.ofLp k) / (‖x - a‖ ^ 2 + e)) ^ 2 * ((vl u).val x * (vl u).val x)) + 2 * ((x.ofLp k - a.ofLp k) / (‖x - a‖ ^ 2 + e) * ((vl u).val x * ((dv k) u).val x))) 0
      have h1 : HasDerivAt (fun t : ℝ => (x + t • ee k) k - a k) 1 0 := by simpa [ee] using (hasDerivAt_id' (0 : ℝ)).const_add (x k)
      refine ((h1.div ((nsq_der x a k).add_const e) (by positivity)).mul ((h1_der u k x).mul (h1_der u k x))).congr_deriv ?_
      --> ⊢ (1 * (‖x + 0 • ee k - a‖ ^ 2 + e) - ((x + 0 • ee k).ofLp k - a.ofLp k) * (2 * (x.ofLp k - a.ofLp k))) / (‖x + 0 • ee k - a‖ ^ 2 + e) ^ 2 * ((fun t => (vl u).val (x + t • ee k)) * fun t => (vl u).val (x + t • ee k)) 0 + ((fun t => (x + t • ee k).ofLp k - a.ofLp k) / fun x_1 => ‖x + x_1 • ee k - a‖ ^ 2 + e) 0 * (((dv k) u).val x * (vl u).val (x + 0 • ee k) + (vl u).val (x + 0 • ee k) * ((dv k) u).val x) = … + …
      simp only [Pi.mul_apply, Pi.div_apply, zero_smul, add_zero]; field_simp; /-> ⊢ (vl u).val x * ((‖x - a‖ ^ 2 + e - (x.ofLp k - a.ofLp k) ^ 2 * 2) * (vl u).val x + (‖x - a‖ ^ 2 + e) * (x.ofLp k - a.ofLp k) * ((dv k) u).val x * (1 + 1)) = (vl u).val x * ((‖x - a‖ ^ 2 + e - (x.ofLp k - a.ofLp k) ^ 2 * 2) * (vl u).val x + (‖x - a‖ ^ 2 + e) * (x.ofLp k - a.ofLp k) * 2 * ((dv k) u).val x) -/ ring
  --> key : ∀ (k : Fin 3), HI (fun x => 1 / (‖x - a‖ ^ 2 + e) * ((vl u).val x * (vl u).val x) - 2 * (((x.ofLp k - a.ofLp k) / (‖x - a‖ ^ 2 + e)) ^ 2 * ((vl u).val x * (vl u).val x)) + 2 * ((x.ofLp k - a.ofLp k) / (‖x - a‖ ^ 2 + e) * ((vl u).val x * ((dv k) u).val x))) 0
  have := ((((HI.sum univ fun k _ => key k).cmul 2).add ((kin_hi u u).cmul 8)).sub (b0.ker.hi (vl u) (vl u))).nn fun x => by
    --> x : Space
    --> ⊢ 0 ≤ 2 * ∑ i, (1 / (‖x - a‖ ^ 2 + e) * ((vl u).val x * (vl u).val x) - 2 * (((x.ofLp i - a.ofLp i) / (‖x - a‖ ^ 2 + e)) ^ 2 * ((vl u).val x * (vl u).val x)) + 2 * ((x.ofLp i - a.ofLp i) / (‖x - a‖ ^ 2 + e) * ((vl u).val x * ((dv i) u).val x))) + 8 * (1 / 2 * ∑ k, ((dv k) u).val x * ((dv k) u).val x) - 1 / (‖x - a‖ ^ 2 + e) * ((vl u).val x * (vl u).val x)
    have : 0 ≤ ∑ k, (2 * (dv k u).1 x + (x k - a k) / (‖x - a‖ ^ 2 + e) * (vl u).1 x) ^ 2 + 5 * e * ((vl u).1 x / (‖x - a‖ ^ 2 + e)) ^ 2 := by positivity
    refine this.trans_eq ?_
    --> ⊢ ∑ k, (2 * ((dv k) u).val x + (x.ofLp k - a.ofLp k) / (‖x - a‖ ^ 2 + e) * (vl u).val x) ^ 2 + 5 * e * ((vl u).val x / (‖x - a‖ ^ 2 + e)) ^ 2 = …
    have h := nsq (x - a)
    --> h : ‖x - a‖ ^ 2 = (x - a).ofLp 0 ^ 2 + (x - a).ofLp 1 ^ 2 + (x - a).ofLp 2 ^ 2
    have h0 : 0 < ‖x - a‖ ^ 2 + e := by positivity
    generalize hD : ‖x - a‖ ^ 2 + e = D at h0
    --> D : ℝ;  hD : ‖x - a‖ ^ 2 + e = D;  h0 : 0 < D
    --> ⊢ ∑ k, (2 * ((dv k) u).val x + (x.ofLp k - a.ofLp k) / D * (vl u).val x) ^ 2 + 5 * e * ((vl u).val x / D) ^ 2 = 2 * ∑ i, (1 / D * ((vl u).val x * (vl u).val x) - 2 * (((x.ofLp i - a.ofLp i) / D) ^ 2 * ((vl u).val x * (vl u).val x)) + 2 * ((x.ofLp i - a.ofLp i) / D * ((vl u).val x * ((dv i) u).val x))) + … - 1 / D * ((vl u).val x * (vl u).val x)
    rw [show e = D - ‖x - a‖ ^ 2 by linarith, h]
    --> ⊢ … + 5 * (D - ((x - a).ofLp 0 ^ 2 + (x - a).ofLp 1 ^ 2 + (x - a).ofLp 2 ^ 2)) * ((vl u).val x / D) ^ 2 = …
    simp only [Fin.sum_univ_three, PiLp.sub_apply]; field_simp; ring
  --> this : 0 ≤ 2 * ∑ i, 0 + 8 * (kin u) u - ((wip fun x => 1 / (‖x - a‖ ^ 2 + e)) (vl u)) (vl u)
  simpa using this
lemma bm_cap (a : Space) {d : ℝ} (hd : 0 < d) : BM fun x : Space => 1 / max ‖x - a‖ d :=
  ⟨by fun_prop, 1 / d, fun x => by rw [abs_of_pos (by positivity)]; /-> ⊢ (fun x => 1 / max ‖x - a‖ d) x ≤ 1 / d -/ exact one_div_le_one_div_of_le hd (le_max_right _ _)⟩
lemma hardy (u : H1) (a : Space) {d : ℝ} (hd : 0 < d) :
    wip (fun x => 1 / ‖x - a‖) (vl u) (vl u) ≤ wip (fun x => 1 / max ‖x - a‖ d) (vl u) (vl u) + 2 * d * kin u u := by
  have hh := (ker_c1 a).hi (vl u) (vl u)
  --> hh : HI (fun x => 1 / ‖x - a‖ * ((vl u).val x * (vl u).val x)) (((wip fun x => 1 / ‖x - a‖) (vl u)) (vl u))
  have bd (x : Space) {e : ℝ} (he : 0 < e) : ‖x - a‖ / (‖x - a‖ ^ 2 + e) ≤ 1 / ‖x - a‖ := by
    rcases (norm_nonneg (x - a)).eq_or_lt with h | h
    --> h : 0 = ‖x - a‖
    · simp [← h]
    --> h : 0 < ‖x - a‖
    · rw [div_le_div_iff₀ (by positivity) h]; /-> ⊢ ‖x - a‖ * ‖x - a‖ ≤ 1 * (‖x - a‖ ^ 2 + e) -/ nlinarith
  rw [← hh.2]
  --> ⊢ ∫ (x : Space), (fun x => 1 / ‖x - a‖ * ((vl u).val x * (vl u).val x)) x ≤ …
  refine le_of_tendsto (tendsto_integral_filter_of_dominated_convergence (l := 𝓝[>] (0 : ℝ)) (F := fun e x => ‖x - a‖ / (‖x - a‖ ^ 2 + e) * ((vl u).1 x * (vl u).1 x)) _
    (.of_forall fun e => Measurable.aestronglyMeasurable (by fun_prop)) (eventually_nhdsWithin_of_forall fun e (he : 0 < e) => ae_of_all _ fun x => ?_) hh.1 (ae_of_all _ fun x => ?_))
    (eventually_nhdsWithin_of_forall fun e (he : 0 < e) => ?_)
  --> e : ℝ;  he : 0 < e;  x : Space
  --> ⊢ ‖‖x - a‖ / (‖x - a‖ ^ 2 + e) * ((vl u).val x * (vl u).val x)‖ ≤ 1 / ‖x - a‖ * ((vl u).val x * (vl u).val x)
  · rw [Real.norm_of_nonneg (mul_nonneg (by positivity) (mul_self_nonneg _))]; /-> ⊢ ‖x - a‖ / (‖x - a‖ ^ 2 + e) * ((vl u).val x * (vl u).val x) ≤ 1 / ‖x - a‖ * ((vl u).val x * (vl u).val x) -/ exact mul_le_mul_of_nonneg_right (bd x he) (mul_self_nonneg _)
  --> x : Space
  --> ⊢ Tendsto (fun n => ‖x - a‖ / (‖x - a‖ ^ 2 + n) * ((vl u).val x * (vl u).val x)) (𝓝[>] 0) (𝓝 (1 / ‖x - a‖ * ((vl u).val x * (vl u).val x)))
  · refine Tendsto.mul_const _ ?_
    --> ⊢ Tendsto (fun n => ‖x - a‖ / (‖x - a‖ ^ 2 + n)) (𝓝[>] 0) (𝓝 (1 / ‖x - a‖))
    rcases (norm_nonneg (x - a)).eq_or_lt with h | h
    --> h : 0 = ‖x - a‖
    · simp [← h]
    --> h : 0 < ‖x - a‖
    · rw [show 1 / ‖x - a‖ = ‖x - a‖ / (‖x - a‖ ^ 2 + 0) by rw [add_zero]; /-> ⊢ 1 / ‖x - a‖ = ‖x - a‖ / ‖x - a‖ ^ 2 -/ field_simp]
      --> ⊢ Tendsto (fun n => ‖x - a‖ / (‖x - a‖ ^ 2 + n)) (𝓝[>] 0) (𝓝 (‖x - a‖ / (‖x - a‖ ^ 2 + 0)))
      exact tendsto_const_nhds.div (tendsto_const_nhds.add nhdsWithin_le_nhds) (by positivity)
  --> e : ℝ;  he : 0 < e
  --> ⊢ ∫ (a_1 : Space), ‖a_1 - a‖ / (‖a_1 - a‖ ^ 2 + e) * ((vl u).val a_1 * (vl u).val a_1) ≤ …
  · have h2 := ((bm_cap a hd).ker.hi (vl u) (vl u)).add (((bm_inv a he).ker.hi (vl u) (vl u)).cmul (d / 4))
    --> h2 : HI (fun x => 1 / max ‖x - a‖ d * ((vl u).val x * (vl u).val x) + d / 4 * (1 / (‖x - a‖ ^ 2 + e) * ((vl u).val x * (vl u).val x))) (((wip fun x => 1 / max ‖x - a‖ d) (vl u)) (vl u) + d / 4 * ((wip fun x => 1 / (‖x - a‖ ^ 2 + e)) (vl u)) (vl u))
    refine (integral_mono_of_nonneg (ae_of_all _ fun x => mul_nonneg (by positivity) (mul_self_nonneg _)) h2.1 (ae_of_all _ fun x => ?_)).trans (by rw [h2.2]; /-> ⊢ … + d / 4 * ((wip fun x => 1 / (‖x - a‖ ^ 2 + e)) (vl u)) (vl u) ≤ ((wip fun x => 1 / max ‖x - a‖ d) (vl u)) (vl u) + 2 * d * (kin u) u -/ nlinarith [hardy0 u a he])
    --> x : Space
    --> ⊢ ‖x - a‖ / (‖x - a‖ ^ 2 + e) * ((vl u).val x * (vl u).val x) ≤ (fun x => 1 / max ‖x - a‖ d * ((vl u).val x * (vl u).val x) + d / 4 * (1 / (‖x - a‖ ^ 2 + e) * ((vl u).val x * (vl u).val x))) x
    have : ‖x - a‖ / (‖x - a‖ ^ 2 + e) ≤ 1 / max ‖x - a‖ d + d / 4 * (1 / (‖x - a‖ ^ 2 + e)) := by
      rcases le_total ‖x - a‖ d with h | h
      --> h : ‖x - a‖ ≤ d
      · rw [max_eq_right h]; field_simp; /-> ⊢ ‖x - a‖ * d * 4 ≤ (‖x - a‖ ^ 2 + e) * 4 + d ^ 2 -/ nlinarith [sq_nonneg (2 * ‖x - a‖ - d)]
      --> h : d ≤ ‖x - a‖
      · rw [max_eq_left h]; /-> ⊢ ‖x - a‖ / (‖x - a‖ ^ 2 + e) ≤ 1 / ‖x - a‖ + d / 4 * (1 / (‖x - a‖ ^ 2 + e)) -/ exact le_add_of_le_of_nonneg (bd x he) (by positivity)
    simp only []; /-> ⊢ ‖x - a‖ / (‖x - a‖ ^ 2 + e) * ((vl u).val x * (vl u).val x) ≤ 1 / max ‖x - a‖ d * ((vl u).val x * (vl u).val x) + d / 4 * (1 / (‖x - a‖ ^ 2 + e) * ((vl u).val x * (vl u).val x)) -/ nlinarith [mul_self_nonneg ((vl u).1 x)]

def fc (t : ℝ) (f : O) (p : Space) : ℝ := ∫ x, cos (inner ℝ p x + t) * f.1 x
lemma bm_cos (t : ℝ) (p : Space) : BM fun x : Space => cos (inner ℝ p x + t) := ⟨by fun_prop, 1, fun _ => abs_cos_le_one _⟩
lemma fc_hi (t f p) : HI (fun x => cos (inner ℝ p x + t) * f.1 x) (fc t f p) := ⟨(bm_cos t p).ker.int f, rfl⟩
lemma fc_dv (u : H1) (k p) (t t' c : ℝ) (h : ∀ y, sin (y + t) = c * cos (y + t')) : fc t (dv k u) p = c * p k * fc t' (vl u) p := by
  have h1 := (fc_hi t (dv k u) p).sub ((fc_hi t' (vl u) p).cmul (c * p k))
  --> h1 : HI (fun x => cos (inner ℝ p x + t) * ((dv k) u).val x - c * p.ofLp k * (cos (inner ℝ p x + t') * (vl u).val x)) (fc t ((dv k) u) p - c * p.ofLp k * fc t' (vl u) p)
  refine sub_eq_zero.1 (h1.eq (int_der (fc_hi t (vl u) p).1 h1.1 (ee k) fun x => ?_) fun _ => rfl)
  --> x : Space
  --> ⊢ HasDerivAt (fun t_1 => cos (inner ℝ p (x + t_1 • ee k) + t) * (vl u).val (x + t_1 • ee k)) (cos (inner ℝ p x + t) * ((dv k) u).val x - c * p.ofLp k * (cos (inner ℝ p x + t') * (vl u).val x)) 0
  have : HasDerivAt (fun s : ℝ => inner ℝ p (x + s • ee k) + t) (p k) 0 := by
    simpa [inner_add_right, inner_smul_right, ee, EuclideanSpace.inner_single_right] using (hasDerivAt_id' (0 : ℝ)).mul_const (p k)
  exact (this.cos.mul (h1_der u k x)).congr_deriv (by simp only [zero_smul, add_zero, h]; /-> ⊢ -(c * cos (inner ℝ p x + t')) * p.ofLp k * (vl u).val x + … = cos (inner ℝ p x + t) * ((dv k) u).val x - … -/ ring)
lemma gcos {b : ℝ} (hb : 0 < b) (w : Space) : ∫ p : Space, (2 * π)⁻¹ ^ 3 * exp (-(b / 4) * ‖p‖ ^ 2) * cos (inner ℝ p w) = nn b (‖w‖ ^ 2) := by
  have hb' : 0 < ((b / 4 : ℝ) : ℂ).re := by rw [Complex.ofReal_re]; /-> ⊢ 0 < b / 4 -/ positivity
  have h := congrArg Complex.re (GaussianFourier.integral_cexp_neg_mul_sq_norm_add hb' Complex.I w)
  --> h : (∫ (v : Space), Complex.exp (-↑(b / 4) * ↑‖v‖ ^ 2 + Complex.I * ↑(inner ℝ w v))).re = ((↑π / ↑(b / 4)) ^ (↑(Module.finrank ℝ Space) / 2) * Complex.exp (Complex.I ^ 2 * ↑‖w‖ ^ 2 / (4 * ↑(b / 4)))).re
  have h2 := integral_re (GaussianFourier.integrable_cexp_neg_mul_sq_norm_add hb' Complex.I w)
  --> h2 : ∫ (x : Space), RCLike.re (Complex.exp (-↑(b / 4) * ↑‖x‖ ^ 2 + Complex.I * ↑(inner ℝ w x))) = RCLike.re (∫ (x : Space), Complex.exp (-↑(b / 4) * ↑‖x‖ ^ 2 + Complex.I * ↑(inner ℝ w x)))
  simp only [RCLike.re_to_complex] at h2
  --> h2 : ∫ (x : Space), ….re = ….re
  have e : ((π : ℂ) / (b / 4 : ℝ)) ^ (Module.finrank ℝ Space / 2 : ℂ) * Complex.exp (Complex.I ^ 2 * ‖w‖ ^ 2 / (4 * (b / 4 : ℝ))) = ((π / (b / 4)) ^ (3 / 2 : ℝ) * exp (-‖w‖ ^ 2 / b) : ℝ) := by
    rw [Complex.ofReal_mul, Complex.ofReal_cpow (by positivity)]; /-> ⊢ … = ↑(π / (b / 4)) ^ ↑(3 / 2) * ↑(rexp (-‖w‖ ^ 2 / b)) -/ simp [mul_div_cancel₀]
  rw [← h2, e, Complex.ofReal_re] at h
  --> h : ∫ (x : Space), (Complex.exp (-↑(b / 4) * ↑‖x‖ ^ 2 + Complex.I * ↑(inner ℝ w x))).re = (π / (b / 4)) ^ (3 / 2) * rexp (-‖w‖ ^ 2 / b)
  simp only [mul_assoc, integral_const_mul]
  --> ⊢ (2 * π)⁻¹ ^ 3 * ∫ (a : Space), rexp (-(b / 4) * ‖a‖ ^ 2) * cos (inner ℝ a w) = nn b (‖w‖ ^ 2)
  trans (2 * π)⁻¹ ^ 3 * ((π / (b / 4)) ^ (3 / 2 : ℝ) * exp (-‖w‖ ^ 2 / b))
  --> ⊢ … = (2 * π)⁻¹ ^ 3 * ((π / (b / 4)) ^ (3 / 2) * rexp (-‖w‖ ^ 2 / b))
  · rw [← h]; congr 2; ext p
    --> p : Space
    --> ⊢ rexp (-(b / 4) * ‖p‖ ^ 2) * cos (inner ℝ p w) = (Complex.exp (-↑(b / 4) * ↑‖p‖ ^ 2 + Complex.I * ↑(inner ℝ w p))).re
    simp [Complex.exp_re, ← Complex.ofReal_pow, real_inner_comm]
  --> ⊢ (2 * π)⁻¹ ^ 3 * ((π / (b / 4)) ^ (3 / 2) * rexp (-‖w‖ ^ 2 / b)) = nn b (‖w‖ ^ 2)
  · rw [nn_eq hb, show π / (b / 4) = (2 * π / √(π * b)) ^ 2 by rw [div_pow, sq_sqrt (by positivity)]; field_simp; ring, ← rpow_natCast _ 2, ← rpow_mul (by positivity)]
    --> ⊢ (2 * π)⁻¹ ^ 3 * ((2 * π / √(π * b)) ^ (↑2 * (3 / 2)) * rexp (-‖w‖ ^ 2 / b)) = rexp (-‖w‖ ^ 2 / b) / √(π * b) ^ 3
    norm_num; /-> ⊢ (π⁻¹ * (1 / 2)) ^ 3 * ((2 * π / √(π * b)) ^ 3 * rexp (-‖w‖ ^ 2 / b)) = rexp (-‖w‖ ^ 2 / b) / √(π * b) ^ 3 -/ field_simp
lemma gk_fourier {b : ℝ} (hb : 0 < b) (f g : O) :
    HI (fun p : Space => (2 * π)⁻¹ ^ 3 * exp (-(b / 4) * ‖p‖ ^ 2) * (fc 0 f p * fc 0 g p + fc (π / 2) f p * fc (π / 2) g p)) (gk b f g) := by
  have i0 : Integrable fun p : Space => (2 * π)⁻¹ ^ 3 * exp (-(b / 4) * ‖p‖ ^ 2) := Integrable.const_mul (Integrable.of_integral_ne_zero (by
    --> ⊢ ∫ (a : Space), rexp (-(b / 4) * ‖a‖ ^ 2) ≠ 0
    rw [GaussianFourier.integral_rexp_neg_mul_sq_norm (by positivity)]; positivity)) _
  have bm : BM fun q : Space × Space × Space => cos (inner ℝ q.1 (q.2.1 - q.2.2)) := ⟨by fun_prop, 1, fun _ => abs_cos_le_one _⟩
  have i : HI _ _ := ⟨bm.mul_int (i0.mul_prod (dint (tens f g))), rfl⟩
  --> i : HI (fun x => cos (inner ℝ x.1 (x.2.1 - x.2.2)) * ((2 * π)⁻¹ ^ 3 * rexp (-(b / 4) * ‖x.1‖ ^ 2) * ((tens f) g).val x.2)) (∫ (x : Space × Space × Space), cos (inner ℝ x.1 (x.2.1 - x.2.2)) * ((2 * π)⁻¹ ^ 3 * rexp (-(b / 4) * ‖x.1‖ ^ 2) * ((tens f) g).val x.2))
  refine i.left.congr (fun p => ?_) (i.right.eq (J2_hi (ker_gk hb) f g) fun q => ?_)
  --> p : Space
  --> ⊢ ∫ (y : Space × Space), cos (inner ℝ (p, y).1 ((p, y).2.1 - (p, y).2.2)) * ((2 * π)⁻¹ ^ 3 * rexp (-(b / 4) * ‖(p, y).1‖ ^ 2) * ((tens f) g).val (p, y).2) = …
  · rw [← ((((fc_hi 0 f p).prod (fc_hi 0 g p)).add ((fc_hi _ f p).prod (fc_hi _ g p))).cmul _).2]
    --> ⊢ … = ∫ (x : Space × Space), (fun x => … * (cos (inner ℝ p x.1 + 0) * f.val x.1 * (cos (inner ℝ p x.2 + 0) * g.val x.2) + cos (inner ℝ p x.1 + π / 2) * f.val x.1 * (cos (inner ℝ p x.2 + π / 2) * g.val x.2))) x
    congr 1; ext q; simp only [inner_sub_right, cos_sub, add_zero, cos_add_pi_div_two, tens_ap]; /-> q : Space × Space  ⊢ (cos (inner ℝ p q.1) * cos (inner ℝ p q.2) + sin (inner ℝ p q.1) * sin (inner ℝ p q.2)) * (… * (f.val q.1 * g.val q.2)) = (2 * π)⁻¹ ^ 3 * rexp (-(b / 4) * ‖p‖ ^ 2) * (cos (inner ℝ p q.1) * f.val q.1 * (cos (inner ℝ p q.2) * g.val q.2) + -sin (inner ℝ p q.1) * f.val q.1 * (-sin (inner ℝ p q.2) * g.val q.2)) -/ ring
  --> q : Space × Space
  --> ⊢ ∫ (x : Space), cos (inner ℝ (x, q).1 ((x, q).2.1 - (x, q).2.2)) * ((2 * π)⁻¹ ^ 3 * rexp (-(b / 4) * ‖(x, q).1‖ ^ 2) * ((tens f) g).val (x, q).2) = nn b (‖q.1 - q.2‖ ^ 2) * (f.val q.1 * g.val q.2)
  · rw [← gcos hb, ← integral_mul_const]; congr 1; ext p; simp only [tens_ap]; /-> p : Space  ⊢ cos (inner ℝ p (q.1 - q.2)) * ((2 * π)⁻¹ ^ 3 * rexp (-(b / 4) * ‖p‖ ^ 2) * (f.val q.1 * g.val q.2)) = (2 * π)⁻¹ ^ 3 * rexp (-(b / 4) * ‖p‖ ^ 2) * cos (inner ℝ p (q.1 - q.2)) * (f.val q.1 * g.val q.2) -/ ring
lemma gk_ps {b : ℝ} (hb : 0 < b) : PS (gk b) := ⟨J2_cm (ker_gk hb), fun f => (gk_fourier hb f f).nn fun p => by simp only [← pow_two]; /-> ⊢ 0 ≤ (2 * π)⁻¹ ^ 3 * rexp (-(b / 4) * ‖p‖ ^ 2) * (fc 0 f p ^ 2 + fc (π / 2) f p ^ 2) -/ positivity⟩
lemma gk_lim (f : O) (u : H1) : Tendsto (fun t => gk (t ^ 2) (vl u) f) (𝓝[>] 0) (𝓝 (dot (vl u) f)) := by
  have h1 : HI (fun x : Space => nn 1 (‖x‖ ^ 2)) 1 := by simpa using nn_hi one_pos 0
  have i0 := h1.1.mul_prod (dint f)
  --> i0 : Integrable (fun z => nn 1 (‖z.1‖ ^ 2) * f.val z.2) (volume.prod volume)
  have i (t : ℝ) : Integrable (fun q : Space × Space => (vl u).1 (t • q.1 + q.2) * (nn 1 (‖q.1‖ ^ 2) * f.1 q.2)) := ((dbm (vl u)).comp (by fun_prop)).mul_int i0
  obtain ⟨C, hC⟩ := (dbm (vl u)).2
  --> C : ℝ;  hC : ∀ (x : Space), |(vl u).val x| ≤ C
  have cu := h1_cont u
  --> cu : Continuous (vl u).val
  have c := continuous_of_dominated (fun t => (i t).1) (fun t => ae_of_all _ fun q => by rw [norm_mul]; /-> t : ℝ;  q : Space × Space  ⊢ ‖(vl u).val (t • q.1 + q.2)‖ * ‖nn 1 (‖q.1‖ ^ 2) * f.val q.2‖ ≤ C * ‖nn 1 (‖q.1‖ ^ 2) * f.val q.2‖ -/ exact mul_le_mul_of_nonneg_right (hC _) (norm_nonneg _))
    (i0.norm.const_mul C) (ae_of_all _ fun q => by fun_prop)
  --> c : Continuous fun x => ∫ (a : Space × Space), (vl u).val (x • a.1 + a.2) * (nn 1 (‖a.1‖ ^ 2) * f.val a.2)
  have c := (c.tendsto 0).mono_left (nhdsWithin_le_nhds (s := Set.Ioi 0))
  --> c : Tendsto (fun x => …) (𝓝[>] 0) (𝓝 (∫ (a : Space × Space), (vl u).val (0 • a.1 + a.2) * (nn 1 (‖a.1‖ ^ 2) * f.val a.2)))
  rw [((h1.prod (dot_hi (vl u) f)).congr (fun q => by rw [zero_smul, zero_add]; ring) (one_mul _) : HI (fun q : Space × Space => (vl u).1 ((0 : ℝ) • q.1 + q.2) * (nn 1 (‖q.1‖ ^ 2) * f.1 q.2)) _).2] at c
  --> c : Tendsto … (𝓝[>] 0) (𝓝 ((dot (vl u)) f))
  refine c.congr' (eventually_nhdsWithin_of_forall fun t (ht : 0 < t) => (HI.right ⟨i t, rfl⟩).eq (J2_it (ker_gk (by positivity)) _ _) fun y => ?_)
  --> t : ℝ;  ht : 0 < t;  y : Space
  --> ⊢ ∫ (x : Space), (vl u).val (t • (x, y).1 + (x, y).2) * (nn 1 (‖(x, y).1‖ ^ 2) * f.val (x, y).2) = (∫ (x : Space), nn (t ^ 2) (‖x - y‖ ^ 2) * (vl u).val x) * f.val y
  simp only [← mul_assoc, integral_mul_const]; congr 1
  --> ⊢ ∫ (a : Space), (vl u).val (t • a + y) * nn 1 (‖a‖ ^ 2) = ∫ (x : Space), …
  have := Measure.integral_comp_smul_of_nonneg volume (fun x : Space => t ^ 3 * (nn (t ^ 2) (‖x‖ ^ 2) * (vl u).1 (x + y))) t (hR := ht.le)
  --> this : ∫ (x : Space), t ^ 3 * (nn (t ^ 2) (‖t • x‖ ^ 2) * (vl u).val (t • x + y)) = (t ^ Module.finrank ℝ Space)⁻¹ • ∫ (x : Space), t ^ 3 * (nn (t ^ 2) (‖x‖ ^ 2) * (vl u).val (x + y))
  rw [← integral_add_right_eq_self (fun x => nn (t ^ 2) (‖x - y‖ ^ 2) * (vl u).1 x) y]
  --> ⊢ … = ∫ (x : Space), nn (t ^ 2) (‖x + y - y‖ ^ 2) * (vl u).val (x + y) ∂volume
  refine Eq.trans ?_ (this.trans ?_)
  --> ⊢ … = ∫ (x : Space), t ^ 3 * (nn (t ^ 2) (‖t • x‖ ^ 2) * (vl u).val (t • x + y))
  · congr 1; ext x
    --> x : Space
    --> ⊢ (vl u).val (t • x + y) * nn 1 (‖x‖ ^ 2) = t ^ 3 * (nn (t ^ 2) (‖t • x‖ ^ 2) * (vl u).val (t • x + y))
    have h2 := sqrt_pos.2 pi_pos
    --> h2 : 0 < √π
    rw [nn_eq one_pos, nn_eq (by positivity), norm_smul, Real.norm_of_nonneg ht.le, mul_one, sqrt_mul pi_pos.le, sqrt_sq ht.le]; /-> ⊢ (vl u).val (t • x + y) * (rexp (-‖x‖ ^ 2 / 1) / √π ^ 3) = t ^ 3 * (rexp (-(t * ‖x‖) ^ 2 / t ^ 2) / (√π * t) ^ 3 * (vl u).val (t • x + y)) -/ field_simp
  --> ⊢ (t ^ Module.finrank ℝ Space)⁻¹ • ∫ (x : Space), t ^ 3 * (nn (t ^ 2) (‖x‖ ^ 2) * (vl u).val (x + y)) = …
  · simp [integral_const_mul, ht.ne']
lemma gk_le {b : ℝ} (hb : 0 < b) (f : O) : gk b f f ≤ dot f f := by
  have h1 : HI (fun x : Space => nn b (‖x‖ ^ 2)) 1 := by simpa using nn_hi hb 0
  let e : Space × Space ≃ᵐ Space × Space := ⟨⟨fun p => (p.1 - p.2, p.2), fun p => (p.1 + p.2, p.2), fun p => by simp, fun p => by simp⟩,
    by simp only [Equiv.coe_fn_mk]; fun_prop, by simp only [Equiv.coe_fn_symm_mk]; /-> ⊢ Measurable fun p => (p.1 + p.2, p.2) -/ fun_prop⟩
  have h2 := (h1.prod (dot_hi f f)).mp (e := e) (measurePreserving_sub_prod volume volume)
  --> h2 : HI (fun x => nn b (‖(e x).1‖ ^ 2) * (f.val (e x).2 * f.val (e x).2)) (1 * (dot f) f)
  have := ((J2_hi (ker_gk hb) f f).cmul 2).le (h2.add (h2.mp (e := MeasurableEquiv.prodComm) Measure.measurePreserving_swap)) fun p => by
    --> p : Space × Space
    --> ⊢ 2 * (nn b (‖p.1 - p.2‖ ^ 2) * (f.val p.1 * f.val p.2)) ≤ nn b (‖(e p).1‖ ^ 2) * (f.val (e p).2 * f.val (e p).2) + nn b (‖(e (MeasurableEquiv.prodComm p)).1‖ ^ 2) * (f.val (e (MeasurableEquiv.prodComm p)).2 * f.val (e (MeasurableEquiv.prodComm p)).2)
    show _ ≤ nn b (‖p.1 - p.2‖ ^ 2) * (f.1 p.2 * f.1 p.2) + nn b (‖p.2 - p.1‖ ^ 2) * (f.1 p.1 * f.1 p.1)
    --> ⊢ … ≤ nn b (‖p.1 - p.2‖ ^ 2) * (f.val p.2 * f.val p.2) + nn b (‖p.2 - p.1‖ ^ 2) * (f.val p.1 * f.val p.1)
    rw [norm_sub_rev p.2]
    --> ⊢ … ≤ … + nn b (‖p.1 - p.2‖ ^ 2) * (f.val p.1 * f.val p.1)
    nlinarith [mul_nonneg (nn_pos hb (‖p.1 - p.2‖ ^ 2)).le (sq_nonneg (f.1 p.1 - f.1 p.2))]
  --> this : 2 * ((J2 fun r => nn b (r ^ 2)) f) f ≤ 1 * (dot f) f + 1 * (dot f) f
  unfold gk; /-> ⊢ ((J2 fun r => nn b (r ^ 2)) f) f ≤ (dot f) f -/ linarith

def Bf (e : ℝ) (n : ℕ) (b c : ℕ → ℝ) : O →ₗ[ℝ] O →ₗ[ℝ] ℝ := e • dot + ∑ k ∈ range n, c k • gk (b k)
lemma Bf_eq (e n b c f g) : Bf e n b c f g = e * dot f g + ∑ k ∈ range n, c k * gk (b k) f g := by simp [Bf]
def Af (k : ℝ) : H1 →ₗ[ℝ] H1 →ₗ[ℝ] ℝ := kin + k • dot.compl₁₂ vl vl
lemma Af_eq (k u v) : Af k u v = kin u v + k * dot (vl u) (vl v) := rfl
lemma Af_ps {k : ℝ} (h : 0 < k) : PS (Af k) := ⟨fun u v => by rw [Af_eq, Af_eq, kin_ps.cm, dot_cm], fun u => add_nonneg (kin_ps.nn u) (mul_nonneg h.le (dot_nn _))⟩
theorem dual {e ka : ℝ} {n : ℕ} {b c : ℕ → ℝ} (he : 0 < e) (hk : 0 < ka) (hb : ∀ k < n, 0 < b k ∧ 0 < c k)
    (h : ∀ q, 0 ≤ q → 1 ≤ (q / 2 + ka) * (e + ∑ k ∈ range n, c k * exp (-(b k / 4) * q))) (f : O) (u : H1) :
    2 * dot f (vl u) ≤ Af ka u u + Bf e n b c f f := by
  rw [dot_cm]
  --> ⊢ 2 * (dot (vl u)) f ≤ ((Af ka) u) u + ((Bf e n b c) f) f
  refine le_of_tendsto ((gk_lim f u).const_mul 2) (eventually_nhdsWithin_of_forall fun t (ht : 0 < t) => ?_)
  --> t : ℝ;  ht : 0 < t  ⊢ 2 * ((gk (t ^ 2)) (vl u)) f ≤ ((Af ka) u) u + ((Bf e n b c) f) f
  have ht : 0 < t ^ 2 := by positivity
  have := ((gk_fourier ht (vl u) f).cmul 2).le ((((HI.sum univ fun k _ => gk_fourier ht (dv k u) (dv k u)).cmul (1 / 2)).add ((gk_fourier ht (vl u) (vl u)).cmul ka)).add
    (((gk_fourier ht f f).cmul e).add (HI.sum (range n) fun k hk => (gk_fourier (hb k (mem_range.1 hk)).1 f f).cmul (c k)))) fun p => ?_
  --> this : 2 * ((gk (t ^ 2)) (vl u)) f ≤ 1 / 2 * ∑ i, ((gk (t ^ 2)) ((dv i) u)) ((dv i) u) + ka * ((gk (t ^ 2)) (vl u)) (vl u) + (e * ((gk (t ^ 2)) f) f + ∑ i ∈ range n, c i * ((gk (b i)) f) f)
  · refine this.trans ?_
    --> ⊢ 1 / 2 * ∑ i, ((gk (t ^ 2)) ((dv i) u)) ((dv i) u) + ka * ((gk (t ^ 2)) (vl u)) (vl u) + (e * ((gk (t ^ 2)) f) f + ∑ i ∈ range n, c i * ((gk (b i)) f) f) ≤ ((Af ka) u) u + ((Bf e n b c) f) f
    rw [Af_eq, Bf_eq, kin_eq]
    --> ⊢ … ≤ 1 / 2 * ∑ k, (dot ((dv k) u)) ((dv k) u) + ka * (dot (vl u)) (vl u) + (e * (dot f) f + ∑ k ∈ range n, c k * ((gk (b k)) f) f)
    gcongr <;> exact gk_le ht _
  --> p : Space  ⊢ (long)
  · simp only [fc_dv u _ p 0 (π / 2) (-1) (by simp [cos_add_pi_div_two]), fc_dv u _ p (π / 2) 0 1 (by simp [sin_add_pi_div_two]), Fin.sum_univ_three]
    have h1 := h (‖p‖ ^ 2) (by positivity)
    --> h1 : 1 ≤ (‖p‖ ^ 2 / 2 + ka) * (e + ∑ k ∈ range n, c k * rexp (-(b k / 4) * ‖p‖ ^ 2))  ⊢ (long)
    have s0 : 0 ≤ ∑ k ∈ range n, c k * exp (-(b k / 4) * ‖p‖ ^ 2) := sum_nonneg fun k hk => by have := (hb k (mem_range.1 hk)).2; /-> k : ℕ;  hk : k ∈ range n;  this : 0 < c k  ⊢ 0 ≤ c k * rexp (-(b k / 4) * ‖p‖ ^ 2) -/ positivity
    have E1 : exp (-(t ^ 2 / 4) * ‖p‖ ^ 2) ≤ 1 := by rw [exp_le_one_iff, neg_mul, neg_nonpos]; /-> ⊢ 0 ≤ t ^ 2 / 4 * ‖p‖ ^ 2 -/ positivity
    have E0 := exp_pos (-(t ^ 2 / 4) * ‖p‖ ^ 2)
    --> E0 : 0 < rexp (-(t ^ 2 / 4) * ‖p‖ ^ 2)  ⊢ (long)
    have K0 : 0 < (2 * π)⁻¹ ^ 3 := by positivity
    generalize fc 0 f p = a1; generalize fc (π / 2) f p = a2; generalize fc 0 (vl u) p = x1; generalize fc (π / 2) (vl u) p = x2
    --> a1 a2 x1 x2 : ℝ  ⊢ (long)
    generalize (2 * π)⁻¹ ^ 3 = K at *; generalize exp (-(t ^ 2 / 4) * ‖p‖ ^ 2) = E at *
    --> K : ℝ;  K0 : 0 < K;  E : ℝ;  E1 : E ≤ 1;  E0 : 0 < E  ⊢ (long)
    rw [show ∑ k ∈ range n, c k * (K * exp (-(b k / 4) * ‖p‖ ^ 2) * (a1 * a1 + a2 * a2)) = K * (a1 ^ 2 + a2 ^ 2) * ∑ k ∈ range n, c k * exp (-(b k / 4) * ‖p‖ ^ 2) by
      rw [mul_sum]; /-> ⊢ … = ∑ i ∈ range n, K * (a1 ^ 2 + a2 ^ 2) * (c i * rexp (-(b i / 4) * ‖p‖ ^ 2)) -/ exact sum_congr rfl fun _ _ => by ring]
    generalize ∑ k ∈ range n, c k * exp (-(b k / 4) * ‖p‖ ^ 2) = S at *
    --> S : ℝ;  h1 : 1 ≤ (‖p‖ ^ 2 / 2 + ka) * (e + S);  s0 : 0 ≤ S  ⊢ (long)
    have A0 : 0 < ‖p‖ ^ 2 / 2 + ka := by positivity
    have key (x a : ℝ) : 2 * x * a ≤ (‖p‖ ^ 2 / 2 + ka) * x ^ 2 + (e + S) * a ^ 2 :=
      le_of_mul_le_mul_left (by nlinarith [sq_nonneg ((‖p‖ ^ 2 / 2 + ka) * x - a), mul_le_mul_of_nonneg_right h1 (sq_nonneg a)]) A0
    have k1 := mul_le_mul_of_nonneg_left (add_le_add (key x1 a1) (key x2 a2)) (mul_pos K0 E0).le
    --> k1 : K * E * (2 * x1 * a1 + 2 * x2 * a2) ≤ K * E * ((‖p‖ ^ 2 / 2 + ka) * x1 ^ 2 + (e + S) * a1 ^ 2 + ((‖p‖ ^ 2 / 2 + ka) * x2 ^ 2 + (e + S) * a2 ^ 2))
    --> ⊢ (long)
    have k2 := mul_le_mul_of_nonneg_left E1 (by positivity : 0 ≤ K * (a1 ^ 2 + a2 ^ 2) * S)
    --> k2 : K * (a1 ^ 2 + a2 ^ 2) * S * E ≤ K * (a1 ^ 2 + a2 ^ 2) * S * 1  ⊢ (long)
    rw [nsq] at k1; /-> k1 : K * E * (2 * x1 * a1 + 2 * x2 * a2) ≤ K * E * (((p.ofLp 0 ^ 2 + p.ofLp 1 ^ 2 + p.ofLp 2 ^ 2) / 2 + ka) * x1 ^ 2 + (e + S) * a1 ^ 2 + (((p.ofLp 0 ^ 2 + p.ofLp 1 ^ 2 + p.ofLp 2 ^ 2) / 2 + ka) * x2 ^ 2 + (e + S) * a2 ^ 2))  ⊢ (long) -/ linarith

def Poin {X : Type} [MeasurableSpace X] (μ : Measure X) (f g : X → ℝ) : Prop := ∫ x, f x ^ 2 ∂μ ≤ (∫ x, f x ∂μ) ^ 2 / μ.real Set.univ + ∫ x, g x ∂μ
lemma var_eq {X : Type} [MeasurableSpace X] (μ : Measure X) [IsFiniteMeasure μ] {f : X → ℝ} (hf : BM f) (h : 0 < μ.real Set.univ) :
    ∫ x, (f x - (∫ x, f x ∂μ) / μ.real Set.univ) ^ 2 ∂μ = ∫ x, f x ^ 2 ∂μ - (∫ x, f x ∂μ) ^ 2 / μ.real Set.univ := by
  simp only [sub_sq]
  --> ⊢ ∫ (x : X), f x ^ 2 - 2 * f x * ((∫ (x : X), f x ∂μ) / μ.real Set.univ) + ((∫ (x : X), f x ∂μ) / μ.real Set.univ) ^ 2 ∂μ = …
  rw [integral_add ((hf.sq.sub (((BM.const 2).mul hf).mul (BM.const _))).int μ) (integrable_const _), integral_sub (hf.sq.int μ) ((((BM.const 2).mul hf).mul (BM.const _)).int μ),
    integral_mul_const, integral_const_mul, integral_const, smul_eq_mul]
  --> ⊢ ∫ (a : X), f a ^ 2 ∂μ - (2 * ∫ (a : X), f a ∂μ) * … + μ.real Set.univ * … = …
  field_simp; /-> ⊢ (∫ (a : X), f a ^ 2 ∂μ) * μ.real Set.univ - 2 * (∫ (a : X), f a ∂μ) ^ 2 + (∫ (a : X), f a ∂μ) ^ 2 = (∫ (a : X), f a ^ 2 ∂μ) * μ.real Set.univ - (∫ (a : X), f a ∂μ) ^ 2 -/ ring
lemma BM.intg {X Y : Type} [MeasurableSpace X] [MeasurableSpace Y] (ν : Measure Y) [IsFiniteMeasure ν] {f : X × Y → ℝ} (h : BM f) : BM fun x => ∫ y, f (x, y) ∂ν := by
  obtain ⟨C, hC⟩ := h.2
  --> C : ℝ;  hC : ∀ (x : X × Y), |f x| ≤ C
  exact ⟨h.1.stronglyMeasurable.integral_prod_right'.measurable, C * ν.real Set.univ, fun x => norm_integral_le_of_norm_le_const (μ := ν) (f := fun y => f (x, y)) (ae_of_all _ fun y => hC (x, y))⟩
lemma Poin.prod {X Y : Type} [MeasurableSpace X] [MeasurableSpace Y] {μ : Measure X} {ν : Measure Y} [IsFiniteMeasure μ] [IsFiniteMeasure ν]
    (m0 : 0 < μ.real Set.univ) (n0 : 0 < ν.real Set.univ) {f g h : X × Y → ℝ} (bf : BM f) (bg : BM g) (bh : BM h)
    (h1 : ∀ y, Poin μ (fun x => f (x, y)) fun x => g (x, y)) (h2 : ∀ x, Poin ν (fun y => f (x, y)) fun y => h (x, y)) : Poin (μ.prod ν) f fun p => g p + h p := by
  have bA := bf.intg ν
  --> bA : BM fun x => ∫ (y : Y), f (x, y) ∂ν
  have bB := (bf.comp measurable_swap).intg μ
  --> bB : BM fun x => ∫ (y : X), f (x, y).swap ∂μ
  have dv {Z : Type} [MeasurableSpace Z] {k : Z → ℝ} (h : BM k) (c : ℝ) : BM fun x => k x / c := h.mul (BM.const c⁻¹)
  have bd := bf.sub ((dv bB (μ.real Set.univ)).comp measurable_snd)
  --> bd : BM fun x => f x - (∫ (y : X), f (x.2, y).swap ∂μ) / μ.real Set.univ
  have s1 := integral_mono ((bf.sq.intg ν).int μ) (((dv bA.sq _).add (bh.intg ν)).int μ) h2
  --> s1 : ∫ (x : X), ∫ (y : Y), f (x, y) ^ 2 ∂ν ∂μ ≤ ∫ (x : X), (∫ (y : Y), f (x, y) ∂ν) ^ 2 / ν.real Set.univ + ∫ (y : Y), h (x, y) ∂ν ∂μ
  rw [integral_add ((dv bA.sq _).int μ) ((bh.intg ν).int μ), integral_div, ← integral_prod _ (bh.int _), ← integral_prod (fun p => f p ^ 2) (bf.sq.int _)] at s1
  --> s1 : ∫ (z : X × Y), f z ^ 2 ∂μ.prod ν ≤ (∫ (a : X), (∫ (y : Y), f (a, y) ∂ν) ^ 2 ∂μ) / ν.real Set.univ + ∫ (z : X × Y), h z ∂μ.prod ν
  have s2 := integral_mono ((dv (bd.intg ν).sq (ν.real Set.univ)).int μ) ((bd.sq.intg ν).int μ) fun x =>
    sub_nonneg.1 ((integral_nonneg fun _ => sq_nonneg _).trans_eq (var_eq ν (bd.comp (measurable_prodMk_left (x := x))) n0))
  --> s2 : ∫ (x : X), (∫ (y : Y), f (x, y) - (∫ (y_1 : X), f ((x, y).2, y_1).swap ∂μ) / μ.real Set.univ ∂ν) ^ 2 / ν.real Set.univ ∂μ ≤ ∫ (x : X), ∫ (y : Y), (f (x, y) - (∫ (y_1 : X), f ((x, y).2, y_1).swap ∂μ) / μ.real Set.univ) ^ 2 ∂ν ∂μ
  have s3 := integral_mono (((bd.sq.comp measurable_swap).intg μ).int ν) (((bg.comp measurable_swap).intg μ).int ν) fun y =>
    (var_eq μ (bf.comp (measurable_prodMk_right (y := y))) m0).trans_le (sub_le_iff_le_add'.2 (h1 y))
  --> s3 : ∫ (x : Y), ∫ (y : X), (f (x, y).swap - (∫ (y_1 : X), f ((x, y).swap.2, y_1).swap ∂μ) / μ.real Set.univ) ^ 2 ∂μ ∂ν ≤ ∫ (x : Y), ∫ (y : X), g (x, y).swap ∂μ ∂ν
  have s4 := integral_integral_swap (μ := μ) (ν := ν) (f := fun x y => (f (x, y) - (∫ x, f (x, y) ∂μ) / μ.real Set.univ) ^ 2) (bd.sq.int _)
  --> s4 : ∫ (x : X), ∫ (y : Y), (f (x, y) - (∫ (x : X), f (x, y) ∂μ) / μ.real Set.univ) ^ 2 ∂ν ∂μ = ∫ (y : Y), ∫ (x : X), (f (x, y) - (∫ (x : X), f (x, y) ∂μ) / μ.real Set.univ) ^ 2 ∂μ ∂ν
  have e (x : X) : ∫ y, f (x, y) - (∫ x, f (x, y) ∂μ) / μ.real Set.univ ∂ν = ∫ y, f (x, y) ∂ν - (∫ x, ∫ y, f (x, y) ∂ν ∂μ) / μ.real Set.univ := by
    refine (integral_sub ((bf.comp measurable_prodMk_left).int ν) ((dv bB _).int ν)).trans ?_
    --> ⊢ ∫ (a : Y), f (x, a) ∂ν - ∫ (a : Y), (∫ (y : X), f (a, y).swap ∂μ) / μ.real Set.univ ∂ν = …
    rw [integral_div, integral_integral_swap (μ := μ) (ν := ν) (f := fun x y => f (x, y)) (bf.int _)]; /-> ⊢ ∫ (a : Y), f (x, a) ∂ν - (∫ (a : Y), ∫ (y : X), f (a, y).swap ∂μ ∂ν) / μ.real Set.univ = ∫ (y : Y), f (x, y) ∂ν - (∫ (y : Y), ∫ (x : X), f (x, y) ∂μ ∂ν) / μ.real Set.univ -/ rfl
  simp only [Prod.swap_prod_mk] at s2 s3
  --> s2 : ∫ (x : X), (∫ (y : Y), f (x, y) - (∫ (y_1 : X), f (y_1, y) ∂μ) / μ.real Set.univ ∂ν) ^ 2 / ν.real Set.univ ∂μ ≤ ∫ (x : X), ∫ (y : Y), (f (x, y) - (∫ (y_1 : X), f (y_1, y) ∂μ) / μ.real Set.univ) ^ 2 ∂ν ∂μ
  --> s3 : ∫ (x : Y), ∫ (y : X), (f (y, x) - (∫ (y : X), f (y, x) ∂μ) / μ.real Set.univ) ^ 2 ∂μ ∂ν ≤ ∫ (x : Y), ∫ (y : X), g (y, x) ∂μ ∂ν
  rw [integral_div] at s2
  --> s2 : (∫ (a : X), (∫ (y : Y), f (a, y) - … ∂ν) ^ 2 ∂μ) / ν.real Set.univ ≤ …
  simp only [e, var_eq μ bA m0] at s2
  --> s2 : (∫ (x : X), (∫ (y : Y), f (x, y) ∂ν) ^ 2 ∂μ - (∫ (x : X), ∫ (y : Y), f (x, y) ∂ν ∂μ) ^ 2 / μ.real Set.univ) / ν.real Set.univ ≤ …
  rw [← integral_prod_symm _ (bg.int _)] at s3
  --> s3 : … ≤ ∫ (z : X × Y), g z ∂μ.prod ν
  rw [← integral_prod _ (bf.int _), sub_div, div_div] at s2
  --> s2 : (∫ (x : X), (∫ (y : Y), f (x, y) ∂ν) ^ 2 ∂μ) / ν.real Set.univ - (∫ (z : X × Y), f z ∂μ.prod ν) ^ 2 / (μ.real Set.univ * ν.real Set.univ) ≤ …
  rw [Poin, integral_add (bg.int _) (bh.int _), ← Set.univ_prod_univ, measureReal_prod_prod]
  --> ⊢ ∫ (x : X × Y), f x ^ 2 ∂μ.prod ν ≤ (∫ (x : X × Y), f x ∂μ.prod ν) ^ 2 / (μ.real Set.univ * ν.real Set.univ) + (∫ (a : X × Y), g a ∂μ.prod ν + ∫ (a : X × Y), h a ∂μ.prod ν)
  linarith
lemma poin1 {a b k : ℝ} (ab : a < b) (k0 : 0 < k) (hk : k * (b - a) < π) {f g : ℝ → ℝ} (bf : BM f) (bg : BM g) (hd : ∀ t, HasDerivAt f (g t) t) :
    Poin (volume.restrict (Set.Ioc a b)) f fun t => 1 / k ^ 2 * g t ^ 2 := by
  have m0 : (volume.restrict (Set.Ioc a b)).real Set.univ = b - a := by simp [ab.le]
  have ba := sub_pos.2 ab
  --> ba : 0 < b - a
  have cf : Continuous f := continuous_iff_continuousAt.2 fun t => (hd t).continuousAt
  rw [Poin, ← sub_le_iff_le_add', ← var_eq _ bf (by rwa [m0]), m0, ← intervalIntegral.integral_of_le (f := f) ab.le]
  --> ⊢ ∫ (x : ℝ) in Set.Ioc a b, (f x - (∫ (x : ℝ) in a..b, f x) / (b - a)) ^ 2 ∂volume ≤ ∫ (x : ℝ) in Set.Ioc a b, 1 / k ^ 2 * g x ^ 2
  set m := (∫ x in a..b, f x) / (b - a) with hm
  --> ⊢ ∫ (x : ℝ) in Set.Ioc a b, (f x - m) ^ 2 ∂volume ≤ ∫ (x : ℝ) in Set.Ioc a b, 1 / k ^ 2 * g x ^ 2
  have dF (t : ℝ) := ((by fun_prop : Continuous fun t => f t - m).integral_hasStrictDerivAt a t).hasDerivAt
  --> dF : ∀ (t : ℝ), HasDerivAt (fun u => ∫ (x : ℝ) in a..u, f x - m) (f t - m) t
  have cs (t : ℝ) (ht : t ∈ Set.Icc a b) : cos (k * (t - (a + b) / 2)) ≠ 0 := (cos_pos_of_mem_Ioo ⟨by nlinarith [ht.1], by nlinarith [ht.2]⟩).ne'
  have dP (t : ℝ) (ht : t ∈ Set.Icc a b) := ((((hasDerivAt_tan (cs t ht)).comp t (((hasDerivAt_id' t).sub_const _).const_mul k)).const_mul k).mul ((dF t).mul (dF t))).add (((dF t).mul ((hd t).sub_const m)).const_mul 2)
  have i1 := (bf.sub (BM.const m)).sq; have i2 := (BM.const (1 / k ^ 2)).mul bg.sq
  --> i1 : BM fun x => (f x - m) ^ 2;  i2 : BM fun x => 1 / k ^ 2 * g x ^ 2
  have := intervalIntegral.integral_le_sub_of_hasDeriv_right_of_le ab.le (fun t ht => (dP t ht).continuousAt.continuousWithinAt) (fun t ht => (dP t (Set.Ioo_subset_Icc_self ht)).hasDerivWithinAt)
    ((i1.sub i2).int _) fun t ht => by
      --> t : ℝ;  ht : t ∈ Set.Ioo a b
      --> ⊢ (f t - m) ^ 2 - 1 / k ^ 2 * g t ^ 2 ≤ k * (1 / cos (k * (t - (a + b) / 2)) ^ 2 * (k * 1)) * ((fun u => ∫ (x : ℝ) in a..u, f x - m) * fun u => ∫ (x : ℝ) in a..u, f x - m) t + k * (tan ∘ fun y => k * (y - (a + b) / 2)) t * (((f t - m) * ∫ (x : ℝ) in a..t, f x - m) + (∫ (x : ℝ) in a..t, f x - m) * (f t - m)) + 2 * ((f t - m) * (f t - m) + (∫ (x : ℝ) in a..t, f x - m) * g t)
      simp only [Pi.mul_apply, Function.comp_apply]
      --> ⊢ (f t - m) ^ 2 - 1 / k ^ 2 * g t ^ 2 ≤ … * ((∫ (x : ℝ) in a..t, f x - m) * ∫ (x : ℝ) in a..t, f x - m) + k * tan (k * (t - (a + b) / 2)) * … + …
      rw [← inv_one_add_tan_sq (cs t (Set.Ioo_subset_Icc_self ht)), one_div _⁻¹, inv_inv]
      --> ⊢ (f t - m) ^ 2 - 1 / k ^ 2 * g t ^ 2 ≤ k * ((1 + tan (k * (t - (a + b) / 2)) ^ 2) * (k * 1)) * … + … + …
      generalize tan _ = T; generalize ∫ x in a..t, f x - m = F
      --> T F : ℝ
      --> ⊢ (f t - m) ^ 2 - 1 / k ^ 2 * g t ^ 2 ≤ k * ((1 + T ^ 2) * (k * 1)) * (F * F) + k * T * ((f t - m) * F + F * (f t - m)) + 2 * ((f t - m) * (f t - m) + F * g t)
      have : 0 ≤ k ^ 2 * F ^ 2 + 2 * F * g t + 1 / k ^ 2 * g t ^ 2 := (sq_nonneg (k * F + g t / k)).trans_eq (by field_simp; /-> ⊢ (k ^ 2 * F + g t) ^ 2 = k ^ 2 * F * (k ^ 2 * F + g t * 2) + g t ^ 2 -/ ring)
      nlinarith [sq_nonneg (k * T * F + (f t - m))]
  have z : ∫ x in a..b, f x - m = 0 := by
    rw [intervalIntegral.integral_sub (cf.intervalIntegrable _ _) intervalIntegrable_const, intervalIntegral.integral_const, hm, smul_eq_mul]; field_simp; /-> ⊢ (∫ (x : ℝ) in a..b, f x) * (1 - 1) = 0 -/ ring
  simp only [Pi.add_apply, Pi.mul_apply, z, intervalIntegral.integral_same] at this
  --> this : ∫ (y : ℝ) in a..b, (f y - m) ^ 2 - 1 / k ^ 2 * g y ^ 2 ≤ k * (tan ∘ fun y => k * (y - (a + b) / 2)) b * (0 * 0) + 2 * (0 * (f b - m)) - (k * (tan ∘ fun y => k * (y - (a + b) / 2)) a * (0 * 0) + 2 * (0 * (f a - m)))
  rw [intervalIntegral.integral_of_le ab.le, integral_sub (i1.int _) (i2.int _)] at this
  --> this : ∫ (a : ℝ) in Set.Ioc a b, (f a - m) ^ 2 ∂volume - ∫ (a : ℝ) in Set.Ioc a b, 1 / k ^ 2 * g a ^ 2 ∂volume ≤ …
  linarith

def InB (lo hi : ℕ → ℝ) (x : Space) : Prop := ∀ k : Fin 3, lo k < x k ∧ x k ≤ hi k
open Classical in
def box (lo hi : ℕ → ℝ) : O := ⟨fun x => if InB lo hi x then 1 else 0, Measurable.ite (by unfold InB; measurability) measurable_const measurable_const,
  exp √(∑ k : Fin 3, (lo k ^ 2 + hi k ^ 2)), fun x => by
    --> ⊢ |(fun x => if InB lo hi x then 1 else 0) x| ≤ rexp √(∑ k, (lo ↑k ^ 2 + hi ↑k ^ 2)) * wt x
    simp only [wt_sp, ← exp_add]; split_ifs with h
    --> h : InB lo hi x  ⊢ |1| ≤ rexp (√(∑ k, (lo ↑k ^ 2 + hi ↑k ^ 2)) + -‖x‖)
    · rw [abs_one, one_le_exp_iff, ← sub_eq_add_neg, sub_nonneg, EuclideanSpace.norm_eq]
      --> ⊢ √(∑ i, ‖x.ofLp i‖ ^ 2) ≤ √(∑ k, (lo ↑k ^ 2 + hi ↑k ^ 2))
      gcongr with k
      --> k : Fin 3;  a✝ : k ∈ univ  ⊢ ‖x.ofLp k‖ ^ 2 ≤ lo ↑k ^ 2 + hi ↑k ^ 2
      rw [norm_eq_abs, sq_abs]; /-> ⊢ x.ofLp k ^ 2 ≤ lo ↑k ^ 2 + hi ↑k ^ 2 -/ rcases le_total 0 (x k) with g | g <;> nlinarith [h k, (h k).1, (h k).2, sq_nonneg (lo k), sq_nonneg (hi k)]
    --> h : ¬InB lo hi x  ⊢ |0| ≤ rexp (√(∑ k, (lo ↑k ^ 2 + hi ↑k ^ 2)) + -‖x‖)
    · rw [abs_zero]; /-> ⊢ 0 ≤ rexp (√(∑ k, (lo ↑k ^ 2 + hi ↑k ^ 2)) + -‖x‖) -/ positivity⟩
open Classical in
lemma box_ap (lo hi x) : (box lo hi).1 x = if InB lo hi x then 1 else 0 := rfl
lemma box_int (lo hi : ℕ → ℝ) (F : Space → ℝ) : ∫ x, (box lo hi).1 x * F x =
    ∫ p, F (e3 p) ∂((volume.restrict (Set.Ioc (lo 0) (hi 0))).prod ((volume.restrict (Set.Ioc (lo 1) (hi 1))).prod (volume.restrict (Set.Ioc (lo 2) (hi 2))))) := by
  rw [Measure.prod_restrict, Measure.prod_restrict, ← integral_indicator (by measurability), ← e3_mp.integral_comp']
  --> ⊢ ∫ (x : ℝ × ℝ × ℝ), (box lo hi).val (e3 x) * F (e3 x) ∂volume = ∫ (x : ℝ × ℝ × ℝ), (Set.Ioc (lo 0) (hi 0) ×ˢ Set.Ioc (lo 1) (hi 1) ×ˢ Set.Ioc (lo 2) (hi 2)).indicator (fun p => F (e3 p)) x ∂volume.prod (volume.prod volume)
  congr 1; ext p
  --> p : ℝ × ℝ × ℝ  ⊢ (box lo hi).val (e3 p) * F (e3 p) = … (fun p => F (e3 p)) p
  simp only [box_ap, Set.indicator, ite_mul, one_mul, zero_mul]
  --> ⊢ (if InB lo hi (e3 p) then F (e3 p) else 0) = if p ∈ Set.Ioc (lo 0) (hi 0) ×ˢ … then F (e3 p) else 0
  congr 1
  --> ⊢ InB lo hi (e3 p) = (p ∈ Set.Ioc (lo 0) (hi 0) ×ˢ Set.Ioc (lo 1) (hi 1) ×ˢ Set.Ioc (lo 2) (hi 2))
  simp [InB, Fin.forall_fin_succ, e3_ap]
theorem poin3 {lo hi : ℕ → ℝ} {k : ℝ} (k0 : 0 < k) (h : ∀ j < 3, lo j < hi j ∧ k * (hi j - lo j) < π) (u : H1) :
    wip (box lo hi).1 (vl u) (vl u) ≤ dot (box lo hi) (vl u) ^ 2 / (∏ j ∈ range 3, (hi j - lo j)) + 1 / k ^ 2 * ∑ j, wip (box lo hi).1 (dv j u) (dv j u) := by
  have m (j : ℕ) (hj : j < 3) : (volume.restrict (Set.Ioc (lo j) (hi j))).real Set.univ = hi j - lo j := by simp [(h j hj).1.le]
  have p (j : ℕ) (hj : j < 3) := (sub_pos.2 (h j hj).1).trans_eq (m j hj).symm
  --> p : ∀ j < 3, 0 < (volume.restrict (Set.Ioc (lo j) (hi j))).real Set.univ
  have bf := (dbm (vl u)).comp e3.measurable
  --> bf : BM fun x => (vl u).val (e3 x)
  have bd (j : Fin 3) := (dbm (dv j u)).comp e3.measurable
  --> bd : ∀ (j : Fin 3), BM fun x => ((dv j) u).val (e3 x)
  have bg (j : Fin 3) := (BM.const (1 / k ^ 2)).mul (bd j).sq
  --> bg : ∀ (j : Fin 3), BM fun x => 1 / k ^ 2 * ((dv j) u).val (e3 x) ^ 2
  have one (j : Fin 3) (c : ℝ → ℝ × ℝ × ℝ) (mc : Measurable c) (hc : ∀ t s, e3 (c t) + (s - t) • ee j = e3 (c s)) :=
    poin1 (h j j.2).1 k0 (h j j.2).2 (bf.comp mc) ((bd j).comp mc) fun t => by
      --> j : Fin 3;  c : ℝ → ℝ × ℝ × ℝ;  mc : Measurable c
      --> hc : ∀ (t s : ℝ), e3 (c t) + (s - t) • ee j = e3 (c s);  t : ℝ
      --> ⊢ HasDerivAt (fun x => (vl u).val (e3 (c x))) (((dv j) u).val (e3 (c t))) t
      simpa only [hc] using HasDerivAt.comp_sub_const t t (f := fun s : ℝ => (vl u).1 (e3 (c t) + s • ee j)) (by rw [sub_self]; /-> ⊢ HasDerivAt (fun s => (vl u).val (e3 (c t) + s • ee j)) (((dv j) u).val (e3 (c t))) 0 -/ exact h1_der u j _)
  --> one : ∀ (j : Fin 3) (c : ℝ → ℝ × ℝ × ℝ), Measurable c → (∀ (t s : ℝ), e3 (c t) + (s - t) • ee j = e3 (c s)) → Poin (volume.restrict (Set.Ioc (lo ↑j) (hi ↑j))) (fun x => (vl u).val (e3 (c x))) fun t => 1 / k ^ 2 * ((dv j) u).val (e3 (c t)) ^ 2
  have := Poin.prod (ν := (volume.restrict (Set.Ioc (lo 1) (hi 1))).prod (volume.restrict (Set.Ioc (lo 2) (hi 2)))) (p 0 (by omega)) (by rw [← Set.univ_prod_univ, measureReal_prod_prod]; exact mul_pos (p 1 (by omega)) (p 2 (by omega))) bf (bg 0) ((bg 1).add (bg 2))
    (fun y => one 0 (fun t => (t, y)) (by fun_prop) fun t s => by ext i; fin_cases i <;> simp [e3_ap, ee]) fun x =>
      Poin.prod (p 1 (by omega)) (p 2 (by omega)) (bf.comp measurable_prodMk_left) ((bg 1).comp measurable_prodMk_left) ((bg 2).comp measurable_prodMk_left)
        (fun z => one 1 (fun t => (x, t, z)) (by fun_prop) fun t s => by ext i; /-> x z t s : ℝ;  i : Fin 3  ⊢ (e3 (x, t, z) + (s - t) • ee 1).ofLp i = (e3 (x, s, z)).ofLp i -/ fin_cases i <;> simp [e3_ap, ee])
        (fun y => one 2 (fun t => (x, y, t)) (by fun_prop) fun t s => by ext i; /-> x y t s : ℝ;  i : Fin 3  ⊢ (e3 (x, y, t) + (s - t) • ee 2).ofLp i = (e3 (x, y, s)).ofLp i -/ fin_cases i <;> simp [e3_ap, ee])
  --> this : Poin ((volume.restrict (Set.Ioc (lo 0) (hi 0))).prod ((volume.restrict (Set.Ioc (lo 1) (hi 1))).prod (volume.restrict (Set.Ioc (lo 2) (hi 2))))) (fun x => (vl u).val (e3 x)) fun p => 1 / k ^ 2 * ((dv 0) u).val (e3 p) ^ 2 + (1 / k ^ 2 * ((dv 1) u).val (e3 p) ^ 2 + 1 / k ^ 2 * ((dv 2) u).val (e3 p) ^ 2)
  rw [Poin, integral_add ((bg 0).int _) (((bg 1).add (bg 2)).int _), integral_add ((bg 1).int _) ((bg 2).int _)] at this
  simp only [← Set.univ_prod_univ, measureReal_prod_prod, m 0 (by omega), m 1 (by omega), m 2 (by omega), integral_const_mul] at this
  simp only [← ((dbm (box lo hi)).ker.hi _ _).2, dot_eq, box_int, Fin.sum_univ_three, prod_range_succ, prod_range_zero, ← pow_two, one_mul, mul_assoc]
  linarith

def n1 (s t : ℝ) : ℝ := exp (-(t ^ 2 / s)) / √(π * s)
lemma nn_n1 {s : ℝ} (h : 0 < s) (x : Space) : nn s (‖x‖ ^ 2) = n1 s (x 0) * (n1 s (x 1) * n1 s (x 2)) := by
  simp only [nn_eq h, nsq, n1, neg_add, add_div, exp_add, neg_div]; /-> ⊢ rexp (-(x.ofLp 0 ^ 2 / s)) * rexp (-(x.ofLp 1 ^ 2 / s)) * rexp (-(x.ofLp 2 ^ 2 / s)) / √(π * s) ^ 3 = rexp (-(x.ofLp 0 ^ 2 / s)) / √(π * s) * (rexp (-(x.ofLp 1 ^ 2 / s)) / √(π * s) * (rexp (-(x.ofLp 2 ^ 2 / s)) / √(π * s))) -/ ring
def E1 (s t : ℝ) : ℝ := erf (t / √s) / 2
def E2 (s t : ℝ) : ℝ := t * E1 s t + s / 2 * n1 s t
lemma E1_der {s : ℝ} (h : 0 < s) (t) : HasDerivAt (E1 s) (n1 s t) t :=
  (((erf_der _).comp t ((hasDerivAt_id' t).div_const √s)).div_const 2).congr_deriv (by rw [n1, div_pow, sq_sqrt h.le, sqrt_mul pi_pos.le]; ring)
lemma E2_der {s : ℝ} (h : 0 < s) (t) : HasDerivAt (E2 s) (E1 s t) t :=
  (((hasDerivAt_id' t).mul (E1_der h t)).add ((((hasDerivAt_pow 2 t).div_const s).neg.exp.div_const √(π * s)).const_mul (s / 2))).congr_deriv (by simp [n1]; field_simp; /-> ⊢ E1 s t * √(s * π) + t * rexp (-(t ^ 2 / s)) + -(t * rexp (-(t ^ 2 / s))) = E1 s t * √(s * π) -/ ring)
lemma box_prod (lo hi : ℕ → ℝ) (h : ∀ j < 3, lo j < hi j) (f g k : ℝ → ℝ) : ∫ x, (box lo hi).1 x * (f (x 0) * (g (x 1) * k (x 2))) =
    (∫ t in lo 0..hi 0, f t) * ((∫ t in lo 1..hi 1, g t) * ∫ t in lo 2..hi 2, k t) := by
  rw [box_int, intervalIntegral.integral_of_le (h 0 (by omega)).le, intervalIntegral.integral_of_le (h 1 (by omega)).le, intervalIntegral.integral_of_le (h 2 (by omega)).le,
    ← integral_prod_mul, ← integral_prod_mul]; /-> ⊢ ∫ (p : ℝ × ℝ × ℝ), f ((e3 p).ofLp 0) * (g ((e3 p).ofLp 1) * k ((e3 p).ofLp 2)) ∂(volume.restrict (Set.Ioc (lo 0) (hi 0))).prod ((volume.restrict (Set.Ioc (lo 1) (hi 1))).prod (volume.restrict (Set.Ioc (lo 2) (hi 2)))) = ∫ (z : ℝ × ℝ × ℝ), f z.1 * (g z.2.1 * k z.2.2) ∂(volume.restrict (Set.Ioc (lo 0) (hi 0))).prod ((volume.restrict (Set.Ioc (lo 1) (hi 1))).prod (volume.restrict (Set.Ioc (lo 2) (hi 2)))) -/ rfl
lemma box_nn {lo hi : ℕ → ℝ} (h : ∀ j < 3, lo j < hi j) {s : ℝ} (hs : 0 < s) (P : Space) : ∫ x, (box lo hi).1 x * nn s (‖x - P‖ ^ 2) =
    (E1 s (hi 0 - P 0) - E1 s (lo 0 - P 0)) * ((E1 s (hi 1 - P 1) - E1 s (lo 1 - P 1)) * (E1 s (hi 2 - P 2) - E1 s (lo 2 - P 2))) := by
  have e (a b c : ℝ) : ∫ t in a..b, n1 s (t - c) = E1 s (b - c) - E1 s (a - c) :=
    intervalIntegral.integral_eq_sub_of_hasDerivAt (fun t _ => (E1_der hs (t - c)).comp_sub_const t c) (Continuous.intervalIntegrable (by unfold n1; fun_prop) _ _)
  simp only [nn_n1 hs, ← e, PiLp.sub_apply]
  --> ⊢ ∫ (x : Space), (box lo hi).val x * (n1 s (x.ofLp 0 - P.ofLp 0) * (n1 s (x.ofLp 1 - P.ofLp 1) * n1 s (x.ofLp 2 - P.ofLp 2))) = (∫ (t : ℝ) in lo 0..hi 0, n1 s (t - P.ofLp 0)) * ((∫ (t : ℝ) in lo 1..hi 1, n1 s (t - P.ofLp 1)) * ∫ (t : ℝ) in lo 2..hi 2, n1 s (t - P.ofLp 2))
  exact box_prod lo hi h (fun t => n1 s (t - P 0)) (fun t => n1 s (t - P 1)) (fun t => n1 s (t - P 2))
lemma box_gk {lo hi lo' hi' : ℕ → ℝ} (h : ∀ j < 3, lo j < hi j) (h' : ∀ j < 3, lo' j < hi' j) {s : ℝ} (hs : 0 < s) :
    gk s (box lo hi) (box lo' hi') = ∏ j ∈ range 3, (E2 s (lo j - hi' j) - E2 s (hi j - hi' j) - (E2 s (lo j - lo' j) - E2 s (hi j - lo' j))) := by
  have c : Continuous (E1 s) := continuous_iff_continuousAt.2 fun t => (E1_der hs t).continuousAt
  have e (a b c d : ℝ) : ∫ t in a..b, E1 s (d - t) - E1 s (c - t) = E2 s (c - b) - E2 s (d - b) - (E2 s (c - a) - E2 s (d - a)) :=
    intervalIntegral.integral_eq_sub_of_hasDerivAt (fun t _ => (((E2_der hs (c - t)).comp_const_sub c t).sub ((E2_der hs (d - t)).comp_const_sub d t)).congr_deriv (by ring)) (Continuous.intervalIntegrable (by fun_prop) _ _)
  rw [gk, ← (J2_it (ker_gk hs) _ _).2]
  --> ⊢ ∫ (x : Space), (fun y => (∫ (x : Space), nn s (‖x - y‖ ^ 2) * (box lo hi).val x) * (box lo' hi').val y) x = …
  simp only [mul_comm _ ((box _ _).1 _), box_nn h hs, prod_range_succ, prod_range_zero, one_mul, mul_assoc, ← e]
  --> ⊢ ∫ (x : Space), (box lo' hi').val x * ((E1 s (hi 0 - x.ofLp 0) - E1 s (lo 0 - x.ofLp 0)) * ((E1 s (hi 1 - x.ofLp 1) - E1 s (lo 1 - x.ofLp 1)) * (E1 s (hi 2 - x.ofLp 2) - E1 s (lo 2 - x.ofLp 2)))) = (∫ (t : ℝ) in lo' 0..hi' 0, E1 s (hi 0 - t) - E1 s (lo 0 - t)) * ((∫ (t : ℝ) in lo' 1..hi' 1, E1 s (hi 1 - t) - E1 s (lo 1 - t)) * ∫ (t : ℝ) in lo' 2..hi' 2, E1 s (hi 2 - t) - E1 s (lo 2 - t))
  exact box_prod lo' hi' h' (fun t => E1 s (hi 0 - t) - E1 s (lo 0 - t)) (fun t => E1 s (hi 1 - t) - E1 s (lo 1 - t)) (fun t => E1 s (hi 2 - t) - E1 s (lo 2 - t))
lemma box_self {lo hi : ℕ → ℝ} (h : ∀ j < 3, lo j < hi j) : dot (box lo hi) (box lo hi) = ∏ j ∈ range 3, (hi j - lo j) := by
  have := box_prod lo hi h (fun _ => 1) (fun _ => 1) (fun _ => 1)
  --> this : ∫ (x : Space), (box lo hi).val x * (1 * (1 * 1)) = (∫ (t : ℝ) in lo 0..hi 0, 1) * ((∫ (t : ℝ) in lo 1..hi 1, 1) * ∫ (t : ℝ) in lo 2..hi 2, 1)
  rw [dot_eq]
  --> ⊢ ∫ (x : Space), (box lo hi).val x * (box lo hi).val x = ∏ j ∈ range 3, (hi j - lo j)
  refine Eq.trans ?_ (this.trans (by simp [prod_range_succ, mul_assoc]))
  --> ⊢ ∫ (x : Space), (box lo hi).val x * (box lo hi).val x = ∫ (x : Space), (box lo hi).val x * (1 * (1 * 1))
  congr 1; ext x; rw [box_ap]; /-> x : Space  ⊢ ((if InB lo hi x then 1 else 0) * if InB lo hi x then 1 else 0) = (if InB lo hi x then 1 else 0) * (1 * (1 * 1)) -/ split_ifs <;> simp

lemma cou_ps : PS (J2 fun r => 1 / r) := ⟨J2_cm ker_c2, fun f => by
  --> ⊢ 0 ≤ ((J2 fun r => 1 / r) f) f
  have h := J2_hi (k := fun r => 1 / r) ker_c2 f f
  --> h : HI (fun p => 1 / ‖p.1 - p.2‖ * (f.val p.1 * f.val p.2)) (((J2 fun r => 1 / r) f) f)
  have g (r : ℝ) (h : 0 ≤ r) : ∫ t : ℝ, exp (-r ^ 2 * t ^ 2) = √π * (1 / r) := by rw [integral_gaussian, sqrt_div pi_pos.le, sqrt_sq h]; /-> ⊢ √π / r = √π * (1 / r) -/ ring
  have ne : ∀ᵐ p : Space × Space, p.1 ≠ p.2 := (Measure.ae_prod_iff_ae_ae (by measurability)).2 (ae_of_all _ fun x => (Measure.ae_ne volume x).mono fun _ h => h.symm)
  have i : Integrable fun q : (Space × Space) × ℝ => exp (-‖q.1.1 - q.1.2‖ ^ 2 * q.2 ^ 2) * (f.1 q.1.1 * f.1 q.1.2) := by
    refine (integrable_prod_iff (Measurable.aestronglyMeasurable (by fun_prop))).2 ⟨ne.mono fun p hp => (integrable_exp_neg_mul_sq (pow_pos (norm_pos_iff.2 (sub_ne_zero.2 hp)) 2)).mul_const (f.1 p.1 * f.1 p.2), ?_⟩
    --> ⊢ Integrable (fun x => ∫ (y : ℝ), ‖rexp (-‖(x, y).1.1 - (x, y).1.2‖ ^ 2 * (x, y).2 ^ 2) * (f.val (x, y).1.1 * f.val (x, y).1.2)‖) volume
    refine (h.1.norm.const_mul √π).congr (ae_of_all _ fun p => ?_)
    --> p : Space × Space  ⊢ (fun x => √π * ‖1 / ‖x.1 - x.2‖ * (f.val x.1 * f.val x.2)‖) p = … p
    simp only [norm_mul (exp _), norm_mul (1 / _ : ℝ), Real.norm_of_nonneg (exp_pos _).le, integral_mul_const, g _ (norm_nonneg _)]
    --> ⊢ √π * (‖1 / ‖p.1 - p.2‖‖ * ‖f.val p.1 * f.val p.2‖) = √π * (1 / ‖p.1 - p.2‖) * ‖f.val p.1 * f.val p.2‖
    simp [mul_assoc]
  have i : HI _ _ := ⟨i, rfl⟩
  --> i : HI … (∫ (x : (Space × Space) × ℝ), rexp (-‖x.1.1 - x.1.2‖ ^ 2 * x.2 ^ 2) * (f.val x.1.1 * f.val x.1.2))
  have e := i.left.eq (h.cmul √π) fun p => by simp only [integral_mul_const, g _ (norm_nonneg _), mul_assoc]
  --> e : ∫ (x : (Space × Space) × ℝ), rexp (-‖x.1.1 - x.1.2‖ ^ 2 * x.2 ^ 2) * (f.val x.1.1 * f.val x.1.2) = √π * ((J2 fun r => 1 / r) f) f
  refine nonneg_of_mul_nonneg_right ?_ (sqrt_pos.2 pi_pos)
  --> ⊢ 0 ≤ √π * ((J2 fun r => 1 / r) f) f
  rw [← e, ← i.right.2]
  --> ⊢ 0 ≤ ∫ (x : ℝ), (fun y => ∫ (x : Space × Space), rexp (-‖(x, y).1.1 - (x, y).1.2‖ ^ 2 * (x, y).2 ^ 2) * (f.val (x, y).1.1 * f.val (x, y).1.2)) x
  refine integral_nonneg_of_ae ((Measure.ae_ne volume (0 : ℝ)).mono fun t ht => ?_)
  --> t : ℝ;  ht : t ≠ 0
  --> ⊢ 0 t ≤ (fun y => ∫ (x : Space × Space), rexp (-‖(x, y).1.1 - (x, y).1.2‖ ^ 2 * (x, y).2 ^ 2) * (f.val (x, y).1.1 * f.val (x, y).1.2)) t
  have b : 0 < (t ^ 2)⁻¹ := by positivity
  refine nonneg_of_mul_nonneg_right (((gk_ps b).nn f).trans_eq ?_) (nn_pos b 0)
  --> ⊢ ((gk (t ^ 2)⁻¹) f) f = nn (t ^ 2)⁻¹ 0 * …
  rw [gk, ← (J2_hi (ker_gk b) f f).2, ← integral_const_mul]; congr 1; ext p
  --> p : Space × Space
  --> ⊢ (fun p => nn (t ^ 2)⁻¹ (‖p.1 - p.2‖ ^ 2) * (f.val p.1 * f.val p.2)) p = nn (t ^ 2)⁻¹ 0 * (rexp (-‖(p, t).1.1 - (p, t).1.2‖ ^ 2 * (p, t).2 ^ 2) * (f.val (p, t).1.1 * f.val (p, t).1.2))
  simp only []; rw [nn_0 _ (‖p.1 - p.2‖ ^ 2), div_inv_eq_mul]; /-> ⊢ nn (t ^ 2)⁻¹ 0 * rexp (-‖p.1 - p.2‖ ^ 2 * t ^ 2) * (f.val p.1 * f.val p.2) = nn (t ^ 2)⁻¹ 0 * (rexp (-‖p.1 - p.2‖ ^ 2 * t ^ 2) * (f.val p.1 * f.val p.2)) -/ exact mul_assoc _ _ _⟩

end LB
end
end

section
open MeasureTheory Real Finset Filter Topology
noncomputable section
namespace LB

attribute [local irreducible] Alt
structure PK {α : Type} (K : α → α → ℝ) : Prop where
  nn : ∀ {ι : Type} (s : Finset ι) (x : ι → α) (u : ι → ℝ), 0 ≤ ∑ i ∈ s, ∑ j ∈ s, u i * u j * K (x i) (x j)
lemma PK.ip {α : Type} {n} (v : α → WS n) : PK fun x y => ip (v x) (v y) := ⟨fun s x u => by
  --> ⊢ 0 ≤ ∑ i ∈ s, ∑ j ∈ s, u i * u j * (LB.ip (v (x i))) (v (x j))
  simpa only [bsum, smul_eq_mul] using ip_nn (∑ i ∈ s, u i • v (x i))⟩
lemma PK.add {α : Type} {K L : α → α → ℝ} (h : PK K) (g : PK L) : PK fun x y => K x y + L x y := ⟨fun s x u => by
  --> ⊢ 0 ≤ ∑ i ∈ s, ∑ j ∈ s, u i * u j * (K (x i) (x j) + L (x i) (x j))
  simpa only [mul_add, sum_add_distrib] using add_nonneg (h.nn s x u) (g.nn s x u)⟩
lemma PK.congr {α : Type} {K L : α → α → ℝ} (h : PK K) (g : ∀ x y, K x y = L x y) : PK L := by rwa [← funext₂ g]
 
structure St where
  F : WS 12
  D : Fin 3 → WS 12
  anti : ∀ (p : Equiv.Perm (Fin 12)) z, F.1 (z ∘ p) = Equiv.Perm.sign p * F.1 z
  norm : ip F F = 1
  slice : ∀ s r, ∃ u : H1, vl u = sp s (hd r F) ∧ ∀ k, dv k u = sp s (hd r (D k))

lemma ker_one {U : Space → ℝ} (h : Ker U) : Ker fun z : Fin 12 → XS => U (z 0).1 :=
  (((HI.prod ⟨h, rfl⟩ ⟨Wt.int (α := Bool), rfl⟩).prod ⟨Wt.int (α := Fin 11 → XS), rfl⟩).uncons.congr (fun z => by
    --> ⊢ U (z 0, Matrix.vecTail z).1.1 * wt (z 0, Matrix.vecTail z).1.1 * wt (z 0, Matrix.vecTail z).1.2 * wt (z 0, Matrix.vecTail z).2 = (fun z => U (z 0).1) z * wt z
    rw [wt_pi z, Fin.prod_univ_succ, wt_prod, wt_pi]; simp only [mul_assoc]; rfl) rfl).1
lemma ker_two {k} (h : Ker2 k) : Ker fun z : Fin 12 → XS => k ‖(z 0).1 - (z 1).1‖ := by
  refine ((e2_mp (n := 10)).integrable_comp_emb (e2 10).measurableEmbedding).1 ((Integrable.mul_prod h (Wt.int (α := Bool × Bool × (Fin 10 → XS)))).congr (ae_of_all _ fun p => ?_))
  --> p : (Space × Space) × Bool × Bool × (Fin 10 → XS)
  --> ⊢ (fun z => (fun p => k ‖p.1 - p.2‖) z.1 * wt z.1 * wt z.2) p = ((fun x => (fun z => k ‖(z 0).1 - (z 1).1‖) x * wt x) ∘ ⇑(e2 10)) p
  simp only [Function.comp_apply, e2_ap, wt_cons, wt_prod, wt_bool, Matrix.cons_val_zero, Matrix.cons_val_one]; /-> ⊢ k ‖p.1.1 - p.1.2‖ * (wt p.1.1 * wt p.1.2) * (1 * (1 * wt p.2.2.2)) = k ‖p.1.1 - p.1.2‖ * (wt p.1.1 * 1 * (wt p.1.2 * 1 * wt p.2.2.2)) -/ ring
lemma ip_hi {n} (F G : WS n) : HI (fun z => (n.factorial : ℝ)⁻¹ * (F.1 z * G.1 z)) (ip F G) := (dot_hi F G).cmul _
/-- normalised integral -/
def NI {n : ℕ} (f : (Fin n → XS) → ℝ) (v : ℝ) := HI f (n.factorial * v)
section
variable {n : ℕ} {f g : (Fin n → XS) → ℝ} {u v : ℝ}
lemma NI.ip (F G : WS n) : NI (fun z => F.1 z * G.1 z) (ip F G) := (dot_hi F G).congr (fun _ => rfl) (by rw [ip_eq]; /-> ⊢ (dot F) G = ↑n.factorial * ((↑n.factorial)⁻¹ * (dot F) G) -/ field_simp)
lemma NI.add (h : NI f u) (k : NI g v) : NI (fun x => f x + g x) (u + v) := (HI.add h k).congr (fun _ => rfl) (by ring)
lemma NI.sub (h : NI f u) (k : NI g v) : NI (fun x => f x - g x) (u - v) := (HI.sub h k).congr (fun _ => rfl) (by ring)
lemma NI.cmul (h : NI f u) (c : ℝ) : NI (fun x => c * f x) (c * u) := (HI.cmul h c).congr (fun _ => rfl) (by ring)
lemma NI.sum {ι} (s : Finset ι) {f : ι → (Fin n → XS) → ℝ} {u : ι → ℝ} (h : ∀ i, NI (f i) (u i)) : NI (fun x => ∑ i ∈ s, f i x) (∑ i ∈ s, u i) :=
  (HI.sum s fun i _ => h i).congr (fun _ => rfl) (mul_sum ..).symm
lemma NI.nn (h : NI f u) (e : ∀ x, 0 ≤ f x) : 0 ≤ u := nonneg_of_mul_nonneg_right (HI.nn h e) (by positivity)
lemma NI.congr (h : NI f u) (e : ∀ x, f x = g x) (e' : u = v) : NI g v := by rwa [← funext e, ← e']
end

lemma q_id {n} {F : WS (n + 2)} (h : Alt F) : ∃ (m : ℕ) (c : Dom XS → Dom XS → WS m), ∀ p q r s, ip (c p q) (c r s) = (dot p r * dot q s - dot p s * dot q r) * ip F F - dot p r * ip (an s F) (an q F) - dot q s * ip (an r F) (an p F)
    + dot p s * ip (an r F) (an q F) + dot q r * ip (an s F) (an p F) + ip (an s (an r F)) (an q (an p F)) := by
  refine ⟨_, fun f g => cr f (cr g F), fun p q r s => ?_⟩
  --> p q r s : Dom XS
  --> ⊢ (ip ((fun f g => (cr f) ((cr g) F)) p q)) ((fun f g => (cr f) ((cr g) F)) r s) = …
  simp only [ip_cc p r (h.cr q) (h.cr s), ip_cc q s h h, an_cr, map_sub, LinearMap.sub_apply, map_smul, LinearMap.smul_apply, ip_cc q s (h.an r) (h.an p), ip_cr _ _ h, ip_cr' _ _ h, smul_eq_mul, dot_cm r q]; ring
attribute [local irreducible] ip

namespace St
variable (S : St)
lemma alt : Alt S.F := alt_of _ fun i j h z => by simp [S.anti, h]
lemma sq (p : Equiv.Perm (Fin 12)) (z) : S.F.1 (z ∘ p) * S.F.1 (z ∘ p) = S.F.1 z * S.F.1 z := by
  rw [S.anti]; /-> ⊢ ↑↑(Equiv.Perm.sign p) * S.F.val z * (↑↑(Equiv.Perm.sign p) * S.F.val z) = S.F.val z * S.F.val z -/ rcases Int.units_eq_one_or (Equiv.Perm.sign p) with h | h <;> simp [h]
def g1 : O →ₗ[ℝ] O →ₗ[ℝ] ℝ := ∑ s, ip.compl₁₂ ((an (n := 11)).flip S.F ∘ₗ so s) ((an (n := 11)).flip S.F ∘ₗ so s)
def g2 : O2 →ₗ[ℝ] O2 →ₗ[ℝ] ℝ := ∑ t, ∑ s, ip.compl₁₂ (an2 (n := 10) S.F s t) (an2 (n := 10) S.F s t)
abbrev g4 (f g f' g' : O) : ℝ := S.g2 (tens f g) (tens f' g')
lemma g1_eq (f g) : S.g1 f g = ∑ s, ip (an (n := 11) (so s f) S.F) (an (n := 11) (so s g) S.F) := by simp [g1]
lemma g2_eq (f g) : S.g2 f g = ∑ t, ∑ s, ip (an2 (n := 10) S.F s t f) (an2 (n := 10) S.F s t g) := by simp [g2]
lemma g1_ps : PS S.g1 := ⟨fun f g => by simp only [g1_eq, ip_cm], fun f => by rw [g1_eq]; /-> ⊢ 0 ≤ ∑ s, (ip ((an ((so s) f)) S.F)) ((an ((so s) f)) S.F) -/ exact sum_nonneg fun _ _ => ip_nn _⟩
lemma g2_ps : PS S.g2 := ⟨fun f g => by simp only [g2_eq, ip_cm], fun f => by rw [g2_eq]; /-> ⊢ 0 ≤ ∑ t, ∑ s, (ip ((an2 S.F s t) f)) ((an2 S.F s t) f) -/ exact sum_nonneg fun _ _ => sum_nonneg fun _ _ => ip_nn _⟩
def m1 (f g : Dom XS) : ℝ := ip (an (n := 11) f S.F) (an (n := 11) g S.F)
def aa (f g : Dom XS) : WS 10 := an (n := 10) g (an (n := 11) f S.F)
def m2 (f g f' g' : Dom XS) : ℝ := ip (S.aa f g) (S.aa f' g')
lemma aa_sw (f g) : S.aa f g = -S.aa g f := Alt.an_an (n := 10) S.alt f g
lemma aa_self (f) : S.aa f f = 0 := dext fun r => by have := congrArg (fun f => f.1 r) (S.aa_sw f f); simp only [d_neg, d_zero] at *; /-> this : (S.aa f f).val r = -(S.aa f f).val r  ⊢ (S.aa f f).val r = 0 -/ linarith
lemma m2_l (f g f' g') : S.m2 f g f' g' = -S.m2 g f f' g' := by rw [m2, aa_sw]; /-> ⊢ (ip (-S.aa g f)) (S.aa f' g') = -S.m2 g f f' g' -/ simp [m2]
lemma m2_r (f g f' g') : S.m2 f g f' g' = -S.m2 f g g' f' := by rw [m2, S.aa_sw f']; /-> ⊢ (ip (S.aa f g)) (-S.aa g' f') = -S.m2 f g g' f' -/ simp [m2]
lemma g1_m (f g) : S.g1 f g = ∑ s, S.m1 (so s f) (so s g) := S.g1_eq f g
lemma g4_m (f g f' g') : S.g4 f g f' g' = ∑ t, ∑ s, S.m2 (so s f) (so t g) (so s f') (so t g') := by
  simp only [g4, g2_eq, an2_tens]; /-> ⊢ ∑ x, ∑ x_1, (ip ((an ((so x) g)) ((an ((so x_1) f)) S.F))) ((an ((so x) g')) ((an ((so x_1) f')) S.F)) = … -/ rfl
lemma g4_sw (f g f' g') : S.g4 f g f' g' = S.g4 g f g' f' := by
  rw [g4_m, g4_m, sum_comm]; congr 1; ext s; congr 1; ext t; /-> s t : Bool  ⊢ S.m2 ((so s) f) ((so t) g) ((so s) f') ((so t) g') = S.m2 ((so t) g) ((so s) f) ((so t) g') ((so s) f') -/ rw [m2_l, m2_r, neg_neg]
lemma g4_x (f g f' g') : S.g4 f g g' f' = -∑ t, ∑ s, S.m2 (so s f) (so t g) (so t f') (so s g') := by
  simp only [g4_m, S.m2_r _ _ (so _ g') (so _ f'), sum_neg_distrib]
def ex (f g : Dom XS) : WS 12 := cr (n := 11) f (an (n := 11) g S.F)
lemma ex_F (f g) : ip (S.ex f g) S.F = S.m1 f g := by rw [ex, ip_cr (n := 11) _ _ S.alt, ip_cm]; /-> ⊢ (ip ((an f) S.F)) ((an g) S.F) = S.m1 f g -/ rfl
lemma F_ex (f g) : ip S.F (S.ex f g) = S.m1 f g := by rw [ip_cm, ex_F]
lemma ex_ex (f g f' g') : ip (S.ex f g) (S.ex f' g') = dot f f' * S.m1 g g' + S.m2 g f' f g' := by
  rw [m2_r, ← sub_eq_add_neg]; /-> ⊢ (ip (S.ex f g)) (S.ex f' g') = (dot f) f' * S.m1 g g' - S.m2 g f' g' f -/ exact ip_cc (n := 10) _ _ (S.alt.an _) (S.alt.an _)
def KS (p q r s : O) := dot p r * S.g1 q s + S.g4 q r p s
def KT (p q r s : O) := 3 * dot p r * S.g1 q s - 2 * S.g4 q r s p - S.g4 q r p s
def KQ (p q r s : O) := 4 * dot p r * dot q s - 2 * dot p s * dot q r - 2 * dot p r * S.g1 s q - 2 * dot q s * S.g1 r p + dot p s * S.g1 r q + dot q r * S.g1 s p + S.g4 r s p q
def EE (f g : O) : WS 12 := ∑ s, S.ex (so s f) (so s g)
lemma EE_EE (p q r s) : ip (S.EE p q) (S.EE r s) = S.KS p q r s := by
  simp [EE, KS, ex_ex, dot_so, g1_m, g4_m]; ring
lemma EE_F (p q) : ip (S.EE p q) S.F = S.g1 p q := by simp [EE, ex_F, g1_m]
lemma pkS : PK fun x y : O × O => S.KS x.1 x.2 y.1 y.2 - S.g1 x.1 x.2 * S.g1 y.1 y.2 :=
  PK.congr (PK.ip fun x : O × O => S.EE x.1 x.2 - S.g1 x.1 x.2 • S.F) fun x y => by
    --> ⊢ (ip (S.EE x.1 x.2 - (S.g1 x.1) x.2 • S.F)) (S.EE y.1 y.2 - (S.g1 y.1) y.2 • S.F) = S.KS x.1 x.2 y.1 y.2 - (S.g1 x.1) x.2 * (S.g1 y.1) y.2
    simp only [map_sub, LinearMap.sub_apply, map_smul, LinearMap.smul_apply]
    --> ⊢ (ip (S.EE x.1 x.2)) (S.EE y.1 y.2) - (S.g1 x.1) x.2 • (ip S.F) (S.EE y.1 y.2) - (S.g1 y.1) y.2 • ((ip (S.EE x.1 x.2)) S.F - (S.g1 x.1) x.2 • (ip S.F) S.F) = …
    rw [ip_cm S.F (S.EE _ _), EE_EE, EE_F, EE_F, S.norm]; simp only [smul_eq_mul]; /-> ⊢ … - (S.g1 y.1) y.2 * ((S.g1 x.1) x.2 - (S.g1 x.1) x.2 * 1) = S.KS x.1 x.2 y.1 y.2 - (S.g1 x.1) x.2 * (S.g1 y.1) y.2 -/ ring
lemma pkT : PK fun x y : O × O => S.KT x.1 x.2 y.1 y.2 := by
  let v (s t : Bool) (x : O × O) := S.ex (so s x.1) (so t x.2)
  refine PK.congr (PK.add (PK.add (PK.add (PK.ip (v true false)) (PK.ip (v false true))) (PK.add (PK.ip (v true false)) (PK.ip (v false true)))) (PK.ip fun x => v true true x - v false false x)) fun x y => ?_
  --> x y : O × O
  --> ⊢ (ip (v true false x)) (v true false y) + (ip (v false true x)) (v false true y) + ((ip (v true false x)) (v true false y) + (ip (v false true x)) (v false true y)) + (ip (v true true x - v false false x)) (v true true y - v false false y) = S.KT x.1 x.2 y.1 y.2
  rw [KT, g4_x]
  --> ⊢ … = 3 * (dot x.1) y.1 * (S.g1 x.2) y.2 - 2 * -∑ t, ∑ s, S.m2 ((so s) x.2) ((so t) y.1) ((so t) x.1) ((so s) y.2) - S.g4 x.2 y.1 x.1 y.2
  simp [v, ex_ex, dot_so, g1_m, g4_m]; ring
lemma pkQ : PK fun x y : O × O => S.KQ x.1 x.2 y.1 y.2 := by
  obtain ⟨m, c, h⟩ : ∃ (m : ℕ) (c : Dom XS → Dom XS → WS m), ∀ p q r s, ip (c p q) (c r s) = (dot p r * dot q s - dot p s * dot q r) * ip S.F S.F - dot p r * S.m1 s q - dot q s * S.m1 r p + dot p s * S.m1 r q + dot q r * S.m1 s p + S.m2 r s p q :=
    q_id (n := 10) S.alt
  simp only [S.norm] at h
  --> h : ∀ (p q r s : Dom XS), (ip (c p q)) (c r s) = … * 1 - (dot p) r * S.m1 s q - (dot q) s * S.m1 r p + (dot p) s * S.m1 r q + (dot q) r * S.m1 s p + S.m2 r s p q
  let v (s t : Bool) (x : O × O) := c (so s x.1) (so t x.2)
  refine PK.congr (PK.add (PK.add (PK.ip (v true false)) (PK.ip (v false true))) (PK.add (PK.ip (v true true)) (PK.ip (v false false)))) fun x y => ?_
  --> x y : O × O
  --> ⊢ (ip (v true false x)) (v true false y) + (ip (v false true x)) (v false true y) + ((ip (v true true x)) (v true true y) + (ip (v false false x)) (v false false y)) = S.KQ x.1 x.2 y.1 y.2
  simp [v, h, KQ, dot_so, g1_m, g4_m]; ring
lemma pauli (b : O) : S.g1 b b ≤ 2 * dot b b := by
  have h (s : Bool) := (ip_nn _).trans_eq (ip_cc (n := 11) (so s b) (so s b) S.alt S.alt)
  --> h : ∀ (s : Bool), 0 ≤ (dot ((so s) b)) ((so s) b) * (ip S.F) S.F - (ip ((an ((so s) b)) S.F)) ((an ((so s) b)) S.F)
  have n : ip (n := 11 + 1) S.F S.F = 1 := S.norm
  simp only [dot_so, if_true, n] at h
  --> h : ∀ (s : Bool), 0 ≤ (dot b) b * 1 - (ip ((an ((so s) b)) S.F)) ((an ((so s) b)) S.F)
  rw [g1_eq, Fintype.sum_bool]; /-> ⊢ (ip ((an ((so true) b)) S.F)) ((an ((so true) b)) S.F) + (ip ((an ((so false) b)) S.F)) ((an ((so false) b)) S.F) ≤ 2 * (dot b) b -/ linarith [h true, h false]
lemma numP {ι} (s : Finset ι) (b : O) (f e : ι → O) :
    0 ≤ 11 * S.g1 b b - 2 * ∑ i ∈ s, S.g4 b (f i) b (e i) + ∑ i ∈ s, ∑ j ∈ s, dot (f i) (f j) * S.g4 b (e i) b (e j) := by
  have h (t : Bool) : 0 ≤ ((10 : ℕ) + 1 : ℝ) * S.m1 (so t b) (so t b) - 2 * ∑ i ∈ s ×ˢ univ, S.m2 (so t b) (so i.2 (f i.1)) (so t b) (so i.2 (e i.1)) +
      ∑ i ∈ s ×ˢ univ, ∑ j ∈ s ×ˢ univ, dot (so i.2 (f i.1)) (so j.2 (f j.1)) * S.m2 (so t b) (so i.2 (e i.1)) (so t b) (so j.2 (e j.1)) :=
    bessel (n := 10) (s ×ˢ (univ : Finset Bool)) (an (n := 11) (so t b) S.F) (fun i => so i.2 (f i.1)) fun i => S.aa (so t b) (so i.2 (e i.1))
  simp only [sum_product, Fintype.sum_bool, dot_so, if_true, Bool.true_eq_false, Bool.false_eq_true, if_false, zero_mul, sum_const_zero, add_zero, zero_add, sum_add_distrib, Nat.cast_ofNat] at h
  simp only [g1_m, g4_m, Fintype.sum_bool, mul_add, sum_add_distrib]
  linarith [h true, h false]
def hol (b f g : O) := 2 * dot b b * S.g1 f g - S.g4 b f b g
lemma numH {ι} (s : Finset ι) (b : O) (f e : ι → O) :
    0 ≤ 24 * dot b b - 11 * S.g1 b b - 2 * ∑ i ∈ s, S.hol b (f i) (e i) + ∑ i ∈ s, ∑ j ∈ s, dot (f i) (f j) * S.hol b (e i) (e j) := by
  have eh (f g : O) : S.hol b f g = ∑ s, ∑ t, ip (S.ex (so s b) (so t f)) (S.ex (so s b) (so t g)) := by
    rw [hol, g4_sw, g4_x]; simp [ex_ex, dot_so, g1_m]; ring
  have h (c : Dom XS) : 0 ≤ 12 * dot c c - 11 * S.m1 c c - 2 * ∑ i ∈ s ×ˢ univ, ip (S.ex c (so i.2 (f i.1))) (S.ex c (so i.2 (e i.1))) +
      ∑ i ∈ s ×ˢ univ, ∑ j ∈ s ×ˢ univ, dot (so i.2 (f i.1)) (so j.2 (f j.1)) * ip (S.ex c (so i.2 (e i.1))) (S.ex c (so j.2 (e j.1))) := by
    have := bessel (n := 12) (s ×ˢ (univ : Finset Bool)) (tn c S.F - cr c S.F) (fun i => so i.2 (f i.1)) fun i => S.ex c (so i.2 (e i.1))
    --> this : 0 ≤ (↑12 + 1) * (ip ((tn c) S.F - (cr c) S.F)) ((tn c) S.F - (cr c) S.F) - 2 * ∑ i ∈ s ×ˢ univ, (ip ((an ((so i.2) (f i.1))) ((tn c) S.F - (cr c) S.F))) (S.ex c ((so i.2) (e i.1))) + ∑ i ∈ s ×ˢ univ, ∑ j ∈ s ×ˢ univ, (dot ((so i.2) (f i.1))) ((so j.2) (f j.1)) * (ip (S.ex c ((so i.2) (e i.1)))) (S.ex c ((so j.2) (e j.1)))
    have e0 (f g : Dom XS) : an (n := 12) f (cr (n := 12) g S.F) = dot f g • S.F - S.ex g f := an_cr (n := 11) f g S.F
    have e1 (f : Dom XS) : an (n := 12) f (tn c S.F - cr c S.F) = S.ex c f := by simp [e0, an_tn]
    have e2 : ip (cr (n := 12) c S.F) (cr (n := 12) c S.F) = dot c c * ip S.F S.F - S.m1 c c := ip_cc (n := 11) _ _ S.alt S.alt
    have e3 := ip_tn (n := 12) c S.F (tn c S.F)
    --> e3 : (↑12 + 1) * (ip ((tn c) S.F)) ((tn c) S.F) = (ip S.F) ((an c) ((tn c) S.F))
    have e4 := ip_tn (n := 12) c S.F (cr c S.F)
    --> e4 : (↑12 + 1) * (ip ((tn c) S.F)) ((cr c) S.F) = (ip S.F) ((an c) ((cr c) S.F))
    simp only [e1] at this
    --> this : 0 ≤ … - 2 * ∑ x ∈ s ×ˢ univ, (ip (S.ex c ((so x.2) (f x.1)))) (S.ex c ((so x.2) (e x.1))) + …
    simp only [map_sub, LinearMap.sub_apply, ip_cm (cr c S.F) (tn c S.F), e0, an_tn, map_smul, smul_eq_mul, S.norm, F_ex, Nat.cast_ofNat] at this e2 e3 e4
    --> this : 0 ≤ (12 + 1) * ((ip ((tn c) S.F)) ((tn c) S.F) - (ip ((tn c) S.F)) ((cr c) S.F) - ((ip ((tn c) S.F)) ((cr c) S.F) - (ip ((cr c) S.F)) ((cr c) S.F))) - … + …
    --> e2 : (ip ((cr c) S.F)) ((cr c) S.F) = (dot c) c * 1 - S.m1 c c
    --> e3 : (12 + 1) * (ip ((tn c) S.F)) ((tn c) S.F) = (dot c) c * 1
    --> e4 : (12 + 1) * (ip ((tn c) S.F)) ((cr c) S.F) = (dot c) c * 1 - S.m1 c c
    linarith
  have h1 := h (so true b); have h2 := h (so false b)
  --> h1 : 0 ≤ 12 * (dot ((so true) b)) ((so true) b) - 11 * S.m1 ((so true) b) ((so true) b) - 2 * ∑ i ∈ s ×ˢ univ, (ip (S.ex ((so true) b) ((so i.2) (f i.1)))) (S.ex ((so true) b) ((so i.2) (e i.1))) + ∑ i ∈ s ×ˢ univ, ∑ j ∈ s ×ˢ univ, (dot ((so i.2) (f i.1))) ((so j.2) (f j.1)) * (ip (S.ex ((so true) b) ((so i.2) (e i.1)))) (S.ex ((so true) b) ((so j.2) (e j.1)))
  --> h2 : 0 ≤ 12 * (dot ((so false) b)) ((so false) b) - 11 * S.m1 ((so false) b) ((so false) b) - 2 * ∑ i ∈ s ×ˢ univ, (ip (S.ex ((so false) b) ((so i.2) (f i.1)))) (S.ex ((so false) b) ((so i.2) (e i.1))) + ∑ i ∈ s ×ˢ univ, ∑ j ∈ s ×ˢ univ, (dot ((so i.2) (f i.1))) ((so j.2) (f j.1)) * (ip (S.ex ((so false) b) ((so i.2) (e i.1)))) (S.ex ((so false) b) ((so j.2) (e j.1)))
  simp only [sum_product, Fintype.sum_bool, dot_so, if_true, Bool.true_eq_false, Bool.false_eq_true, if_false, zero_mul, sum_const_zero, add_zero, zero_add, sum_add_distrib] at h1 h2
  simp only [g1_m, eh, Fintype.sum_bool, mul_add, sum_add_distrib]
  linarith

def V2 (k : ℝ → ℝ) : ℝ := ((10).factorial : ℝ)⁻¹ * wip (fun z : Fin 12 → XS => k ‖(z 0).1 - (z 1).1‖) S.F S.F
def V1 (U : Space → ℝ) : ℝ := ((11).factorial : ℝ)⁻¹ * wip (fun z : Fin 12 → XS => U (z 0).1) S.F S.F
def T : ℝ := ((11).factorial : ℝ)⁻¹ * (1 / 2 * ∑ k, dot (S.D k) (S.D k))
lemma V1_all {U} (h : Ker U) : NI (fun z => (∑ i, U (z i).1) * (S.F.1 z * S.F.1 z)) (S.V1 U) := by
  refine (HI.sum univ fun (i : Fin 12) _ => ((ker_one h).hi S.F S.F).perm (Equiv.swap 0 i)).congr (fun z => ?_) ?_
  --> z : Fin 12 → XS
  --> ⊢ ∑ i, U ((z ∘ ⇑(Equiv.swap 0 i)) 0).1 * (S.F.val (z ∘ ⇑(Equiv.swap 0 i)) * S.F.val (z ∘ ⇑(Equiv.swap 0 i))) = …
  · simp only [S.sq, sum_mul, Function.comp_apply, Equiv.swap_apply_left]
  --> ⊢ ∑ i, ((wip fun z => U (z 0).1) S.F) S.F = ↑(Nat.factorial 12) * S.V1 U
  · simp [V1, Nat.factorial]; /-> ⊢ 12 * ((wip fun z => U (z 0).1) S.F) S.F = 479001600 * (39916800⁻¹ * ((wip fun z => U (z 0).1) S.F) S.F) -/ ring
lemma V2_all {k} (h : Ker2 k) : NI (fun z => (∑ i, ∑ j, k ‖(z i).1 - (z j).1‖) * (S.F.1 z * S.F.1 z)) (12 * k 0 + S.V2 k) := by
  have e (i j : Fin 12) : NI (fun z => k ‖(z i).1 - (z j).1‖ * (S.F.1 z * S.F.1 z)) (S.V2 k / 132 + if i = j then k 0 - S.V2 k / 132 else 0) := by
    split_ifs with g
    --> g : i = j
    --> ⊢ NI (fun z => k ‖(z i).1 - (z j).1‖ * (S.F.val z * S.F.val z)) (S.V2 k / 132 + (k 0 - S.V2 k / 132))
    · exact ((NI.ip S.F S.F).cmul (k 0)).congr (by simp [g]) (by simp [S.norm])
    --> g : ¬i = j  ⊢ NI (fun z => k ‖(z i).1 - (z j).1‖ * (S.F.val z * S.F.val z)) (S.V2 k / 132 + 0)
    · obtain ⟨p, rfl, rfl⟩ := perm2 (n := 10) g
      --> p : Equiv.Perm (Fin (10 + 2));  g : ¬p 0 = p 1
      --> ⊢ NI (fun z => k ‖(z (p 0)).1 - (z (p 1)).1‖ * (S.F.val z * S.F.val z)) (S.V2 k / 132 + 0)
      exact (((ker_two h).hi S.F S.F).perm p).congr (fun z => by rw [S.sq]; rfl) (by simp [V2, Nat.factorial]; /-> ⊢ ((wip fun z => k ‖(z 0).1 - (z 1).1‖) S.F) S.F = 479001600 * (3628800⁻¹ * ((wip fun z => k ‖(z 0).1 - (z 1).1‖) S.F) S.F / 132) -/ ring)
  exact (NI.sum univ fun i => NI.sum univ (e i)).congr (by simp only [sum_mul, implies_true]) (by simp [sum_add_distrib]; /-> ⊢ 12 * (12 * (S.V2 k / 132)) + 12 * (k 0 - S.V2 k / 132) = 12 * k 0 + S.V2 k -/ ring)
lemma V1_sl {U} (h : Ker U) : NI (fun r : Fin 11 → XS => ∑ s, wip U (sp s (hd r S.F)) (sp s (hd r S.F))) (S.V1 U) :=
  (HI.spin (n := 11) ((ker_one h).hi S.F S.F)).congr (fun r => sum_congr rfl fun s _ => (h.hi (sp s (hd r S.F)) (sp s (hd r S.F))).2) (by rw [V1, mul_inv_cancel_left₀ (by positivity)])
lemma V2_sl {k} (h : Ker2 k) : NI (fun r : Fin 10 → XS => ∑ t, ∑ s, k2 k (hd2 s t r S.F) (hd2 s t r S.F)) (S.V2 k) :=
  (HI.spin2 (n := 10) ((ker_two h).hi S.F S.F)).congr (fun r => sum_congr rfl fun t _ => sum_congr rfl fun s _ => by
    --> ⊢ ∫ (p : Space × Space), k ‖((e2 10) (p, s, t, r) 0).1 - ((e2 10) (p, s, t, r) 1).1‖ * (S.F.val ((e2 10) (p, s, t, r)) * S.F.val ((e2 10) (p, s, t, r))) = ((k2 k) ((hd2 s t r) S.F)) ((hd2 s t r) S.F)
    rw [k2, ← (h.hi _ _).2]; simp only [hd2_ap, e2_ap, Matrix.cons_val_zero, Matrix.cons_val_one]) (by rw [V2, mul_inv_cancel_left₀ (by positivity)])

theorem bazley {w ρ : ℝ → ℝ} (hw : Ker2 w) (hr : Ker2 ρ) (h : ∀ r, 0 < r → 0 < ρ r ∧ w r + 1 / ρ r ≤ 1 / r) {ι} (s : Finset ι) (R K : ι → O2) :
    2 * ∑ i ∈ s, S.g2 (R i) (K i) - ∑ i ∈ s, ∑ j ∈ s, k2 ρ (R i) (R j) * S.g2 (K i) (K j) ≤ S.V2 (fun r => 1 / r) - S.V2 w := by
  have ne : ∀ᵐ p : Space × Space, p.1 ≠ p.2 := (Measure.ae_prod_iff_ae_ae (measurableSet_eq_fun measurable_fst measurable_snd).compl).2 (ae_of_all _ fun x => (Measure.ae_ne volume x).mono fun _ h => h.symm)
  have key (F Y : O2) : 0 ≤ k2 (fun r => 1 / r) F F - k2 w F F - 2 * dot Y F + k2 ρ Y Y := by
    refine le_of_le_of_eq (integral_nonneg_of_ae (ne.mono fun p hp => ?_)) ((((ker_c2.hi F F).sub (hw.hi F F)).sub ((dot_hi Y F).cmul 2)).add (hr.hi Y Y)).2
    --> p : Space × Space;  hp : p.1 ≠ p.2
    --> ⊢ 0 p ≤ 1 / ‖p.1 - p.2‖ * (F.val p * F.val p) - w ‖p.1 - p.2‖ * (F.val p * F.val p) - 2 * (Y.val p * F.val p) + ρ ‖p.1 - p.2‖ * (Y.val p * Y.val p)
    obtain ⟨h0, h1⟩ := h _ (norm_pos_iff.2 (sub_ne_zero.2 hp))
    --> h0 : 0 < ρ ‖p.1 - p.2‖;  h1 : w ‖p.1 - p.2‖ + 1 / ρ ‖p.1 - p.2‖ ≤ 1 / ‖p.1 - p.2‖
    simp only [Pi.zero_apply]
    --> ⊢ 0 ≤ 1 / ‖p.1 - p.2‖ * (F.val p * F.val p) - w ‖p.1 - p.2‖ * (F.val p * F.val p) - 2 * (Y.val p * F.val p) + ρ ‖p.1 - p.2‖ * (Y.val p * Y.val p)
    generalize ρ _ = a at *
    --> a : ℝ;  h0 : 0 < a;  h1 : w ‖p.1 - p.2‖ + 1 / a ≤ 1 / ‖p.1 - p.2‖  ⊢ 0 ≤ … + a * (Y.val p * Y.val p)
    have : 0 ≤ 1 / a * (F.1 p * F.1 p) - 2 * (Y.1 p * F.1 p) + a * (Y.1 p * Y.1 p) := (div_nonneg (sq_nonneg (F.1 p - a * Y.1 p)) h0.le).trans_eq (by field_simp; /-> ⊢ (F.val p - a * Y.val p) ^ 2 = F.val p * (F.val p - a * Y.val p * 2) + a ^ 2 * Y.val p ^ 2 -/ ring)
    nlinarith [mul_le_mul_of_nonneg_right h1 (mul_self_nonneg (F.1 p))]
  have g (A B : O2) : NI (fun r : Fin 10 → XS => ∑ t, ∑ s, dot A (hd2 s t r S.F) * dot B (hd2 s t r S.F)) (S.g2 A B) := by
    rw [g2_eq]; /-> ⊢ NI … (∑ t, ∑ s, (ip ((an2 S.F s t) A)) ((an2 S.F s t) B)) -/ exact NI.sum _ fun t => NI.sum _ fun s => NI.ip (an2 (n := 10) S.F s t A) (an2 (n := 10) S.F s t B)
  have := ((((S.V2_sl (k := fun r => 1 / r) ker_c2).sub (S.V2_sl hw)).sub ((NI.sum s fun i => g (K i) (R i)).cmul 2)).add (NI.sum s fun i => NI.sum s fun j => (g (K i) (K j)).cmul (k2 ρ (R i) (R j)))).nn fun r => by
    --> r : Fin 10 → XS
    --> ⊢ 0 ≤ ∑ t, ∑ s, ((k2 fun r => 1 / r) ((hd2 s t r) S.F)) ((hd2 s t r) S.F) - ∑ t, ∑ s, ((k2 w) ((hd2 s t r) S.F)) ((hd2 s t r) S.F) - 2 * ∑ i ∈ s, ∑ t, ∑ s, (dot (K i)) ((hd2 s t r) S.F) * (dot (R i)) ((hd2 s t r) S.F) + ∑ i ∈ s, ∑ i_1 ∈ s, ((k2 ρ) (R i)) (R i_1) * ∑ t, ∑ s, (dot (K i)) ((hd2 s t r) S.F) * (dot (K i_1)) ((hd2 s t r) S.F)
    have k (a b : Bool) := key (hd2 a b r S.F) (∑ i ∈ s, dot (K i) (hd2 a b r S.F) • R i)
    --> k : ∀ (a b : Bool), 0 ≤ ((k2 fun r => 1 / r) ((hd2 a b r) S.F)) ((hd2 a b r) S.F) - ((k2 w) ((hd2 a b r) S.F)) ((hd2 a b r) S.F) - 2 * (dot (∑ i ∈ s, (dot (K i)) ((hd2 a b r) S.F) • R i)) ((hd2 a b r) S.F) + ((k2 ρ) (∑ i ∈ s, (dot (K i)) ((hd2 a b r) S.F) • R i)) (∑ i ∈ s, (dot (K i)) ((hd2 a b r) S.F) • R i)
    simp only [bsum] at k
    --> k : ∀ (a b : Bool), 0 ≤ … + ∑ i ∈ s, ∑ j ∈ s, ((dot (K i)) ((hd2 a b r) S.F) * (dot (K j)) ((hd2 a b r) S.F)) • ((k2 ρ) (R i)) (R j)
    simp only [lsum, smul_eq_mul, mul_comm _ (k2 ρ _ _)] at k
    --> k : ∀ (a b : Bool), 0 ≤ … - 2 * ∑ i ∈ s, (dot (K i)) ((hd2 a b r) S.F) * (dot (R i)) ((hd2 a b r) S.F) + ∑ x ∈ s, ∑ x_1 ∈ s, ((k2 ρ) (R x)) (R x_1) * ((dot (K x)) ((hd2 a b r) S.F) * (dot (K x_1)) ((hd2 a b r) S.F))
    simp only [Fintype.sum_bool, mul_add, sum_add_distrib]
    linarith [k true true, k true false, k false true, k false false]
  --> this : 0 ≤ (S.V2 fun r => 1 / r) - S.V2 w - 2 * ∑ i ∈ s, (S.g2 (K i)) (R i) + ∑ i ∈ s, ∑ i_1 ∈ s, ((k2 ρ) (R i)) (R i_1) * (S.g2 (K i)) (K i_1)
  simp only [S.g2_ps.cm (K _) (R _)] at this
  --> this : 0 ≤ (S.V2 fun r => 1 / r) - S.V2 w - 2 * ∑ x ∈ s, (S.g2 (R x)) (K x) + …
  linarith

theorem onsager {w : ℝ → ℝ} (hw : Ker2 w) {ι κ} (s : Finset ι) (om : ι → O) (Gm : ι → ι → ℝ)
    (h : ∀ (x : Fin 12 → Space) (a : ℝ) (q : ι → ℝ), 0 ≤ (∑ i, ∑ j, w ‖x i - x j‖) * (a * a) + 2 * ∑ m ∈ s, (∑ i, (om m).1 (x i)) * a * q m + ∑ m ∈ s, ∑ l ∈ s, Gm m l * (q m * q l))
    (c : ι → ℝ) (t : Finset κ) (e : κ → O) (K : ι → κ → κ → ℝ) (hK : ∀ m p q, K m q p = -K m p q) :
    0 ≤ 12 * w 0 + S.V2 w + 2 * ∑ m ∈ s, (∑ x ∈ t ×ˢ t, K m x.1 x.2 * S.g1 (mul (om m) (e x.1)) (e x.2) - c m * S.V1 (om m).1) +
      ∑ m ∈ s, ∑ l ∈ s, Gm m l * (c m * c l + ∑ x ∈ t ×ˢ t, ∑ y ∈ t ×ˢ t, K m x.1 x.2 * K l y.1 y.2 * S.KS (e x.1) (e x.2) (e y.1) (e y.2)) := by
  let A (m : ι) : WS 12 := ∑ x ∈ t ×ˢ t, K m x.1 x.2 • S.EE (e x.1) (e x.2)
  have z (m : ι) (B : κ → κ → ℝ) (hB : ∀ p q, B p q = B q p) : ∑ x ∈ t ×ˢ t, K m x.1 x.2 * B x.1 x.2 = 0 := by
    have : ∑ x ∈ t ×ˢ t, K m x.1 x.2 * B x.1 x.2 = -∑ x ∈ t ×ˢ t, K m x.1 x.2 * B x.1 x.2 := by
      conv_lhs => rw [sum_product_right]
      --> ⊢ ∑ y ∈ t, ∑ x ∈ t, K m (x, y).1 (x, y).2 * B (x, y).1 (x, y).2 = -∑ x ∈ t ×ˢ t, K m x.1 x.2 * B x.1 x.2
      simp only [sum_product, ← sum_neg_distrib]
      --> ⊢ ∑ x ∈ t, ∑ x_1 ∈ t, K m x_1 x * B x_1 x = ∑ x ∈ t, ∑ x_1 ∈ t, -(K m x x_1 * B x x_1)
      exact sum_congr rfl fun p _ => sum_congr rfl fun q _ => by rw [hK, hB, neg_mul]
    linarith
  have a0 (m : ι) : ip (A m) S.F = 0 := by simp only [A, lsum, EE_F]; /-> ⊢ ∑ x ∈ t ×ˢ t, K m x.1 x.2 * (S.g1 (e x.1)) (e x.2) = 0 -/ exact z m _ fun p q => S.g1_ps.cm (e p) (e q)
  have a1 (m : ι) : ip (dG (∑ s, so s (om m)) S.F) (A m) = ∑ x ∈ t ×ˢ t, K m x.1 x.2 * S.g1 (mul (om m) (e x.1)) (e x.2) := by
    have mm (a : Bool) (f : O) : mul (∑ s, so s (om m)) (so a f) = so a (mul (om m) f) := dext fun ⟨x, b⟩ => by cases a <;> cases b <;> simp [so_ap]
    have (f g : O) : ip (dG (∑ s, so s (om m)) S.F) (S.EE f g) = S.g1 (mul (om m) f) g + ∑ a, ip (dG (∑ s, so s (om m)) (an (n := 11) (so a f) S.F)) (an (n := 11) (so a g) S.F) := by
      rw [EE, map_sum, g1_eq, ← sum_add_distrib]
      --> ⊢ ∑ x, … (S.ex ((so x) f) ((so x) g)) = ∑ x, ((ip ((an ((so x) ((mul (om m)) f))) S.F)) ((an ((so x) g)) S.F) + (ip ((dG (∑ s, (so s) (om m))) ((an ((so x) f)) S.F))) ((an ((so x) g)) S.F))
      exact sum_congr rfl fun a _ => by rw [← mm]; /-> a : Bool;  x✝ : a ∈ univ  ⊢ … (S.ex ((so a) f) ((so a) g)) = (ip ((an ((mul (∑ s, (so s) (om m))) ((so a) f))) S.F)) ((an ((so a) g)) S.F) + (ip ((dG (∑ s, (so s) (om m))) ((an ((so a) f)) S.F))) ((an ((so a) g)) S.F) -/ exact ip_dG (n := 11) _ _ S.alt _
    simp only [A, rsum, this, mul_add, sum_add_distrib]
    --> ⊢ … + ∑ x ∈ t ×ˢ t, K m x.1 x.2 * ∑ a, (ip ((dG (∑ s, (so s) (om m))) ((an ((so a) (e x.1))) S.F))) ((an ((so a) (e x.2))) S.F) = ∑ x ∈ t ×ˢ t, K m x.1 x.2 * (S.g1 ((mul (om m)) (e x.1))) (e x.2)
    rw [z m (fun p q => ∑ a, ip (dG (∑ s, so s (om m)) (an (n := 11) (so a (e p)) S.F)) (an (n := 11) (so a (e q)) S.F)) fun p q => sum_congr rfl fun a _ => dG_cm _ _ _, add_zero]
  have dg (m : ι) (z : Fin 12 → XS) : (dG (∑ s, so s (om m)) S.F).1 z = (∑ i, (om m).1 (z i).1) * S.F.1 z := by
    rw [dG_ap]; congr 2; ext i; /-> i : Fin 12  ⊢ (∑ s, (so s) (om m)).val (z i) = (om m).val (z i).1 -/ cases h : (z i).2 <;> simp [so_ap, h]
  have := (((S.V2_all hw).add ((NI.sum s fun m => (NI.ip (dG (∑ s, so s (om m)) S.F) (A m)).sub ((S.V1_all (dbm (om m)).ker).cmul (c m))).cmul 2)).add
    (NI.sum s fun m => NI.sum s fun l => (NI.ip (A m - c m • S.F) (A l - c l • S.F)).cmul (Gm m l))).nn fun z => by
      --> z : Fin 12 → XS
      --> ⊢ 0 ≤ (∑ i, ∑ j, w ‖(z i).1 - (z j).1‖) * (S.F.val z * S.F.val z) + 2 * ∑ i ∈ s, (((dG (∑ s, (so s) (om i))) S.F).val z * (A i).val z - c i * ((∑ i_1, (om i).val (z i_1).1) * (S.F.val z * S.F.val z))) + ∑ i ∈ s, ∑ i_1 ∈ s, Gm i i_1 * ((A i - c i • S.F).val z * (A i_1 - c i_1 • S.F).val z)
      refine (h (fun i => (z i).1) (S.F.1 z) fun m => (A m - c m • S.F).1 z).trans_eq ?_
      --> ⊢ … + 2 * ∑ m ∈ s, (∑ i, (om m).val (z i).1) * S.F.val z * (A m - c m • S.F).val z + ∑ m ∈ s, ∑ l ∈ s, Gm m l * ((A m - c m • S.F).val z * (A l - c l • S.F).val z) = (∑ i, ∑ j, w ‖(z i).1 - (z j).1‖) * (S.F.val z * S.F.val z) + … + …
      congr 3; /-> ⊢ ∑ m ∈ s, (∑ i, (om m).val (z i).1) * S.F.val z * (A m - c m • S.F).val z = ∑ i ∈ s, (((dG (∑ s, (so s) (om i))) S.F).val z * (A i).val z - c i * ((∑ i_1, (om i).val (z i_1).1) * (S.F.val z * S.F.val z))) -/ exact sum_congr rfl fun m _ => by rw [dg, d_sub, d_smul]; /-> m : ι;  x✝ : m ∈ s  ⊢ … * ((A m).val z - c m * S.F.val z) = (∑ i, (om m).val (z i).1) * S.F.val z * (A m).val z - c m * ((∑ i, (om m).val (z i).1) * (S.F.val z * S.F.val z)) -/ ring
  --> this : 0 ≤ 12 * w 0 + S.V2 w + 2 * ∑ i ∈ s, ((ip ((dG (∑ s, (so s) (om i))) S.F)) (A i) - c i * S.V1 (om i).val) + ∑ i ∈ s, ∑ i_1 ∈ s, Gm i i_1 * (ip (A i - c i • S.F)) (A i_1 - c i_1 • S.F)
  simp only [a1] at this
  --> this : 0 ≤ 12 * w 0 + S.V2 w + 2 * ∑ x ∈ s, (∑ x_1 ∈ t ×ˢ t, K x x_1.1 x_1.2 * (S.g1 ((mul (om x)) (e x_1.1))) (e x_1.2) - c x * S.V1 (om x).val) + …
  refine this.trans_eq ?_
  --> ⊢ 12 * w 0 + S.V2 w + 2 * ∑ x ∈ s, (∑ x_1 ∈ t ×ˢ t, K x x_1.1 x_1.2 * (S.g1 ((mul (om x)) (e x_1.1))) (e x_1.2) - c x * S.V1 (om x).val) + ∑ i ∈ s, ∑ i_1 ∈ s, Gm i i_1 * (ip (A i - c i • S.F)) (A i_1 - c i_1 • S.F) = …
  congr 1; refine sum_congr rfl fun m _ => sum_congr rfl fun l _ => ?_
  --> m : ι;  x✝¹ : m ∈ s;  l : ι;  x✝ : l ∈ s  ⊢ Gm m l * (ip (A m - c m • S.F)) (A l - c l • S.F) = …
  simp only [map_sub, LinearMap.sub_apply, map_smul, LinearMap.smul_apply, ip_cm S.F (A _), a0, S.norm]
  --> ⊢ Gm m l * ((ip (A m)) (A l) - c m • 0 - c l • (0 - c m • 1)) = …
  simp only [A, bsum, EE_EE, smul_eq_mul]; /-> ⊢ Gm m l * (∑ x ∈ t ×ˢ t, ∑ x_1 ∈ t ×ˢ t, K m x.1 x.2 * K l x_1.1 x_1.2 * S.KS (e x.1) (e x.2) (e x_1.1) (e x_1.2) - c m * 0 - c l * (0 - c m * 1)) = Gm m l * (c m * c l + ∑ x ∈ t ×ˢ t, ∑ x_1 ∈ t ×ˢ t, K m x.1 x.2 * K l x_1.1 x_1.2 * S.KS (e x.1) (e x.2) (e x_1.1) (e x_1.2)) -/ ring

theorem lift (U : O) (mu : ℝ) {ι κ} (s : Finset ι) (t : Finset κ) (p q : ι → O) (g : κ → O) (N : κ → κ → ℝ)
    (h : ∀ (u : H1) (z : κ → ℝ), 0 ≤ kin u u - wip Vn (vl u) (vl u) + wip U.1 (vl u) (vl u) - mu * dot (vl u) (vl u) + ∑ i ∈ s, dot (p i) (vl u) * dot (q i) (vl u)
      + 2 * ∑ j ∈ t, z j * dot (g j) (vl u) + ∑ j ∈ t, ∑ l ∈ t, N j l * (z j * z l))
    (b eta : κ → O) (hb : ∀ j l, N j l = 0 ∨ b j = b l) :
    0 ≤ S.T - S.V1 Vn + S.V1 U.1 - mu * 12 + ∑ i ∈ s, S.g1 (p i) (q i) + 2 * ∑ j ∈ t, S.g4 (g j) (eta j) (b j) (b j)
      + ∑ j ∈ t, ∑ l ∈ t, N j l * (dot (eta j) (eta l) * S.g4 (b j) (b j) (b j) (b j)) := by
  let B (j : κ) (a : Bool) : WS 10 := S.aa (so a (b j)) (so (!a) (b j))
  let Z (j : κ) (a : Bool) : WS 11 := cr (n := 10) (so (!a) (eta j)) (B j a)
  have hT : NI (fun r : Fin 11 → XS => 1 / 2 * ∑ k, ∑ a, dot (sp a (hd r (S.D k))) (sp a (hd r (S.D k)))) S.T :=
    ((HI.sum univ fun k _ => HI.spin (n := 11) (dot_hi (S.D k) (S.D k))).cmul (1 / 2)).congr (fun r => by simp only [dot_eq]; rfl) (by rw [T, mul_inv_cancel_left₀ (by positivity)])
  have h1 : NI (fun r : Fin 11 → XS => ∑ s, dot (sp s (hd r S.F)) (sp s (hd r S.F))) 12 := (S.V1_sl (BM.const 1).ker).congr (fun _ => rfl) (by
    --> ⊢ (S.V1 fun x => 1) = 12
    have := S.norm; rw [ip_eq, dot] at this; rw [V1]; simp only [Nat.factorial] at *; norm_num at *; /-> hT : NI (fun r => 1 / 2 * ∑ k, ((dot ((sp true) ((hd r) (S.D k)))) ((sp true) ((hd r) (S.D k))) + (dot ((sp false) ((hd r) (S.D k)))) ((sp false) ((hd r) (S.D k))))) S.T;  this : 1 / 479001600 * ((wip fun x => 1) S.F) S.F = 1  ⊢ 1 / 39916800 * ((wip fun z => 1) S.F) S.F = 12 -/ linarith)
  have := ((((((hT.sub (S.V1_sl ker_Vn)).add (S.V1_sl (dbm U).ker)).sub (h1.cmul mu)).add
    (NI.sum s fun i => NI.sum univ fun a => NI.ip (an (n := 11) (so a (p i)) S.F) (an (n := 11) (so a (q i)) S.F))).add
    ((NI.sum t fun j => NI.sum univ fun a => NI.ip (Z j a) (an (n := 11) (so a (g j)) S.F)).cmul 2)).add
    (NI.sum t fun j => NI.sum t fun l => (NI.sum univ fun a => NI.ip (Z j a) (Z l a)).cmul (N j l))).nn fun r => by
      --> r : Fin 11 → XS  ⊢ (long)
      obtain ⟨u, u1, u2⟩ := S.slice true r
      --> u : H1;  u1 : vl u = (sp true) ((hd r) S.F)
      --> u2 : ∀ (k : Fin 3), (dv k) u = (sp true) ((hd r) (S.D k))  ⊢ (long)
      obtain ⟨v, v1, v2⟩ := S.slice false r
      --> v : H1;  v1 : vl v = (sp false) ((hd r) S.F)
      --> v2 : ∀ (k : Fin 3), (dv k) v = (sp false) ((hd r) (S.D k))  ⊢ (long)
      have hu := h u fun j => (Z j true).1 r
      --> hu : 0 ≤ (kin u) u - ((wip Vn) (vl u)) (vl u) + ((wip U.val) (vl u)) (vl u) - mu * (dot (vl u)) (vl u) + ∑ i ∈ s, (dot (p i)) (vl u) * (dot (q i)) (vl u) + 2 * ∑ j ∈ t, (Z j true).val r * (dot (g j)) (vl u) + ∑ j ∈ t, ∑ l ∈ t, N j l * ((Z j true).val r * (Z l true).val r)
      --> ⊢ (long)
      have hv := h v fun j => (Z j false).1 r
      --> hv : 0 ≤ (kin v) v - ((wip Vn) (vl v)) (vl v) + ((wip U.val) (vl v)) (vl v) - mu * (dot (vl v)) (vl v) + ∑ i ∈ s, (dot (p i)) (vl v) * (dot (q i)) (vl v) + 2 * ∑ j ∈ t, (Z j false).val r * (dot (g j)) (vl v) + ∑ j ∈ t, ∑ l ∈ t, N j l * ((Z j false).val r * (Z l false).val r)
      --> ⊢ (long)
      simp only [kin_eq, u1, u2, v1, v2] at hu hv
      simp only [Fintype.sum_bool, mul_add, sum_add_distrib, an_so]
      linarith
  --> this : 0 ≤ S.T - S.V1 Vn + S.V1 U.val - mu * 12 + ∑ i ∈ s, ∑ i_1, (ip ((an ((so i_1) (p i))) S.F)) ((an ((so i_1) (q i))) S.F) + 2 * ∑ i ∈ t, ∑ i_1, (ip (Z i i_1)) ((an ((so i_1) (g i))) S.F) + ∑ i ∈ t, ∑ i_1 ∈ t, N i i_1 * ∑ i_2, (ip (Z i i_2)) (Z i_1 i_2)
  have bb (f g : O) (j : κ) : S.g4 f g (b j) (b j) = ∑ a, ip (S.aa (so a f) (so (!a) g)) (B j a) := by
    simp [g4_m, m2, aa_self, B]; /-> ⊢ (ip (S.aa ((so false) f) ((so true) g))) (S.aa ((so false) (b j)) ((so true) (b j))) + (ip (S.aa ((so true) f) ((so false) g))) (S.aa ((so true) (b j)) ((so false) (b j))) = (ip (S.aa ((so true) f) ((so false) g))) (S.aa ((so true) (b j)) ((so false) (b j))) + (ip (S.aa ((so false) f) ((so true) g))) (S.aa ((so false) (b j)) ((so true) (b j))) -/ ring
  have e1 (j : κ) : ∑ a, ip (Z j a) (an (n := 11) (so a (g j)) S.F) = S.g4 (g j) (eta j) (b j) (b j) := by
    rw [bb]; /-> ⊢ ∑ a, (ip (Z j a)) ((an ((so a) (g j))) S.F) = ∑ a, (ip (S.aa ((so a) (g j)) ((so !a) (eta j)))) (B j a) -/ exact sum_congr rfl fun a _ => (ip_cr (n := 10) _ _ (S.alt.an _)).trans (ip_cm _ _)
  let Y (j : κ) (a : Bool) : WS 9 := an (n := 9) (so (!a) (eta j)) (B j a)
  have e2 (j l : κ) : N j l * ∑ a, ip (Z j a) (Z l a) = N j l * (dot (eta j) (eta l) * S.g4 (b j) (b j) (b j) (b j)) - N j l * ∑ a, ip (Y j a) (Y l a) := by
    rcases hb j l with e | e
    --> e : N j l = 0
    · simp [e]
    --> e : b j = b l
    rw [← mul_sub, bb, mul_sum _ _ (dot _ _), ← sum_sub_distrib]; congr 2; ext a
    --> a : Bool
    --> ⊢ (ip (Z j a)) (Z l a) = (dot (eta j)) (eta l) * (ip (S.aa ((so a) (b j)) ((so !a) (b j)))) (B j a) - (ip (Y j a)) (Y l a)
    have eB : B l a = B j a := by simp only [B, e]
    have al : Alt (B j a) := (S.alt.an _).an _
    simp only [Z, Y, eB]
    --> ⊢ (ip ((cr ((so !a) (eta j))) (B j a))) ((cr ((so !a) (eta l))) (B j a)) = … - (ip ((an ((so !a) (eta j))) (B j a))) ((an ((so !a) (eta l))) (B j a))
    refine (ip_cc (n := 9) _ _ al al).trans ?_
    --> ⊢ (dot ((so !a) (eta j))) ((so !a) (eta l)) * (ip (B j a)) (B j a) - (ip ((an ((so !a) (eta l))) (B j a))) ((an ((so !a) (eta j))) (B j a)) = …
    rw [dot_so, if_pos rfl, ip_cm (an _ _)]
  have e3 := (NI.sum t fun j => NI.sum t fun l => (NI.sum univ fun a => NI.ip (Y j a) (Y l a)).cmul (N j l)).nn fun r => by
    --> r : Fin 9 → XS  ⊢ 0 ≤ ∑ i ∈ t, ∑ i_1 ∈ t, N i i_1 * ∑ i_2, (Y i i_2).val r * (Y i_1 i_2).val r
    have k (a : Bool) := h 0 fun j => (Y j a).1 r
    --> k : ∀ (a : Bool), 0 ≤ (kin 0) 0 - ((wip Vn) (vl 0)) (vl 0) + ((wip U.val) (vl 0)) (vl 0) - mu * (dot (vl 0)) (vl 0) + ∑ i ∈ s, (dot (p i)) (vl 0) * (dot (q i)) (vl 0) + 2 * ∑ j ∈ t, (Y j a).val r * (dot (g j)) (vl 0) + ∑ j ∈ t, ∑ l ∈ t, N j l * ((Y j a).val r * (Y l a).val r)
    simp only [map_zero, mul_zero, sum_const_zero, sub_zero, add_zero, zero_add] at k
    --> k : ∀ (a : Bool), 0 ≤ ∑ j ∈ t, ∑ l ∈ t, N j l * ((Y j a).val r * (Y l a).val r)
    simp only [Fintype.sum_bool, mul_add, sum_add_distrib]
    --> ⊢ 0 ≤ ∑ x ∈ t, ∑ x_1 ∈ t, N x x_1 * ((Y x true).val r * (Y x_1 true).val r) + ∑ x ∈ t, ∑ x_1 ∈ t, N x x_1 * ((Y x false).val r * (Y x_1 false).val r)
    exact add_nonneg (k _) (k _)
  --> e3 : 0 ≤ ∑ i ∈ t, ∑ i_1 ∈ t, N i i_1 * ∑ i_2, (ip (Y i i_2)) (Y i_1 i_2)
  simp only [e1, e2, ← g1_eq, sum_sub_distrib] at this
  --> this : 0 ≤ … + ∑ x ∈ s, (S.g1 (p x)) (q x) + 2 * ∑ x ∈ t, S.g4 (g x) (eta x) (b x) (b x) + (∑ x ∈ t, ∑ x_1 ∈ t, N x x_1 * ((dot (eta x)) (eta x_1) * S.g4 (b x) (b x) (b x) (b x)) - ∑ x ∈ t, ∑ x_1 ∈ t, N x x_1 * ∑ a, (ip (Y x a)) (Y x_1 a))
  linarith
end St

lemma cs_dom {α : Type} [MeasureSpace α] [Wt α] [TopologicalSpace α] [OpensMeasurableSpace α] (hw : Continuous (wt : α → ℝ)) {f : α → ℝ} (hc : Continuous f) (hs : HasCompactSupport f) : f ∈ DomS α := by
  obtain ⟨C, hC⟩ := (hs.mul_right (f' := fun x => (wt x)⁻¹)).exists_bound_of_continuous (hc.mul (hw.inv₀ fun x => (Wt.pos x).ne'))
  --> C : ℝ;  hC : ∀ (x : α), ‖(f * fun x => (wt x)⁻¹) x‖ ≤ C
  refine ⟨hc.measurable, C, fun x => ?_⟩
  --> x : α  ⊢ |f x| ≤ C * wt x
  have := hC x
  --> this : ‖(f * fun x => (wt x)⁻¹) x‖ ≤ C
  rwa [Pi.mul_apply, norm_mul, norm_inv, Real.norm_of_nonneg (Wt.pos x).le, mul_inv_le_iff₀ (Wt.pos x)] at this
lemma pauli_perm {ψ : (Fin 12 → Space) → ℝ} (h : Pauli 6 ψ) (p : Equiv.Perm (Fin 12)) (hp : ∀ i, (p i).1 < 6 ↔ i.1 < 6) (x) : ψ (x ∘ p) = Equiv.Perm.sign p * ψ x := by
  induction hn : p.support.card using Nat.strong_induction_on generalizing p x with
  | _ n ih =>
  --> n : ℕ
  --> ih : ∀ m < n, ∀ (p : Equiv.Perm (Fin 12)), (∀ (i : Fin 12), ↑(p i) < 6 ↔ ↑i < 6) → ∀ (x : Fin 12 → Space), #p.support = m → ψ (x ∘ ⇑p) = ↑↑(Equiv.Perm.sign p) * ψ x
  --> hn : #p.support = n
  by_cases e : ∀ i, p i = i
  --> e : ∀ (i : Fin 12), p i = i
  · obtain rfl : p = 1 := Equiv.ext e
    --> ⊢ ψ (x ∘ ⇑1) = ↑↑(Equiv.Perm.sign 1) * ψ x
    simp
  --> e : ¬∀ (i : Fin 12), p i = i
  obtain ⟨i, hi⟩ := not_forall.1 e
  --> i : Fin 12;  hi : ¬p i = i
  have := ih _ (hn ▸ Equiv.Perm.card_support_swap_mul hi) (Equiv.swap i (p i) * p) (fun j => by
    --> j : Fin 12  ⊢ ↑((Equiv.swap i (p i) * p) j) < 6 ↔ ↑j < 6
    rw [← hp j, Equiv.Perm.mul_apply, Equiv.swap_apply_def]; split_ifs with a b
    --> a : p j = i  ⊢ ↑(p i) < 6 ↔ ↑(p j) < 6
    · rw [a, hp]
    --> a : ¬p j = i;  b : p j = p i  ⊢ ↑i < 6 ↔ ↑(p j) < 6
    · rw [b, hp]
    --> a : ¬p j = i;  b : ¬p j = p i  ⊢ ↑(p j) < 6 ↔ ↑(p j) < 6
    · rfl) (x ∘ Equiv.swap i (p i)) rfl
  --> this : ψ ((x ∘ ⇑(Equiv.swap i (p i))) ∘ ⇑(Equiv.swap i (p i) * p)) = ↑↑(Equiv.Perm.sign (Equiv.swap i (p i) * p)) * ψ (x ∘ ⇑(Equiv.swap i (p i)))
  rw [h i (p i) (Ne.symm hi) (hp i).symm] at this
  --> this : ψ ((x ∘ ⇑(Equiv.swap i (p i))) ∘ ⇑(Equiv.swap i (p i) * p)) = ↑↑(Equiv.Perm.sign (Equiv.swap i (p i) * p)) * -ψ x
  simpa [Function.comp_def, Ne.symm hi] using this
lemma pot_eq (x : Fin 12 → Space) : (molecule 12 6 nuclei).potential x = 1 / 2 * ∑ i, ∑ j, 1 / ‖x i - x j‖ - ∑ i, Vn (x i) + nuclearRepulsion nuclei := by
  have e (i j : Fin 12) : 1 / ‖x i - x j‖ = (if j < i then 1 / ‖x i - x j‖ else 0) + if i < j then 1 / ‖x j - x i‖ else 0 := by
    rcases lt_trichotomy i j with h | h | h
    --> h : i < j
    · simp [h, h.not_gt, norm_sub_rev]
    --> h : i = j
    · simp [h]
    --> h : j < i
    · simp [h, h.not_gt]
  rw [sum_congr rfl fun i _ => sum_congr rfl fun j _ => e i j]
  --> ⊢ (molecule 12 6 nuclei).potential x = 1 / 2 * ∑ i, ∑ j, ((if j < i then 1 / ‖x i - x j‖ else 0) + if i < j then 1 / ‖x j - x i‖ else 0) - ∑ i, Vn (x i) + nuclearRepulsion nuclei
  simp only [sum_add_distrib]
  --> ⊢ (molecule 12 6 nuclei).potential x = 1 / 2 * ((∑ x_1, ∑ x_2, if x_2 < x_1 then 1 / ‖x x_1 - x x_2‖ else 0) + ∑ x_1, ∑ x_2, if x_1 < x_2 then 1 / ‖x x_2 - x x_1‖ else 0) - ∑ i, Vn (x i) + nuclearRepulsion nuclei
  rw [sum_comm (f := fun i j => if i < j then 1 / ‖x j - x i‖ else 0)]
  --> ⊢ (molecule 12 6 nuclei).potential x = 1 / 2 * (… + ∑ y, ∑ x_1, if x_1 < y then 1 / ‖x y - x x_1‖ else 0) - ∑ i, Vn (x i) + nuclearRepulsion nuclei
  simp only [molecule, coulomb, Vn, ← sum_filter, filter_gt_eq_Iio, sum_sub_distrib]; /-> ⊢ ∑ x_1, ∑ j < x_1, 1 / ‖x x_1 - x j‖ - ∑ x_1, (List.map (fun n => n.1 / ‖x x_1 - n.2‖) nuclei).sum + nuclearRepulsion nuclei = 1 / 2 * (∑ x_1, ∑ j < x_1, 1 / ‖x x_1 - x j‖ + ∑ x_1, ∑ j < x_1, 1 / ‖x x_1 - x j‖) - ∑ x_1, (List.map (fun n => n.1 / ‖x x_1 - n.2‖) nuclei).sum + nuclearRepulsion nuclei -/ ring

theorem toSt {ψ : (Fin 12 → Space) → ℝ} (h : (molecule 12 6 nuclei).IsState ψ) :
    ∃ S : St, (molecule 12 6 nuclei).energy ψ = S.T - S.V1 Vn + S.V2 (fun r => 1 / r) / 2 + nuclearRepulsion nuclei := by
  classical
  obtain ⟨hd, hs, hp, h1⟩ := h
  --> hd : ContDiff ℝ (↑⊤) ψ;  hs : HasCompactSupport ψ;  hp : (molecule 12 6 nuclei).Allowed ψ
  --> h1 : ∫ (x : Fin 12 → Space), ψ x ^ 2 = 1
  let ok (σ : Fin 12 → Bool) (p : Equiv.Perm (Fin 12)) := ∀ i, σ (p i) = decide (i.1 < 6)
  let P σ : Equiv.Perm (Fin 12) := Classical.epsilon (ok σ)
  let k0 σ : ℝ := if ∃ p, ok σ p then Equiv.Perm.sign (P σ) else 0
  have anti (q : Equiv.Perm (Fin 12)) (σ) (x : Fin 12 → Space) : k0 (σ ∘ q) * ψ ((x ∘ q) ∘ P (σ ∘ q)) = Equiv.Perm.sign q * (k0 σ * ψ (x ∘ P σ)) := by
    have e : (∃ p, ok (σ ∘ q) p) ↔ ∃ p, ok σ p := ⟨fun ⟨p, h⟩ => ⟨q * p, h⟩, fun ⟨p, h⟩ => ⟨q⁻¹ * p, by simpa [ok] using h⟩⟩
    by_cases g : ∃ p, ok σ p
    --> g : ∃ p, ok σ p
    · have a : ok σ (P σ) := Classical.epsilon_spec g
      have b : ok (σ ∘ q) (P (σ ∘ q)) := Classical.epsilon_spec (e.2 g)
      have := pauli_perm hp ((P σ)⁻¹ * q * P (σ ∘ q)) (fun i => decide_eq_decide.1 (by rw [← a, ← b]; simp)) (x ∘ P σ)
      --> this : ψ ((x ∘ ⇑(P σ)) ∘ ⇑((P σ)⁻¹ * q * P (σ ∘ ⇑q))) = ↑↑(Equiv.Perm.sign ((P σ)⁻¹ * q * P (σ ∘ ⇑q))) * ψ (x ∘ ⇑(P σ))
      rw [show (x ∘ P σ) ∘ ⇑((P σ)⁻¹ * q * P (σ ∘ q)) = (x ∘ q) ∘ P (σ ∘ q) by ext1 i; simp] at this
      --> this : ψ ((x ∘ ⇑q) ∘ ⇑(P (σ ∘ ⇑q))) = ↑↑(Equiv.Perm.sign ((P σ)⁻¹ * q * P (σ ∘ ⇑q))) * ψ (x ∘ ⇑(P σ))
      simp only [k0, if_pos g, if_pos (e.2 g), this, map_mul, Equiv.Perm.sign_inv]
      --> ⊢ ↑↑(Equiv.Perm.sign (P (σ ∘ ⇑q))) * (↑↑(Equiv.Perm.sign (P σ) * Equiv.Perm.sign q * Equiv.Perm.sign (P (σ ∘ ⇑q))) * ψ (x ∘ ⇑(P σ))) = ↑↑(Equiv.Perm.sign q) * (↑↑(Equiv.Perm.sign (P σ)) * ψ (x ∘ ⇑(P σ)))
      rcases Int.units_eq_one_or (Equiv.Perm.sign (P (σ ∘ q))) with h | h <;> simp [h] <;> ring
    --> g : ¬∃ p, ok σ p
    · simp only [k0, if_neg g, if_neg (mt e.1 g)]; /-> ⊢ 0 * ψ ((x ∘ ⇑q) ∘ ⇑(P (σ ∘ ⇑q))) = ↑↑(Equiv.Perm.sign q) * (0 * ψ (x ∘ ⇑(P σ))) -/ simp
  have pos : 0 < ∑ σ, k0 σ ^ 2 := sum_pos' (fun _ _ => sq_nonneg _) ⟨fun i => decide (i.1 < 6), mem_univ _, by
    --> ⊢ 0 < (k0 fun i => decide (↑i < 6)) ^ 2
    simp only [k0]; rw [if_pos ⟨1, fun _ => rfl⟩]; /-> ⊢ 0 < ↑↑(Equiv.Perm.sign (P fun i => decide (↑i < 6))) ^ 2 -/ exact sq_pos_of_ne_zero (by simp)⟩
  clear_value k0 P
  obtain ⟨c, hc⟩ : ∃ c : ℝ, ∑ σ, (c * k0 σ) ^ 2 = (12).factorial := ⟨√((12).factorial / ∑ σ, k0 σ ^ 2), by
    --> ⊢ ∑ σ, (√(↑(Nat.factorial 12) / ∑ σ, k0 σ ^ 2) * k0 σ) ^ 2 = ↑(Nat.factorial 12)
    simp only [mul_pow, ← mul_sum]; /-> ⊢ √(↑(Nat.factorial 12) / ∑ σ, k0 σ ^ 2) ^ 2 * ∑ i, k0 i ^ 2 = ↑(Nat.factorial 12) -/ rw [sq_sqrt (by positivity), div_mul_cancel₀ _ pos.ne']⟩
  let sg (z : Fin 12 → XS) : Fin 12 → Bool := fun i => (z i).2
  let ps (z : Fin 12 → XS) : Fin 12 → Space := fun i => (z (P (sg z) i)).1
  have msg : Measurable sg := by fun_prop
  have mps : Measurable ps := (measurable_from_prod_countable_left (f := fun p : (Fin 12 → XS) × (Fin 12 → Bool) => fun i => (p.1 (P p.2 i)).1) fun σ => by simp only []; fun_prop).comp (measurable_id.prodMk msg)
  have mk {f : (Fin 12 → Space) → ℝ} (hc : Continuous f) (hs : HasCompactSupport f) : ∃ F : WS 12, ∀ z, F.1 z = c * k0 (sg z) * f (ps z) := by
    have bm : BM fun σ => c * k0 σ := ⟨measurable_of_finite _, _, fun σ => single_le_sum (f := fun σ => |c * k0 σ|) (fun _ _ => abs_nonneg _) (mem_univ σ)⟩
    exact ⟨bmul (bm.comp msg) (pull ps mps 1 (fun z => by simpa [wt_pi, wt_prod, wt_bool] using Equiv.prod_comp (P (sg z)) fun i => wt (z i).1)
      ⟨f, cs_dom (by show Continuous fun z : Fin 12 → Space => ∏ i, exp (-‖z i‖); fun_prop) hc hs⟩), fun z => rfl⟩
  obtain ⟨F, hF⟩ := mk hd.continuous hs
  --> F : WS 12;  hF : ∀ (z : Fin 12 → XS), F.val z = c * k0 (sg z) * ψ (ps z)
  have mD (i : Fin 12) (k : Fin 3) : ∃ D : WS 12, ∀ z, D.1 z = c * k0 (sg z) * fderiv ℝ ψ (ps z) (Pi.single ((P (sg z)).symm i) (ee k)) := by
    choose D hD using fun j : Fin 12 => mk (f := fun x => fderiv ℝ ψ x (Pi.single j (ee k))) ((hd.continuous_fderiv (by simp)).clm_apply continuous_const) (hs.fderiv_apply ℝ _)
    --> D : Fin 12 → WS 12
    --> hD : ∀ (j : Fin 12) (z : Fin 12 → XS), (D j).val z = c * k0 (sg z) * (fderiv ℝ ψ (ps z)) (Pi.single j (ee k))
    have bm (j : Fin 12) : BM fun σ => if (P σ).symm i = j then (1 : ℝ) else 0 := ⟨measurable_of_finite _, 1, fun σ => by simp only []; /-> j : Fin 12;  σ : Fin 12 → Bool  ⊢ |if (Equiv.symm (P σ)) i = j then 1 else 0| ≤ 1 -/ split_ifs <;> simp⟩
    exact ⟨∑ j, bmul ((bm j).comp msg) (D j), fun z => by simp [dsum, hD]⟩
  choose D hD using mD
  --> D : Fin 12 → Fin 3 → WS 12
  --> hD : ∀ (i : Fin 12) (k : Fin 3) (z : Fin 12 → XS), (D i k).val z = c * k0 (sg z) * (fderiv ℝ ψ (ps z)) (Pi.single ((Equiv.symm (P (sg z))) i) (ee k))
  have antiF (p : Equiv.Perm (Fin 12)) (z : Fin 12 → XS) : F.1 (z ∘ p) = Equiv.Perm.sign p * F.1 z := by
    rw [hF, hF, mul_assoc, mul_assoc, mul_left_comm _ c]; congr 1; /-> ⊢ k0 (sg (z ∘ ⇑p)) * ψ (ps (z ∘ ⇑p)) = ↑↑(Equiv.Perm.sign p) * (k0 (sg z) * ψ (ps z)) -/ exact anti p (sg z) fun i => (z i).1
  have der (i k) (z : Fin 12 → XS) : HasDerivAt (fun t : ℝ => F.1 fun j => ((z j).1 + t • (Pi.single i (ee k) : Fin 12 → Space) j, (z j).2)) ((D i k).1 z) 0 := by
    simp only [hF, hD]
    --> ⊢ HasDerivAt (fun t => c * k0 (sg …) * ψ (ps fun j => ((z j).1 + t • Pi.single i (ee k) j, (z j).2))) (c * k0 (sg z) * (fderiv ℝ ψ (ps z)) (Pi.single ((Equiv.symm (P (sg z))) i) (ee k))) 0
    have := HasDerivAt.const_mul (c * k0 (sg z)) (((hd.differentiable (by simp)) (ps z)).hasFDerivAt.hasLineDerivAt (Pi.single ((P (sg z)).symm i) (ee k)))
    --> this : HasDerivAt (fun y => c * k0 (sg z) * ψ (ps z + y • Pi.single ((Equiv.symm (P (sg z))) i) (ee k))) (c * k0 (sg z) * (fderiv ℝ ψ (ps z)) (Pi.single ((Equiv.symm (P (sg z))) i) (ee k))) 0
    refine this.congr_of_eventuallyEq (.of_forall fun t => congrArg (fun y => c * k0 (sg z) * ψ y) ?_)
    --> t : ℝ  ⊢ … = ps z + t • Pi.single ((Equiv.symm (P (sg z))) i) (ee k)
    ext1 j; /-> j : Fin 12  ⊢ ps (fun j => …) j = (ps z + …) j -/ simp [ps, sg, Pi.single_apply, Equiv.eq_symm_apply]
  have tr {f : (Fin 12 → Space) → ℝ} {v : ℝ} (h : NI (fun z => (c * k0 (sg z)) ^ 2 * f (ps z)) v) : v = ∫ x, f x := by
    have := (HI.mp h ((volume_measurePreserving_arrowProdEquivProdArrow Space Bool (Fin 12)).symm _)).right.2
    --> this : ∫ (x : Fin 12 → Bool), (fun y => ∫ (x : Fin 12 → Space), (c * k0 (sg ((MeasurableEquiv.arrowProdEquivProdArrow Space Bool (Fin 12)).symm (x, y)))) ^ 2 * f (ps ((MeasurableEquiv.arrowProdEquivProdArrow Space Bool (Fin 12)).symm (x, y)))) x = ↑(Nat.factorial 12) * v
    have e (σ : Fin 12 → Bool) : ∫ x : Fin 12 → Space, (c * k0 σ) ^ 2 * f (x ∘ P σ) = (c * k0 σ) ^ 2 * ∫ x, f x := by
      rw [integral_const_mul]; congr 1; /-> ⊢ ∫ (a : Fin 12 → Space), f (a ∘ ⇑(P σ)) = ∫ (x : Fin 12 → Space), f x -/ exact ((volume_measurePreserving_piCongrLeft (fun _ => Space) (P σ)).symm _).integral_comp' f
    have one (σ : Fin 12 → Bool) : (volume : Measure (Fin 12 → Bool)).real {σ} = 1 := by
      rw [Measure.real, volume_pi, Measure.pi_singleton]; /-> ⊢ (∏ i, volume {σ i}).toReal = 1 -/ simp [show (volume : Measure Bool) = .count from rfl]
    change ∫ σ : Fin 12 → Bool, ∫ x : Fin 12 → Space, (c * k0 σ) ^ 2 * f (x ∘ P σ) = _ at this
    --> this : ∫ (σ : Fin 12 → Bool) (x : Fin 12 → Space), (c * k0 σ) ^ 2 * f (x ∘ ⇑(P σ)) = ↑(Nat.factorial 12) * v
    rw [integral_fintype Integrable.of_finite] at this
    --> this : ∑ x, volume.real {x} • ∫ (x_1 : Fin 12 → Space), (c * k0 x) ^ 2 * f (x_1 ∘ ⇑(P x)) = ↑(Nat.factorial 12) * v
    simp only [e, one, one_smul, ← sum_mul, hc] at this
    --> this : ↑(Nat.factorial 12) * ∫ (x : Fin 12 → Space), f x = ↑(Nat.factorial 12) * v
    exact (mul_left_cancel₀ (by positivity) this).symm
  have nF : ip F F = 1 := (tr (f := fun x => ψ x ^ 2) ((NI.ip F F).congr (fun z => by rw [hF]; ring) rfl)).trans h1
  let S : St := ⟨F, D 0, antiF, nF, fun s r => ⟨⟨(sp s (LB.hd r F), fun k => sp s (LB.hd r (D 0 k))), by
    --> s : Bool;  r : Fin 11 → XS
    --> ⊢ Continuous ((sp s) ((LB.hd r) F), fun k => (sp s) ((LB.hd r) (D 0 k))).1.val
    have e (x : Space) : sg (Matrix.vecCons (x, s) r) = sg (Matrix.vecCons (0, s) r) := by ext j; /-> j : Fin 12  ⊢ sg (Matrix.vecCons (x, s) r) j = sg (Matrix.vecCons (0, s) r) j -/ exact Fin.cases rfl (fun _ => rfl) j
    show Continuous fun x => F.1 (Matrix.vecCons (x, s) r)
    simp only [hF, ps, e]
    --> ⊢ Continuous fun x => c * k0 (sg (Matrix.vecCons (0, s) r)) * ψ fun i => (Matrix.vecCons (x, s) r ((P (sg (Matrix.vecCons (0, s) r))) i)).1
    exact continuous_const.mul (hd.continuous.comp (continuous_pi fun i => continuous_fst.comp ((continuous_apply _).comp ((continuous_id.prodMk continuous_const).matrixVecCons continuous_const)))), fun k x => by
    --> s : Bool;  r : Fin 11 → XS;  k : Fin 3;  x : Space
    --> ⊢ HasDerivAt (fun t => ((sp s) ((LB.hd r) F), fun k => (sp s) ((LB.hd r) (D 0 k))).1.val (x + t • ee k)) ((((sp s) ((LB.hd r) F), fun k => (sp s) ((LB.hd r) (D 0 k))).2 k).val x) 0
    refine (der 0 k (Matrix.vecCons (x, s) r)).congr_of_eventuallyEq (.of_forall fun t => congrArg F.1 (funext fun j => ?_))
    --> t : ℝ;  j : Fin (Nat.succ 11)
    --> ⊢ (fun x => Matrix.vecCons x r) ((fun x => (x, s)) (x + t • ee k)) j = ((Matrix.vecCons (x, s) r j).1 + t • Pi.single 0 (ee k) j, (Matrix.vecCons (x, s) r j).2)
    refine Fin.cases ?_ (fun j => ?_) j <;> simp⟩, rfl, fun _ => rfl⟩⟩
  refine ⟨S, Eq.symm (tr ?_)⟩
  --> ⊢ NI (fun z => (c * k0 (sg z)) ^ 2 * (kinetic (molecule 12 6 nuclei).mass ψ (ps z) + (molecule 12 6 nuclei).potential (ps z) * ψ (ps z) ^ 2)) (… + nuclearRepulsion nuclei)
  have kk (i k) : NI (fun z => (D i k).1 z ^ 2) (ip (D 0 k) (D 0 k)) := (HI.perm (NI.ip (D 0 k) (D 0 k)) (Equiv.swap 0 i)).congr (fun z => by
    --> i : Fin 12;  k : Fin 3;  z : Fin 12 → XS
    --> ⊢ (D 0 k).val (z ∘ ⇑(Equiv.swap 0 i)) * (D 0 k).val (z ∘ ⇑(Equiv.swap 0 i)) = (D i k).val z ^ 2
    have := (der i k z).const_mul (Equiv.Perm.sign (Equiv.swap 0 i) : ℝ)
    --> this : HasDerivAt (fun y => ↑↑(Equiv.Perm.sign (Equiv.swap 0 i)) * F.val fun j => ((z j).1 + y • Pi.single i (ee k) j, (z j).2)) (↑↑(Equiv.Perm.sign (Equiv.swap 0 i)) * (D i k).val z) 0
    simp only [← antiF] at this
    --> this : HasDerivAt (fun y => F.val ((fun j => …) ∘ ⇑(Equiv.swap 0 i))) … 0
    rw [(der 0 k (z ∘ Equiv.swap 0 i)).unique (f₁' := Equiv.Perm.sign (Equiv.swap 0 i) * (D i k).1 z) (by
      --> ⊢ HasDerivAt (fun t => F.val fun j => (((z ∘ ⇑(Equiv.swap 0 i)) j).1 + t • Pi.single 0 (ee k) j, ((z ∘ ⇑(Equiv.swap 0 i)) j).2)) (↑↑(Equiv.Perm.sign (Equiv.swap 0 i)) * (D i k).val z) 0
      refine this.congr_of_eventuallyEq (.of_forall fun t => congrArg F.1 (funext fun j => ?_)); /-> t : ℝ;  j : Fin 12  ⊢ … = ((fun j => ((z j).1 + t • Pi.single i (ee k) j, (z j).2)) ∘ ⇑(Equiv.swap 0 i)) j -/ simp [Pi.single_apply, Equiv.swap_apply_eq_iff])]
    --> ⊢ ↑↑(Equiv.Perm.sign (Equiv.swap 0 i)) * (D i k).val z * (↑↑(Equiv.Perm.sign (Equiv.swap 0 i)) * (D i k).val z) = (D i k).val z ^ 2
    rcases Int.units_eq_one_or (Equiv.Perm.sign (Equiv.swap 0 i)) with h | h <;> rw [h] <;> simp [pow_two]) rfl
  refine (((((NI.sum univ fun i => NI.sum univ fun k => kk i k).cmul (1 / 2)).sub (S.V1_all ker_Vn)).add ((S.V2_all (k := fun r => 1 / r) ker_c2).cmul (1 / 2))).add ((NI.ip F F).cmul (nuclearRepulsion nuclei))).congr (fun z => ?_) ?_
  --> z : Fin 12 → XS
  --> ⊢ 1 / 2 * ∑ i, ∑ i_1, (D i i_1).val z ^ 2 - (∑ i, Vn (z i).1) * (S.F.val z * S.F.val z) + 1 / 2 * ((∑ i, ∑ j, 1 / ‖(z i).1 - (z j).1‖) * (S.F.val z * S.F.val z)) + nuclearRepulsion nuclei * (F.val z * F.val z) = …
  · have e1 : ∑ i, Vn (ps z i) = ∑ i, Vn (z i).1 := Equiv.sum_comp (P (sg z)) fun i => Vn (z i).1
    have e2 : ∑ i, ∑ j, 1 / ‖ps z i - ps z j‖ = ∑ i, ∑ j, 1 / ‖(z i).1 - (z j).1‖ :=
      Fintype.sum_equiv (P (sg z)) _ _ fun i => Fintype.sum_equiv (P (sg z)) _ _ fun j => rfl
    have e3 : 1 / 2 * ∑ i, ∑ k, (D i k).1 z ^ 2 = (c * k0 (sg z)) ^ 2 * kinetic (molecule 12 6 nuclei).mass ψ (ps z) := by
      simp only [kinetic, mul_sum]
      --> ⊢ ∑ x, ∑ i, 1 / 2 * (D x i).val z ^ 2 = ∑ x, ∑ i, (c * k0 (sg z)) ^ 2 * ((fderiv ℝ ψ (ps z)) (Pi.single x (EuclideanSpace.single i 1)) ^ 2 / (2 * (molecule 12 6 nuclei).mass x))
      exact Fintype.sum_equiv (P (sg z)).symm _ _ fun i => sum_congr rfl fun k _ => by simp only [hD, molecule, ee]; /-> i : Fin 12;  k : Fin 3;  x✝ : k ∈ univ  ⊢ 1 / 2 * (c * k0 (sg z) * (fderiv ℝ ψ (ps z)) (Pi.single ((Equiv.symm (P (sg z))) i) (EuclideanSpace.single k 1))) ^ 2 = (c * k0 (sg z)) ^ 2 * ((fderiv ℝ ψ (ps z)) (Pi.single ((Equiv.symm (P (sg z))) i) (EuclideanSpace.single k 1)) ^ 2 / (2 * 1)) -/ ring
    rw [pot_eq, e1, e2, e3]; simp only [S, hF]; ring
  --> ⊢ 1 / 2 * ∑ i, ∑ i, (ip (D 0 i)) (D 0 i) - S.V1 Vn + 1 / 2 * (12 * (1 / 0) + S.V2 fun r => 1 / r) + nuclearRepulsion nuclei * (ip F) F = … + nuclearRepulsion nuclei
  · rw [nF]; simp [St.T, ip_eq, S, Fin.sum_univ_three, Nat.factorial]; ring

end LB
end
end

section
open MeasureTheory Real Finset Filter Topology
noncomputable section
namespace LB

def rest {n : ℕ} (i j : Fin n) (g : Fin n → ℝ) : ℝ := ∏ l, if l = i ∨ l = j then 1 else g l
lemma erase_rest {n : ℕ} {i j : Fin n} (h : i ≠ j) (g : Fin n → ℝ) : ∏ l ∈ univ.erase i, g l = g j * rest i j g := by
  rw [← mul_prod_erase _ _ (mem_erase.2 ⟨h.symm, mem_univ j⟩), rest, prod_ite, prod_const_one, one_mul]
  --> ⊢ g j * ∏ x ∈ (univ.erase i).erase j, g x = g j * ∏ x with ¬(x = i ∨ x = j), g x
  congr 2; ext l; /-> l : Fin n  ⊢ l ∈ (univ.erase i).erase j ↔ l ∈ {x | ¬(x = i ∨ x = j)} -/ simp [and_comm]
lemma prod_rest {n : ℕ} {i j : Fin n} (h : i ≠ j) (g : Fin n → ℝ) : ∏ l, g l = g i * g j * rest i j g := by
  rw [← mul_prod_erase _ _ (mem_univ i), erase_rest h, mul_assoc]
lemma rest_mul {n : ℕ} (i j : Fin n) (f g : Fin n → ℝ) : rest i j (fun l => f l * g l) = rest i j f * rest i j g := by
  simp only [rest, ← prod_mul_distrib]; /-> ⊢ (∏ x, if x = i ∨ x = j then 1 else f x * g x) = ∏ x, (if x = i ∨ x = j then 1 else f x) * if x = i ∨ x = j then 1 else g x -/ exact prod_congr rfl fun l _ => by split_ifs <;> simp
lemma HI.rest {i j : Fin 12} (h : i ≠ j) {k : Space × Space → ℝ} {v} (hk : HI k v) {f : Fin 12 → Space → ℝ} {w : Fin 12 → ℝ} (hf : ∀ l, HI (f l) (w l)) :
    HI (fun x : Fin 12 → Space => k (x i, x j) * rest i j fun l => f l (x l)) (v * rest i j w) := by
  obtain ⟨p, rfl, rfl⟩ := perm2 (n := 10) h
  --> p : Equiv.Perm (Fin (10 + 2));  h : p 0 ≠ p 1
  --> ⊢ HI (fun x => k (x (p 0), x (p 1)) * LB.rest (p 0) (p 1) fun l => f l (x l)) (v * LB.rest (p 0) (p 1) w)
  have e (g : Fin 12 → ℝ) : LB.rest (p 0) (p 1) g = ∏ l : Fin 10, g (p l.succ.succ) := by
    rw [LB.rest, ← Equiv.prod_comp p, Fin.prod_univ_succ, Fin.prod_univ_succ]; /-> ⊢ (if p 0 = p 0 ∨ p 0 = p 1 then 1 else g (p 0)) * ((if p (Fin.succ 0) = p 0 ∨ p (Fin.succ 0) = p 1 then 1 else g (p (Fin.succ 0))) * ∏ i, if p i.succ.succ = p 0 ∨ p i.succ.succ = p 1 then 1 else g (p i.succ.succ)) = ∏ l, g (p l.succ.succ) -/ simp [Fin.succ_succ_ne_one]
  have : HI (fun r : Fin 10 → Space => ∏ l, f (p l.succ.succ) (r l)) (∏ l : Fin 10, w (p l.succ.succ)) :=
    ⟨Integrable.fintype_prod (f := fun l : Fin 10 => f (p l.succ.succ)) fun l => (hf _).1, (integral_fintype_prod_volume_eq_prod fun l : Fin 10 => f (p l.succ.succ)).trans (prod_congr rfl fun l _ => (hf _).2)⟩
  simp only [e]; /-> ⊢ HI (fun x => k (x (p 0), x (p 1)) * ∏ l, f (p l.succ.succ) (x (p l.succ.succ))) (v * ∏ l, w (p l.succ.succ)) -/ exact (hk.two this).perm p
lemma wip_Vn (f g : O) : wip Vn f g = (nuclei.map fun n => n.1 * wip (fun x => 1 / ‖x - n.2‖) f g).sum := by
  refine (ker_Vn.hi f g).eq ?_ fun _ => rfl
  --> ⊢ HI (fun x => Vn x * (f.val x * g.val x)) …
  unfold Vn
  --> ⊢ HI (fun x => (List.map (fun n => n.1 / ‖x - n.2‖) nuclei).sum * (f.val x * g.val x)) …
  induction nuclei with
  --> ⊢ HI (fun x => (List.map (fun n => n.1 / ‖x - n.2‖) []).sum * (f.val x * g.val x)) (List.map … []).sum
  | nil => simp [HI]
  --> a : ℝ × Space;  l : List (ℝ × Space)
  --> ih : HI (fun x => (List.map (fun n => n.1 / ‖x - n.2‖) l).sum * (f.val x * g.val x)) (List.map (fun n => n.1 * ((wip fun x => 1 / ‖x - n.2‖) f) g) l).sum
  --> ⊢ HI (fun x => (List.map (fun n => n.1 / ‖x - n.2‖) (a :: l)).sum * (f.val x * g.val x)) (List.map … (a :: l)).sum
  | cons a l ih => exact ((((ker_c1 a.2).hi f g).cmul a.1).add ih).congr (fun x => by simp only [List.map_cons, List.sum_cons]; ring) rfl

section
variable {ι : Type}
def Hm (S : ι → ι → ℝ) (W : ι → ι → ι → ι → ℝ) (I J : Fin 12 → ι) : ℝ :=
  ∑ i, ∑ j, if i = j then 0 else W (I i) (I j) (J i) (J j) * rest i j fun l => S (I l) (J l)
def h1f : H1 →ₗ[ℝ] H1 →ₗ[ℝ] ℝ := kin - (wip Vn).compl₁₂ vl vl
lemma h1f_eq (u v) : h1f u v = kin u v - wip Vn (vl u) (vl v) := rfl
def eri (p q r s : H1) : ℝ := k2 (fun r => 1 / r) (tens (vl p) (vl q)) (tens (vl r) (vl s))
def Wk (E : ℝ) (S : ι → ι → ℝ) (u : ι → H1) (p q r s : ι) : ℝ := 1 / 2 * eri (u p) (u q) (u r) (u s) + (1 / 11 * h1f (u p) (u r) + E / 132 * S p r) * S q s
def pw (u : Fin 12 → H1) (x : Fin 12 → Space) : ℝ := ∏ i, (vl (u i)).1 (x i)
def pd (u : Fin 12 → H1) (i : Fin 12) (k : Fin 3) (x : Fin 12 → Space) : ℝ := (dv k (u i)).1 (x i) * ∏ l ∈ univ.erase i, (vl (u l)).1 (x l)
lemma pw_der (u i k) (x : Fin 12 → Space) : HasDerivAt (fun t : ℝ => pw u (x + t • (Pi.single i (ee k) : Fin 12 → Space))) (pd u i k x) 0 := by
  refine ((h1_der (u i) k (x i)).mul_const _).congr_of_eventuallyEq (.of_forall fun t => ?_)
  --> t : ℝ
  --> ⊢ … t = (fun y => (vl (u i)).val (x i + y • ee k) * ∏ l ∈ univ.erase i, (vl (u l)).val (x l)) t
  simp only [pw]
  --> ⊢ ∏ i_1, (vl (u i_1)).val ((x + t • Pi.single i (ee k)) i_1) = (vl (u i)).val (x i + t • ee k) * …
  rw [← mul_prod_erase _ _ (mem_univ i)]; congr 1
  --> ⊢ (vl (u i)).val ((x + t • Pi.single i (ee k)) i) = (vl (u i)).val (x i + t • ee k)
  · simp
  --> ⊢ ∏ x_1 ∈ univ.erase i, (vl (u x_1)).val ((x + t • Pi.single i (ee k)) x_1) = …
  · exact prod_congr rfl fun l hl => by simp [(mem_erase.1 hl).1]
lemma pw_hi (B : ℝ) (u : ι → H1) (I J : Fin 12 → ι) :
    HI (fun x => 1 / 2 * ∑ i, ∑ k, pd (u ∘ I) i k x * pd (u ∘ J) i k x + ((molecule 12 6 nuclei).potential x - B) * (pw (u ∘ I) x * pw (u ∘ J) x))
      (Hm (fun p q => dot (vl (u p)) (vl (u q))) (Wk (nuclearRepulsion nuclei - B) (fun p q => dot (vl (u p)) (vl (u q))) u) I J) := by
  refine HI.congr (HI.sum univ fun i _ => HI.sum univ (f := fun j x => if i = j then 0 else 1 / 2 * (pw (u ∘ I) x * pw (u ∘ J) x) * (1 / ‖x i - x j‖) +
    (1 / 22 * ∑ k, pd (u ∘ I) i k x * pd (u ∘ J) i k x + ((nuclearRepulsion nuclei - B) / 132 - Vn (x i) / 11) * (pw (u ∘ I) x * pw (u ∘ J) x))) fun j _ => ?_) (fun x => ?_) rfl
  --> i : Fin 12;  x✝¹ : i ∈ univ;  j : Fin 12;  x✝ : j ∈ univ
  --> ⊢ HI (fun x => if i = j then 0 else 1 / 2 * (pw (u ∘ I) x * pw (u ∘ J) x) * (1 / ‖x i - x j‖) + (1 / 22 * … + ((nuclearRepulsion nuclei - B) / 132 - Vn (x i) / 11) * (pw (u ∘ I) x * pw (u ∘ J) x))) (if i = j then 0 else Wk (nuclearRepulsion nuclei - B) … u (I i) (I j) (J i) (J j) * rest i j fun l => … (I l) (J l))
  · by_cases h : i = j
    --> h : i = j
    · simp [h, HI]
    --> h : ¬i = j
    simp only [if_neg h]
    --> ⊢ HI (fun x => …) (… * rest i j fun l => (dot (vl (u (I l)))) (vl (u (J l))))
    refine (HI.rest h (((ker_c2.hi (tens (vl (u (I i))) (vl (u (I j)))) (tens (vl (u (J i))) (vl (u (J j))))).cmul (1 / 2)).add
      (((((kin_hi (u (I i)) (u (J i))).sub (ker_Vn.hi (vl (u (I i))) (vl (u (J i))))).cmul (1 / 11)).add ((dot_hi (vl (u (I i))) (vl (u (J i)))).cmul ((nuclearRepulsion nuclei - B) / 132))).prod (dot_hi (vl (u (I j))) (vl (u (J j))))))
      fun l => dot_hi (vl (u (I l))) (vl (u (J l)))).congr (fun x => ?_) rfl
    --> x : Fin 12 → Space  ⊢ (long)
    simp only [pw, pd, prod_rest h, erase_rest h, rest_mul, tens_ap, Fin.sum_univ_three, Function.comp_apply]; ring
  --> x : Fin 12 → Space
  --> ⊢ (∑ i, ∑ i_1, if i = i_1 then 0 else 1 / 2 * (pw (u ∘ I) x * pw (u ∘ J) x) * (1 / ‖x i - x i_1‖) + (1 / 22 * … + ((nuclearRepulsion nuclei - B) / 132 - Vn (x i) / 11) * (pw (u ∘ I) x * pw (u ∘ J) x))) = 1 / 2 * ∑ i, ∑ k, pd (u ∘ I) i k x * pd (u ∘ J) i k x + …
  · have e (i : Fin 12) (f : Fin 12 → ℝ) : ∑ j, (if i = j then 0 else f j) = ∑ j, f j - f i := by
      rw [sum_ite, filter_ne]; /-> ⊢ ∑ x with i = x, 0 + ∑ x ∈ univ.erase i, f x = ∑ j, f j - f i -/ simp
    simp only [e, pot_eq]
    simp only [sum_add_distrib, sum_sub_distrib, ← mul_sum, ← sum_mul, ← sum_div, sum_const, card_univ, Fintype.card_fin, nsmul_eq_mul, sub_self, norm_zero, div_zero, Nat.cast_ofNat]; ring

lemma claim_le {B : ℝ} (hB : ∀ ψ, (molecule 12 6 nuclei).IsState ψ → B ≤ (molecule 12 6 nuclei).energy ψ) {ψ : (Fin 12 → Space) → ℝ}
    (hd : ContDiff ℝ (⊤ : ℕ∞) ψ) (hs : HasCompactSupport ψ) (hp : Pauli 6 ψ) {v : ℝ}
    (h : HI (fun x => 1 / 2 * ∑ i, ∑ k, fderiv ℝ ψ x (Pi.single i (ee k)) ^ 2 + ((molecule 12 6 nuclei).potential x - B) * ψ x ^ 2) v) : 0 ≤ v := by
  by_cases z : ∀ x, ψ x = 0
  --> z : ∀ (x : Fin 12 → Space), ψ x = 0
  · obtain rfl : ψ = fun _ => 0 := funext z
    --> hd : ContDiff ℝ ↑⊤ fun x => 0;  hs : HasCompactSupport fun x => 0;  hp : Pauli 6 fun x => 0
    --> h : HI (fun x => 1 / 2 * ∑ i, ∑ k, (fderiv ℝ (fun x => 0) x) (Pi.single i (ee k)) ^ 2 + … * (fun x => 0) x ^ 2) v
    --> z : ∀ (x : Fin 12 → Space), (fun x => 0) x = 0
    exact h.nn (by simp)
  --> z : ¬∀ (x : Fin 12 → Space), ψ x = 0
  obtain ⟨x0, h0⟩ := not_forall.1 z
  --> x0 : Fin 12 → Space;  h0 : ¬ψ x0 = 0
  have c2 : Continuous fun x => ψ x ^ 2 := hd.continuous.pow 2
  have s2 : HasCompactSupport fun x => ψ x ^ 2 := hs.comp_left (g := fun t : ℝ => t ^ 2) (by simp)
  have pos : 0 < ∫ x, ψ x ^ 2 := c2.integral_pos_of_hasCompactSupport_nonneg_nonzero s2 (fun x => sq_nonneg _) (pow_ne_zero 2 h0)
  have i2 : HI (fun x => ψ x ^ 2) _ := ⟨c2.integrable_of_hasCompactSupport s2, rfl⟩
  --> i2 : HI (fun x => ψ x ^ 2) (∫ (x : Fin 12 → Space), (fun x => ψ x ^ 2) x)
  generalize ∫ x, ψ x ^ 2 = N at pos i2
  --> N : ℝ;  pos : 0 < N;  i2 : HI (fun x => ψ x ^ 2) N
  obtain ⟨c, hc⟩ : ∃ c : ℝ, c ^ 2 = N⁻¹ := ⟨√N⁻¹, sq_sqrt (by positivity)⟩
  have := hB (fun x => c * ψ x) ⟨contDiff_const.mul hd, hs.mul_left, fun i j a b x => by simp [hp i j a b x], by simp only [mul_pow, integral_const_mul, i2.2, hc, inv_mul_cancel₀ pos.ne']⟩
  --> this : B ≤ (molecule 12 6 nuclei).energy fun x => c * ψ x
  rw [Particles.energy, (((h.add (i2.cmul B)).cmul (c ^ 2)).congr (fun x => ?_) rfl).2, hc, le_inv_mul_iff₀ pos] at this
  --> this : N * B ≤ v + B * N
  · linarith
  --> this : B ≤ ∫ (x : Fin 12 → Space), kinetic (molecule 12 6 nuclei).mass (fun x => c * ψ x) x + (molecule 12 6 nuclei).potential x * (c * ψ x) ^ 2
  --> x : Fin 12 → Space
  --> ⊢ c ^ 2 * (1 / 2 * ∑ i, ∑ k, (fderiv ℝ ψ x) (Pi.single i (ee k)) ^ 2 + ((molecule 12 6 nuclei).potential x - B) * ψ x ^ 2 + B * ψ x ^ 2) = kinetic (molecule 12 6 nuclei).mass (fun x => c * ψ x) x + (molecule 12 6 nuclei).potential x * (c * ψ x) ^ 2
  · simp only [kinetic, fderiv_const_mul (hd.differentiable (by simp) x), show ∀ i, (molecule 12 6 nuclei).mass i = 1 from fun _ => rfl,
      ContinuousLinearMap.smul_apply, smul_eq_mul, mul_pow, ← sum_div, ← mul_sum, ee]; /-> ⊢ c ^ 2 * (1 / 2 * ∑ i, ∑ k, (fderiv ℝ ψ x) (Pi.single i (EuclideanSpace.single k 1)) ^ 2 + … + B * ψ x ^ 2) = (c ^ 2 * ∑ i, ∑ i_1, (fderiv ℝ ψ x) (Pi.single i (EuclideanSpace.single i_1 1)) ^ 2) / (2 * 1) + (molecule 12 6 nuclei).potential x * (c ^ 2 * ψ x ^ 2) -/ ring

def GG : Subgroup (Equiv.Perm (Fin 12)) where
  carrier := {p | ∀ i, (p i).1 < 6 ↔ i.1 < 6}
  one_mem' _ := Iff.rfl
  mul_mem' h g i := (h _).trans (g i)
  inv_mem' {p} h i := by simpa using (h (p⁻¹ i)).symm
instance : Fintype GG := Fintype.ofFinite _
def sn (p : GG) : ℝ := Equiv.Perm.sign p.1
lemma sn_mul (p q) : sn (p * q) = sn p * sn q := by simp [sn]
lemma sn_sq (p) : sn p * sn p = 1 := by unfold sn; /-> ⊢ ↑↑(Equiv.Perm.sign ↑p) * ↑↑(Equiv.Perm.sign ↑p) = 1 -/ rcases Int.units_eq_one_or (Equiv.Perm.sign p.1) with h | h <;> simp [h]
lemma swap_GG {i j : Fin 12} (h : i.1 < 6 ↔ j.1 < 6) : Equiv.swap i j ∈ GG := fun l => by rw [Equiv.swap_apply_def]; /-> ⊢ ↑(if l = i then j else if l = j then i else l) < 6 ↔ ↑l < 6 -/ split_ifs <;> simp_all
variable {κ : Type} [Fintype κ] (C : κ → ℝ) (I : κ → Fin 12 → ι)
def Tot (S : ι → ι → ℝ) (W : ι → ι → ι → ι → ℝ) : ℝ := ∑ a : κ × GG, ∑ b : κ × GG, C a.1 * sn a.2 * (C b.1 * sn b.2) * Hm S W (I a.1 ∘ a.2.1) (I b.1 ∘ b.2.1)
lemma tot_smooth {B : ℝ} (hB : ∀ ψ, (molecule 12 6 nuclei).IsState ψ → B ≤ (molecule 12 6 nuclei).energy ψ) (u : ι → H1)
    (hd : ∀ p, ContDiff ℝ (⊤ : ℕ∞) (vl (u p)).1) (hs : ∀ p, HasCompactSupport (vl (u p)).1) :
    0 ≤ Tot C I (fun p q => dot (vl (u p)) (vl (u q))) (Wk (nuclearRepulsion nuclei - B) (fun p q => dot (vl (u p)) (vl (u q))) u) := by
  let ψ (x : Fin 12 → Space) := ∑ a : κ × GG, C a.1 * sn a.2 * pw (u ∘ I a.1 ∘ a.2.1) x
  have sm : ContDiff ℝ (⊤ : ℕ∞) ψ := ContDiff.sum fun a _ => contDiff_const.mul (contDiff_prod fun i _ => (hd _).comp (contDiff_apply ℝ _ i))
  have der (x i k) : fderiv ℝ ψ x (Pi.single i (ee k)) = ∑ a : κ × GG, C a.1 * sn a.2 * pd (u ∘ I a.1 ∘ a.2.1) i k x :=
    HasDerivAt.unique ((sm.differentiable (by simp) x).hasFDerivAt.hasLineDerivAt _) (HasDerivAt.fun_sum fun a _ => (pw_der _ i k x).const_mul _)
  refine claim_le hB sm ?_ (fun i j h g x => ?_) ((HI.sum univ fun (a : κ × GG) _ => HI.sum univ fun (b : κ × GG) _ => (pw_hi B u (I a.1 ∘ a.2.1) (I b.1 ∘ b.2.1)).cmul (C a.1 * sn a.2 * (C b.1 * sn b.2))).congr (fun x => ?_) rfl)
  --> ⊢ HasCompactSupport ψ
  · refine HasCompactSupport.intro (isCompact_iUnion fun a : κ × GG => isCompact_univ_pi fun i => hs (I a.1 (a.2.1 i))) fun x hx => sum_eq_zero fun a _ => ?_
    --> x : Fin 12 → Space;  hx : x ∉ ⋃ i, Set.univ.pi fun i_1 => tsupport (vl (u (I i.1 (↑i.2 i_1)))).val
    --> a : κ × ↥GG;  x✝ : a ∈ univ  ⊢ C a.1 * sn a.2 * pw (u ∘ I a.1 ∘ ⇑↑a.2) x = 0
    simp only [Set.mem_iUnion, Set.mem_univ_pi, not_exists, not_forall] at hx
    --> hx : ∀ (x_1 : κ × ↥GG), ∃ x_2, x x_2 ∉ tsupport (vl (u (I x_1.1 (↑x_1.2 x_2)))).val
    obtain ⟨i, hi⟩ := hx a
    --> i : Fin 12;  hi : x i ∉ tsupport (vl (u (I a.1 (↑a.2 i)))).val
    exact mul_eq_zero_of_right _ (prod_eq_zero (mem_univ i) (image_eq_zero_of_notMem_tsupport hi))
  --> i j : Fin 12;  h : i ≠ j;  g : ↑i < 6 ↔ ↑j < 6;  x : Fin 12 → Space
  --> ⊢ ψ (x ∘ ⇑(Equiv.swap i j)) = -ψ x
  · simp only [ψ, ← sum_neg_distrib]
    --> ⊢ ∑ a, C a.1 * sn a.2 * pw (u ∘ I a.1 ∘ ⇑↑a.2) (x ∘ ⇑(Equiv.swap i j)) = ∑ x_1, -(C x_1.1 * sn x_1.2 * pw (u ∘ I x_1.1 ∘ ⇑↑x_1.2) x)
    refine Fintype.sum_equiv ((Equiv.refl κ).prodCongr (Equiv.mulRight ⟨_, swap_GG g⟩)) _ _ fun a => ?_
    --> a : κ × ↥GG
    --> ⊢ … = -(C (((Equiv.refl κ).prodCongr (Equiv.mulRight ⟨Equiv.swap i j, ⋯⟩)) a).1 * sn (((Equiv.refl κ).prodCongr (Equiv.mulRight ⟨Equiv.swap i j, ⋯⟩)) a).2 * pw (u ∘ I (((Equiv.refl κ).prodCongr (Equiv.mulRight ⟨Equiv.swap i j, ⋯⟩)) a).1 ∘ ⇑↑(((Equiv.refl κ).prodCongr (Equiv.mulRight ⟨Equiv.swap i j, ⋯⟩)) a).2) x)
    show _ = -(C a.1 * sn (a.2 * ⟨_, swap_GG g⟩) * pw (u ∘ I a.1 ∘ a.2.1 ∘ Equiv.swap i j) x)
    --> ⊢ … = -(C a.1 * sn (a.2 * ⟨Equiv.swap i j, ⋯⟩) * pw (u ∘ I a.1 ∘ ⇑↑a.2 ∘ ⇑(Equiv.swap i j)) x)
    rw [sn_mul, show sn ⟨_, swap_GG g⟩ = -1 by simp [sn, h], pw, ← Equiv.prod_comp (Equiv.swap i j)]; /-> ⊢ C a.1 * sn a.2 * ∏ i_1, (vl ((u ∘ I a.1 ∘ ⇑↑a.2) ((Equiv.swap i j) i_1))).val ((x ∘ ⇑(Equiv.swap i j)) ((Equiv.swap i j) i_1)) = -(C a.1 * (sn a.2 * -1) * …) -/ simp [pw]
  --> x : Fin 12 → Space
  --> ⊢ ∑ i, ∑ i_1, C i.1 * sn i.2 * (C i_1.1 * sn i_1.2) * (1 / 2 * ∑ i_2, ∑ k, pd (u ∘ I i.1 ∘ ⇑↑i.2) i_2 k x * pd (u ∘ I i_1.1 ∘ ⇑↑i_1.2) i_2 k x + ((molecule 12 6 nuclei).potential x - B) * (pw (u ∘ I i.1 ∘ ⇑↑i.2) x * pw (u ∘ I i_1.1 ∘ ⇑↑i_1.2) x)) = 1 / 2 * ∑ i, ∑ k, (fderiv ℝ ψ x) (Pi.single i (ee k)) ^ 2 + ((molecule 12 6 nuclei).potential x - B) * ψ x ^ 2
  · simp only [der, ψ, pow_two, sum_mul_sum, mul_add, sum_add_distrib]
    congr 1
    --> ⊢ ∑ x_1, ∑ x_2, C x_1.1 * sn x_1.2 * (C x_2.1 * sn x_2.2) * (1 / 2 * ∑ i, ∑ k, pd (u ∘ I x_1.1 ∘ ⇑↑x_1.2) i k x * pd (u ∘ I x_2.1 ∘ ⇑↑x_2.2) i k x) = 1 / 2 * ∑ x_1, ∑ x_2, ∑ i, ∑ j, C i.1 * sn i.2 * pd (u ∘ I i.1 ∘ ⇑↑i.2) x_1 x_2 x * (C j.1 * sn j.2 * pd (u ∘ I j.1 ∘ ⇑↑j.2) x_1 x_2 x)
    · simp only [sum_comm (s := (univ : Finset (Fin 3))) (t := (univ : Finset (κ × GG))), sum_comm (s := (univ : Finset (Fin 12))) (t := (univ : Finset (κ × GG))), mul_sum]
      --> ⊢ ∑ x_1, ∑ x_2, ∑ x_3, ∑ i, … * (1 / 2 * (pd (u ∘ I x_1.1 ∘ ⇑↑x_1.2) x_3 i x * pd (u ∘ I x_2.1 ∘ ⇑↑x_2.2) x_3 i x)) = ∑ x_1, ∑ x_2, ∑ x_3, ∑ i, 1 / 2 * (C x_1.1 * sn x_1.2 * pd (u ∘ I x_1.1 ∘ ⇑↑x_1.2) x_3 i x * (C x_2.1 * sn x_2.2 * pd (u ∘ I x_2.1 ∘ ⇑↑x_2.2) x_3 i x))
      exact sum_congr rfl fun _ _ => sum_congr rfl fun _ _ => sum_congr rfl fun _ _ => sum_congr rfl fun _ _ => by ring
    --> ⊢ ∑ x_1, ∑ x_2, C x_1.1 * sn x_1.2 * (C x_2.1 * sn x_2.2) * (… * (pw (u ∘ I x_1.1 ∘ ⇑↑x_1.2) x * pw (u ∘ I x_2.1 ∘ ⇑↑x_2.2) x)) = … * ∑ i, ∑ j, C i.1 * sn i.2 * pw (u ∘ I i.1 ∘ ⇑↑i.2) x * (C j.1 * sn j.2 * pw (u ∘ I j.1 ∘ ⇑↑j.2) x)
    · simp only [mul_sum]; /-> ⊢ … = ∑ x_1, ∑ i, … * (C x_1.1 * sn x_1.2 * pw (u ∘ I x_1.1 ∘ ⇑↑x_1.2) x * (C i.1 * sn i.2 * pw (u ∘ I i.1 ∘ ⇑↑i.2) x)) -/ exact sum_congr rfl fun _ _ => sum_congr rfl fun _ _ => by ring

section
variable {V : Type} [AddCommGroup V] [Module ℝ V] {B : V →ₗ[ℝ] V →ₗ[ℝ] ℝ} {l : Filter ℝ}
def Nul (l : Filter ℝ) (B : V →ₗ[ℝ] V →ₗ[ℝ] ℝ) (x : ℝ → V) := Tendsto (fun t => B (x t) (x t)) l (𝓝 0)
lemma sq_lim {x y : ℝ → ℝ} (h : ∀ t, x t ^ 2 ≤ y t) (g : Tendsto y l (𝓝 0)) : Tendsto x l (𝓝 0) :=
  squeeze_zero_norm (fun t => abs_le_sqrt (h t)) (by simpa using g.sqrt)
lemma Nul.cross (h : PS B) {x y : ℝ → V} (hx : Nul l B x) {c} (hy : Tendsto (fun t => B (y t) (y t)) l (𝓝 c)) : Tendsto (fun t => B (x t) (y t)) l (𝓝 0) :=
  sq_lim (fun t => h.cs _ _) (by simpa using Tendsto.mul hx hy)
lemma Nul.add (h : PS B) {x y : ℝ → V} (hx : Nul l B x) (hy : Nul l B y) : Nul l B fun t => x t + y t := by
  simpa [Nul] using (Tendsto.add hx (hx.cross h hy)).add ((hy.cross h hx).add hy)
lemma Nul.lim (h : PS B) {x y : ℝ → V} {a b : V} (hx : Nul l B fun t => x t - a) (hy : Nul l B fun t => y t - b) : Tendsto (fun t => B (x t) (y t)) l (𝓝 (B a b)) := by
  have := (((hx.cross h hy).add (hx.cross h (y := fun _ => b) tendsto_const_nhds)).add (hy.cross h (y := fun _ => a) tendsto_const_nhds)).add_const (B a b)
  --> this : Tendsto (fun x_1 => (B (x x_1 - a)) (y x_1 - b) + (B (x x_1 - a)) b + (B (y x_1 - b)) a + (B a) b) l (𝓝 (0 + 0 + 0 + (B a) b))
  simp only [zero_add] at this
  --> this : Tendsto … l (𝓝 ((B a) b))
  exact this.congr fun t => by simp [h.cm _ a]; /-> t : ℝ  ⊢ (B (x t)) (y t) - (B (x t)) b - ((B a) (y t) - (B a) b) + ((B (x t)) b - (B a) b) + ((B a) (y t) - (B a) b) + (B a) b = (B (x t)) (y t) -/ ring
end
lemma hardy' (u : H1) (a : Space) {d : ℝ} (hd : 0 < d) : wip (fun x => 1 / ‖x - a‖) (vl u) (vl u) ≤ 1 / d * dot (vl u) (vl u) + 2 * d * kin u u :=
  (hardy u a hd).trans (add_le_add (((bm_cap a hd).ker.hi _ _).le ((dot_hi _ _).cmul _) fun x => mul_le_mul_of_nonneg_right (one_div_le_one_div_of_le hd (le_max_right _ _)) (mul_self_nonneg _)) le_rfl)
lemma wip_ps {α : Type} [MeasureSpace α] [Wt α] {k : α → ℝ} (h : Ker k) (p : ∀ x, 0 ≤ k x) : PS (wip k) := ⟨wip_cm k, fun f => (h.hi f f).nn fun x => mul_nonneg (p x) (mul_self_nonneg _)⟩
lemma tot_lim (E : ℝ) {l : Filter ℝ} [l.NeBot] (v : ℝ → ι → H1) (u : ι → H1) (S : ι → ι → ℝ)
    (hS : ∀ p q, Tendsto (fun t => dot (vl (v t p)) (vl (v t q))) l (𝓝 (S p q))) (hK : ∀ p, Nul l kin fun t => v t p - u p)
    (h : ∀ᶠ t in l, 0 ≤ Tot C I (fun p q => dot (vl (v t p)) (vl (v t q))) (Wk E (fun p q => dot (vl (v t p)) (vl (v t q))) (v t))) : 0 ≤ Tot C I S (Wk E S u) := by
  have small (p : ι) {x w : ℝ → ℝ} {w0 : ℝ} (hw : Tendsto w l (𝓝 w0)) (wp : ∀ t, 0 ≤ w t) (xp : ∀ t, 0 ≤ x t)
      (hx : ∀ d, 0 < d → ∀ t, x t ≤ (1 / d * dot (vl (v t p - u p)) (vl (v t p - u p)) + 2 * d * kin (v t p - u p) (v t p - u p)) * w t) : Tendsto x l (𝓝 0) := by
    refine tendsto_order.2 ⟨fun a ha => .of_forall fun t => ha.trans_le (xp t), fun e he => ?_⟩
    --> e : ℝ;  he : e > 0  ⊢ ∀ᶠ (b : ℝ) in l, x b < e
    obtain ⟨d, d0, hd⟩ := ((eventually_gt_atTop (0 : ℝ)).and ((tendsto_const_nhds (x := 2 * (S p p + dot (vl (u p)) (vl (u p))) * w0).div_atTop tendsto_id).eventually (gt_mem_nhds he))).exists
    --> d : ℝ;  d0 : 0 < d;  hd : 2 * (S p p + (dot (vl (u p))) (vl (u p))) * w0 / id d < e
    have := (((((hS p p).add_const (dot (vl (u p)) (vl (u p)))).const_mul 2).const_mul (1 / d)).add (Tendsto.const_mul (2 * d) (hK p))).mul hw
    --> this : Tendsto (fun x => (1 / d * (2 * ((dot (vl (v x p))) (vl (v x p)) + (dot (vl (u p))) (vl (u p)))) + 2 * d * (kin ((fun t => v t p - u p) x)) ((fun t => v t p - u p) x)) * w x) l (𝓝 ((1 / d * (2 * (S p p + (dot (vl (u p))) (vl (u p)))) + 2 * d * 0) * w0))
    refine (this.eventually (gt_mem_nhds (lt_of_eq_of_lt (by simp only [id]; ring) hd))).mono fun t ht => ((hx d d0 t).trans ?_).trans_lt ht
    --> t : ℝ
    --> ht : (1 / d * (2 * ((dot (vl (v t p))) (vl (v t p)) + (dot (vl (u p))) (vl (u p)))) + 2 * d * (kin ((fun t => v t p - u p) t)) ((fun t => v t p - u p) t)) * w t < e
    --> ⊢ (1 / d * (dot (vl (v t p - u p))) (vl (v t p - u p)) + 2 * d * (kin (v t p - u p)) (v t p - u p)) * w t ≤ (1 / d * (2 * ((dot (vl (v t p))) (vl (v t p)) + (dot (vl (u p))) (vl (u p)))) + 2 * d * (kin ((fun t => v t p - u p) t)) ((fun t => v t p - u p) t)) * w t
    have := wp t
    --> this : 0 ≤ w t
    gcongr (_ * ?_ + _) * _
    --> ⊢ (dot (vl (v t p - u p))) (vl (v t p - u p)) ≤ 2 * ((dot (vl (v t p))) (vl (v t p)) + (dot (vl (u p))) (vl (u p)))
    have := dot_nn (vl (v t p + u p))
    --> this : 0 ≤ (dot (vl (v t p + u p))) (vl (v t p + u p))
    simp only [map_add, map_sub, LinearMap.add_apply, LinearMap.sub_apply] at this ⊢; /-> this : 0 ≤ (dot (vl (v t p))) (vl (v t p)) + (dot (vl (u p))) (vl (v t p)) + ((dot (vl (v t p))) (vl (u p)) + (dot (vl (u p))) (vl (u p)))  ⊢ (dot (vl (v t p))) (vl (v t p)) - (dot (vl (u p))) (vl (v t p)) - ((dot (vl (v t p))) (vl (u p)) - (dot (vl (u p))) (vl (u p))) ≤ … -/ linarith
  have hV (a : Space) (p q) : Tendsto (fun t => wip (fun x => 1 / ‖x - a‖) (vl (v t p)) (vl (v t q))) l (𝓝 (wip (fun x => 1 / ‖x - a‖) (vl (u p)) (vl (u q)))) := by
    have ps := wip_ps (ker_c1 a) fun x => by positivity
    --> ps : PS (wip fun x => 1 / ‖x - a‖)
    have n (p) : Nul l (wip fun x => 1 / ‖x - a‖) fun t => vl (v t p) - vl (u p) :=
      small p (tendsto_const_nhds (x := 1)) (fun _ => zero_le_one) (fun t => ps.nn _) fun d hd t => by simp only [← map_sub vl, mul_one]; /-> d : ℝ;  hd : 0 < d;  t : ℝ  ⊢ ((wip fun x => 1 / ‖x - a‖) (vl (v t p - u p))) (vl (v t p - u p)) ≤ 1 / d * (dot (vl (v t p - u p))) (vl (v t p - u p)) + 2 * d * (kin (v t p - u p)) (v t p - u p) -/ exact hardy' _ a hd
    exact Nul.lim ps (n p) (n q)
  have ps : PS (k2 fun r => 1 / r) := wip_ps ker_c2 fun x => by positivity
  have n0 (p) {g : ℝ → O} {c} (hg : Tendsto (fun t => dot (g t) (g t)) l (𝓝 c)) : Nul l (k2 fun r => 1 / r) fun t => tens (vl (v t p - u p)) (g t) :=
    small p hg (fun _ => dot_nn _) (fun t => ps.nn _) fun d hd t => by
      --> p : ι;  g : ℝ → O;  c : ℝ;  hg : Tendsto (fun t => (dot (g t)) (g t)) l (𝓝 c);  d : ℝ;  hd : 0 < d
      --> t : ℝ
      --> ⊢ ((k2 fun r => 1 / r) ((fun t => (tens (vl (v t p - u p))) (g t)) t)) ((fun t => (tens (vl (v t p - u p))) (g t)) t) ≤ (1 / d * (dot (vl (v t p - u p))) (vl (v t p - u p)) + 2 * d * (kin (v t p - u p)) (v t p - u p)) * (dot (g t)) (g t)
      rw [k2_tens]
      --> ⊢ ((J2 fun r => 1 / r) ((mul (vl (v t p - u p))) (vl (v t p - u p)))) ((mul (g t)) (g t)) ≤ …
      exact (J2_it (k := fun r => 1 / r) ker_c2 _ _).le ((dot_hi _ _).cmul _) fun y => mul_le_mul_of_nonneg_right (((ker_c1 y).hi _ _).2.trans_le (hardy' _ y hd)) (mul_self_nonneg _)
  have n (p q) : Nul l (k2 fun r => 1 / r) fun t => tens (vl (v t p)) (vl (v t q)) - tens (vl (u p)) (vl (u q)) := by
    have : Nul l (k2 fun r => 1 / r) fun t => tens (vl (u p)) (vl (v t q - u q)) :=
      Tendsto.congr (fun t => by rw [← k2_sw (k := fun r => 1 / r) ker_c2, sw_tens]) (n0 q (g := fun _ => vl (u p)) tendsto_const_nhds)
    simpa using (n0 p (hS q q)).add ps this
  refine ge_of_tendsto (tendsto_finsetSum _ fun a _ => tendsto_finsetSum _ fun b _ => Tendsto.const_mul _ (tendsto_finsetSum _ fun i _ => tendsto_finsetSum _ fun j _ => ?_)) h
  --> a : κ × ↥GG;  x✝³ : a ∈ univ;  b : κ × ↥GG;  x✝² : b ∈ univ;  i : Fin 12;  x✝¹ : i ∈ univ;  j : Fin 12
  --> x✝ : j ∈ univ  ⊢ (long)
  split_ifs; /-> h✝ : i = j  ⊢ Tendsto (fun c => 0) l (𝓝 0) -/ exact tendsto_const_nhds
  --> h✝ : ¬i = j
  --> ⊢ Tendsto (fun c => Wk E (fun p q => (dot (vl (v c p))) (vl (v c q))) (v c) ((I a.1 ∘ ⇑↑a.2) i) ((I a.1 ∘ ⇑↑a.2) j) ((I b.1 ∘ ⇑↑b.2) i) ((I b.1 ∘ ⇑↑b.2) j) * rest i j fun l => (fun p q => (dot (vl (v c p))) (vl (v c q))) ((I a.1 ∘ ⇑↑a.2) l) ((I b.1 ∘ ⇑↑b.2) l)) l (𝓝 (Wk E S u ((I a.1 ∘ ⇑↑a.2) i) ((I a.1 ∘ ⇑↑a.2) j) ((I b.1 ∘ ⇑↑b.2) i) ((I b.1 ∘ ⇑↑b.2) j) * rest i j fun l => S ((I a.1 ∘ ⇑↑a.2) l) ((I b.1 ∘ ⇑↑b.2) l)))
  refine Tendsto.mul (((Nul.lim ps (n _ _) (n _ _)).const_mul _).add (((Tendsto.const_mul _ ?_).add ((hS _ _).const_mul _)).mul (hS _ _))) (tendsto_finsetProd _ fun k _ => ?_)
  --> ⊢ Tendsto (fun c => (h1f (v c ((I a.1 ∘ ⇑↑a.2) i))) (v c ((I b.1 ∘ ⇑↑b.2) i))) l (𝓝 ((h1f (u ((I a.1 ∘ ⇑↑a.2) i))) (u ((I b.1 ∘ ⇑↑b.2) i))))
  · simp only [h1f_eq, wip_Vn]
    --> ⊢ Tendsto (fun c => (kin (v c ((I a.1 ∘ ⇑↑a.2) i))) (v c ((I b.1 ∘ ⇑↑b.2) i)) - (List.map (fun n => n.1 * ((wip fun x => 1 / ‖x - n.2‖) (vl (v c ((I a.1 ∘ ⇑↑a.2) i)))) (vl (v c ((I b.1 ∘ ⇑↑b.2) i)))) nuclei).sum) l (𝓝 ((kin (u ((I a.1 ∘ ⇑↑a.2) i))) (u ((I b.1 ∘ ⇑↑b.2) i)) - (List.map (fun n => n.1 * ((wip fun x => 1 / ‖x - n.2‖) (vl (u ((I a.1 ∘ ⇑↑a.2) i)))) (vl (u ((I b.1 ∘ ⇑↑b.2) i)))) nuclei).sum))
    exact (Nul.lim kin_ps (hK _) (hK _)).sub (tendsto_list_sum _ fun n _ => (hV _ _ _).const_mul _)
  --> k : Fin 12;  x✝ : k ∈ univ
  --> ⊢ Tendsto (fun c => if k = i ∨ k = j then 1 else (fun l => …) k) l (𝓝 (if k = i ∨ k = j then 1 else (fun l => …) k))
  · split_ifs; /-> h✝ : k = i ∨ k = j  ⊢ Tendsto (fun c => 1) l (𝓝 1) -/ exacts [tendsto_const_nhds, hS _ _]

lemma cutoff (u : H1) (hd : ContDiff ℝ (⊤ : ℕ∞) (vl u).1) : ∃ v : ℝ → H1, (∀ t, 0 < t → ContDiff ℝ (⊤ : ℕ∞) (vl (v t)).1 ∧ HasCompactSupport (vl (v t)).1) ∧
    Nul (𝓝[>] 0) dot (fun t => vl (v t) - vl u) ∧ Nul (𝓝[>] 0) kin fun t => v t - u := by
  obtain ⟨χ, sm, cs, one⟩ : ∃ χ : Space → ℝ, ContDiff ℝ (⊤ : ℕ∞) χ ∧ HasCompactSupport χ ∧ χ 0 = 1 :=
    let b : ContDiffBump (0 : Space) := ⟨1, 2, one_pos, one_lt_two⟩
    ⟨b, b.contDiff, b.hasCompactSupport, b.one_of_mem_closedBall (by simp [b])⟩
  have bm {f : Space → ℝ} (c : Continuous f) (s : HasCompactSupport f) : BM f := ⟨c.measurable, s.exists_bound_of_continuous c⟩
  have cd (k : Fin 3) : Continuous fun x => fderiv ℝ χ x (ee k) := (sm.continuous_fderiv (by simp)).clm_apply continuous_const
  have b0 := bm sm.continuous cs
  --> b0 : BM χ
  have b1 (k : Fin 3) := bm (cd k) (cs.fderiv_apply ℝ _)
  --> b1 : ∀ (k : Fin 3), BM fun x => (fderiv ℝ χ x) (ee k)
  have ms (t : ℝ) : Measurable fun x : Space => t • x := by fun_prop
  have ct {φ : Space → ℝ} (c : Continuous φ) (b : BM φ) (f : O) : Continuous fun t : ℝ => ∫ x, φ (t • x) ^ 2 * (f.1 x * f.1 x) := by
    obtain ⟨K, hK⟩ := b.sq.2
    --> K : ℝ;  hK : ∀ (x : Space), |(fun x => φ x ^ 2) x| ≤ K
    exact continuous_of_dominated (fun t => ((b.sq.comp (ms t)).ker.hi f f).1.1) (fun t => ae_of_all _ fun q => by rw [norm_mul]; /-> t : ℝ;  q : Space  ⊢ ‖φ (t • q) ^ 2‖ * ‖f.val q * f.val q‖ ≤ K * ‖f.val q * f.val q‖ -/ exact mul_le_mul_of_nonneg_right (hK _) (norm_nonneg _))
      ((dint2 f f).norm.const_mul K) (ae_of_all _ fun q => by fun_prop)
  have n0 (f : O) : Nul (𝓝[>] 0) dot fun t => bmul (b0.comp (ms t)) f - f :=
    (((ct (sm.continuous.sub continuous_const) (b0.sub (BM.const 1)) f).tendsto' 0 0 (by simp [one])).mono_left nhdsWithin_le_nhds).congr fun t => by
      --> f : O;  t : ℝ
      --> ⊢ ∫ (x : Space), (χ - fun x => 1) (t • x) ^ 2 * (f.val x * f.val x) = (dot ((fun t => (bmul ⋯) f - f) t)) ((fun t => (bmul ⋯) f - f) t)
      rw [dot_eq]; congr 1; ext x; simp; /-> x : Space  ⊢ (χ (t • x) - 1) ^ 2 * (f.val x * f.val x) = (χ (t • x) * f.val x - f.val x) * (χ (t • x) * f.val x - f.val x) -/ ring
  have n1 (k : Fin 3) : Nul (𝓝[>] 0) dot fun t => t • bmul ((b1 k).comp (ms t)) (vl u) :=
    ((((continuous_pow 2).fun_mul (ct (cd k) (b1 k) (vl u))).tendsto' 0 0 (by simp)).mono_left nhdsWithin_le_nhds).congr fun t => by
      --> k : Fin 3;  t : ℝ
      --> ⊢ t ^ 2 * ∫ (x : Space), (fderiv ℝ χ (t • x)) (ee k) ^ 2 * ((vl u).val x * (vl u).val x) = (dot ((fun t => t • (bmul ⋯) (vl u)) t)) ((fun t => t • (bmul ⋯) (vl u)) t)
      rw [dot_eq, ← integral_const_mul]; congr 1; ext x; simp; /-> x : Space  ⊢ t ^ 2 * ((fderiv ℝ χ (t • x)) (ee k) ^ 2 * ((vl u).val x * (vl u).val x)) = t * ((fderiv ℝ χ (t • x)) (ee k) * (vl u).val x) * (t * ((fderiv ℝ χ (t • x)) (ee k) * (vl u).val x)) -/ ring
  let v (t : ℝ) : H1 := ⟨(bmul (b0.comp (ms t)) (vl u), fun k => bmul (b0.comp (ms t)) (dv k u) + t • bmul ((b1 k).comp (ms t)) (vl u)),
    (sm.continuous.comp (continuous_const_smul t)).mul hd.continuous, fun k x =>
      ((((sm.differentiable (by simp) _).hasFDerivAt.comp_hasDerivAt (0 : ℝ) ((((hasDerivAt_id' (0 : ℝ)).smul_const (ee k)).const_add x).const_smul t))).mul (h1_der u k x)).congr_deriv (by simp; /-> t : ℝ;  k : Fin 3;  x : Space  ⊢ t * (fderiv ℝ χ (t • x)) (ee k) * (vl u).val x + χ (t • x) * ((dv k) u).val x = χ (t • x) * ((dv k) u).val x + t * ((fderiv ℝ χ (t • x)) (ee k) * (vl u).val x) -/ ring)⟩
  refine ⟨v, fun t ht => ⟨(sm.comp (contDiff_const_smul t)).mul hd, (cs.comp_smul ht.ne').mul_right⟩, n0 _, ?_⟩
  --> ⊢ Nul (𝓝[>] 0) kin fun t => v t - u
  have := (tendsto_finsetSum univ fun k _ => (n0 (dv k u)).add dot_ps (n1 k)).const_mul (1 / 2)
  --> this : Tendsto (fun x => 1 / 2 * ∑ c, (dot ((fun t => (bmul ⋯) ((dv c) u) - (dv c) u + t • (bmul ⋯) (vl u)) x)) ((fun t => (bmul ⋯) ((dv c) u) - (dv c) u + t • (bmul ⋯) (vl u)) x)) (𝓝[>] 0) (𝓝 (1 / 2 * ∑ c, 0))
  simp only [sum_const_zero, mul_zero, sub_add_eq_add_sub] at this
  --> this : Tendsto (fun x => 1 / 2 * ∑ x_1, (dot ((bmul ⋯) ((dv x_1) u) + x • (bmul ⋯) (vl u) - (dv x_1) u)) ((bmul ⋯) ((dv x_1) u) + x • (bmul ⋯) (vl u) - (dv x_1) u)) (𝓝[>] 0) (𝓝 0)
  simp only [Nul, kin_eq, map_sub (dv _)]; /-> ⊢ Tendsto (fun t => 1 / 2 * ∑ x, (dot ((dv x) (v t) - (dv x) u)) ((dv x) (v t) - (dv x) u)) (𝓝[>] 0) (𝓝 0) -/ exact this

lemma GH_smooth (s P) : ContDiff ℝ (⊤ : ℕ∞) (vl (GH s P)).1 := by
  by_cases h : 0 < s
  --> h : 0 < s
  · rw [show (vl (GH s P)).1 = _ from funext (G_ap h P)]
    --> ⊢ ContDiff ℝ ↑⊤ fun x => nn s (‖x - P‖ ^ 2)
    exact contDiff_const.mul ((((contDiff_id.sub contDiff_const).norm_sq ℝ).mul contDiff_const).neg.exp)
  --> h : ¬0 < s
  · rw [GH, dif_neg h]; /-> ⊢ ContDiff ℝ (↑⊤) (vl 0).val -/ exact contDiff_const
lemma sum_smooth {α} (s : Finset α) (c : α → ℝ) {u : α → H1} (h : ∀ a, ContDiff ℝ (⊤ : ℕ∞) (vl (u a)).1) : ContDiff ℝ (⊤ : ℕ∞) (vl (∑ a ∈ s, c a • u a)).1 := by
  rw [map_sum, funext (dsum s _)]; /-> ⊢ ContDiff ℝ ↑⊤ fun x => ∑ i ∈ s, (vl (c i • u i)).val x -/ exact ContDiff.sum fun a _ => contDiff_const.mul (h a)
lemma bumps : ∃ b : ℝ → ℕ → H1, (∀ t p, ContDiff ℝ (⊤ : ℕ∞) (vl (b t p)).1) ∧ (∀ p, Nul atTop kin fun t => b t p) ∧
    (∀ p q, Tendsto (fun t => dot (vl (b t p)) (vl (b t q))) atTop (𝓝 (if p = q then 1 else 0))) ∧ ∀ p (f : O), Tendsto (fun t => dot (vl (b t p)) f) atTop (𝓝 0) := by
  have n2 {s : ℝ} (h : 0 < s) : nn s 0 ^ 2 = 1 / (π * s) ^ 3 := by rw [nn_eq h, div_pow, pow_right_comm, sq_sqrt (by positivity)]; /-> ⊢ rexp (-0 / s) ^ 2 / (π * s) ^ 3 = 1 / (π * s) ^ 3 -/ simp
  obtain ⟨s, sp, s1, s2⟩ : ∃ s : ℝ → ℕ → ℝ, (∀ t p, 0 < s t p) ∧ (∀ p, Tendsto (fun t => (s t p)⁻¹) atTop (𝓝 0)) ∧ ∀ p q, p < q → Tendsto (fun t => s t p / s t q) atTop (𝓝 0) :=
    ⟨fun t p => exp t ^ (p + 1), fun _ _ => by positivity, fun p => ((tendsto_pow_atTop (by omega)).comp tendsto_exp_atTop).inv_tendsto_atTop,
      fun p q h => (tendsto_pow_div_pow_atTop_zero (by omega)).comp tendsto_exp_atTop⟩
  have ex (t p) : ∃ a : ℝ, a ^ 2 * nn (s t p + s t p) 0 = 1 ∧ a ^ 4 = (π * (s t p + s t p)) ^ 3 := by
    have h := add_pos (sp t p) (sp t p); have g := nn_pos h 0
    --> h : 0 < s t p + s t p;  g : 0 < nn (s t p + s t p) 0
    refine ⟨√(nn (s t p + s t p) 0)⁻¹, ?_, ?_⟩
    --> ⊢ √(nn (s t p + s t p) 0)⁻¹ ^ 2 * nn (s t p + s t p) 0 = 1
    · rw [sq_sqrt (by positivity), inv_mul_cancel₀ g.ne']
    --> ⊢ √(nn (s t p + s t p) 0)⁻¹ ^ 4 = (π * (s t p + s t p)) ^ 3
    · rw [pow_mul _ 2 2, sq_sqrt (by positivity), inv_pow, n2 h]; /-> ⊢ (1 / (π * (s t p + s t p)) ^ 3)⁻¹ = (π * (s t p + s t p)) ^ 3 -/ simp
  choose a a2 a4 using ex
  --> a : ℝ → ℕ → ℝ;  a2 : ∀ (t : ℝ) (p : ℕ), a t p ^ 2 * nn (s t p + s t p) 0 = 1
  --> a4 : ∀ (t : ℝ) (p : ℕ), a t p ^ 4 = (π * (s t p + s t p)) ^ 3
  have q4 {x y : ℝ → ℝ} (h : ∀ t, x t ^ 4 ≤ y t) (g : Tendsto y atTop (𝓝 0)) : Tendsto x atTop (𝓝 0) :=
    sq_lim (fun _ => le_rfl) (sq_lim (fun t => by rw [← pow_mul]; exact h t) g)
  have dd (t p q) : dot (vl (a t p • GH (s t p) 0)) (vl (a t q • GH (s t q) 0)) = a t p * a t q * nn (s t p + s t q) 0 := by
    have := G_dot (sp t p) (sp t q) 0 0
    --> this : (dot (G (s t p) 0)) (G (s t q) 0) = nn (s t p + s t q) (‖0 - 0‖ ^ 2)
    simp only [G] at this; simp [this]; /-> this : (dot (vl (GH (s t p) 0))) (vl (GH (s t q) 0)) = nn (s t p + s t q) (‖0 - 0‖ ^ 2)  ⊢ a t q * (a t p * nn (s t p + s t q) 0) = a t p * a t q * nn (s t p + s t q) 0 -/ ring
  refine ⟨fun t p => a t p • GH (s t p) 0, fun t p => contDiff_const.mul (GH_smooth _ _), fun p => ?_, fun p q => ?_, fun p f => ?_⟩
  --> p : ℕ  ⊢ Nul atTop kin fun t => (fun t p => a t p • GH (s t p) 0) t p
  · refine Tendsto.congr (fun t => ?_) (by simpa only [mul_zero] using (s1 p).const_mul (3 / 2))
    --> t : ℝ
    --> ⊢ 3 / 2 * (s t p)⁻¹ = (kin ((fun t => …) t)) ((fun t => (fun t p => a t p • GH (s t p) 0) t p) t)
    simp [G_kin (sp t p) (sp t p)]; /-> ⊢ 3 / 2 * (s t p)⁻¹ = a t p * (a t p * (3 / (s t p + s t p) * nn (s t p + s t p) 0)) -/ linear_combination (-3 / 2 / s t p) * a2 t p
  --> p q : ℕ
  --> ⊢ Tendsto (fun t => (dot (vl ((fun t p => a t p • GH (s t p) 0) t p))) (vl ((fun t p => a t p • GH (s t p) 0) t q))) atTop (𝓝 (if p = q then 1 else 0))
  · simp only [dd]
    --> ⊢ Tendsto (fun t => a t p * a t q * nn (s t p + s t q) 0) atTop (𝓝 (if p = q then 1 else 0))
    have lt (p q) (h : p < q) : Tendsto (fun t => a t p * a t q * nn (s t p + s t q) 0) atTop (𝓝 0) := by
      refine q4 (y := fun t => (4 * (s t p / s t q)) ^ 3) (fun t => ?_) (by simpa using ((s2 p q h).const_mul 4).pow 3)
      --> t : ℝ  ⊢ (a t p * a t q * nn (s t p + s t q) 0) ^ 4 ≤ (4 * (s t p / s t q)) ^ 3
      have h1 := sp t p; have h2 := sp t q
      --> h1 : 0 < s t p;  h2 : 0 < s t q
      rw [mul_pow, mul_pow, a4, a4, pow_mul _ 2 2, n2 (by positivity)]
      --> ⊢ (π * (s t p + s t p)) ^ 3 * (π * (s t q + s t q)) ^ 3 * (1 / (π * (s t p + s t q)) ^ 3) ^ 2 ≤ (4 * (s t p / s t q)) ^ 3
      calc _ = (4 * (s t p * s t q / (s t p + s t q) ^ 2)) ^ 3 := by field_simp; /-> ⊢ (1 + 1) ^ 6 = 4 ^ 3 -/ ring
        _ ≤ _ := by gcongr (4 * ?_) ^ 3; rw [div_le_div_iff₀ (by positivity) h2]; /-> ⊢ s t p * s t q * s t q ≤ s t p * (s t p + s t q) ^ 2 -/ nlinarith [mul_pos h1 (mul_pos h1 h1), mul_pos h1 (mul_pos h1 h2)]
    rcases lt_trichotomy p q with h | h | h
    --> h : p < q
    · simpa [h.ne] using lt p q h
    --> h : p = q
    · simp [h, ← pow_two, a2]
    --> h : q < p
    · rw [if_neg h.ne']; /-> ⊢ Tendsto (fun t => a t p * a t q * nn (s t p + s t q) 0) atTop (𝓝 0) -/ exact (lt q p h).congr fun t => by rw [mul_comm (a t q), add_comm]
  --> p : ℕ;  f : O  ⊢ Tendsto (fun t => (dot (vl ((fun t p => a t p • GH (s t p) 0) t p))) f) atTop (𝓝 0)
  · refine q4 (y := fun t => (2 / π * (s t p)⁻¹) ^ 3 * (∫ x, |f.1 x|) ^ 4) (fun t => ?_) (by simpa using (((s1 p).const_mul (2 / π)).pow 3).mul_const ((∫ x, |f.1 x|) ^ 4))
    --> t : ℝ  ⊢ … ^ 4 ≤ (2 / π * (s t p)⁻¹) ^ 3 * (∫ (x : Space), |f.val x|) ^ 4
    have h1 := sp t p
    --> h1 : 0 < s t p
    have : |dot (G (s t p) 0) f| ≤ nn (s t p) 0 * ∫ x, |f.1 x| := by
      rw [dot_eq, ← integral_const_mul, ← Real.norm_eq_abs]
      --> ⊢ ‖∫ (x : Space), (G (s t p) 0).val x * f.val x‖ ≤ ∫ (a : Space), nn (s t p) 0 * |f.val a|
      refine norm_integral_le_of_norm_le ((dint f).abs.const_mul _) (ae_of_all _ fun x => ?_)
      --> x : Space  ⊢ ‖(G (s t p) 0).val x * f.val x‖ ≤ nn (s t p) 0 * |f.val x|
      rw [norm_mul, G_ap h1, Real.norm_of_nonneg (nn_pos h1 _).le]; /-> ⊢ nn (s t p) (‖x - 0‖ ^ 2) * ‖f.val x‖ ≤ nn (s t p) 0 * |f.val x| -/ exact mul_le_mul_of_nonneg_right (nn_anti h1 (by positivity)) (abs_nonneg _)
    simp only [map_smul, LinearMap.smul_apply, smul_eq_mul]
    --> ⊢ (a t p * (dot (vl (GH (s t p) 0))) f) ^ 4 ≤ (2 / π * (s t p)⁻¹) ^ 3 * (∫ (x : Space), |f.val x|) ^ 4
    rw [mul_pow, a4, ← Even.pow_abs (n := 4) (by decide)]
    --> ⊢ (π * (s t p + s t p)) ^ 3 * |(dot (vl (GH (s t p) 0))) f| ^ 4 ≤ …
    refine (mul_le_mul_of_nonneg_left (pow_le_pow_left₀ (abs_nonneg _) this 4) (by positivity)).trans_eq ?_
    --> ⊢ (π * (s t p + s t p)) ^ 3 * (nn (s t p) 0 * ∫ (x : Space), |f.val x|) ^ 4 = …
    rw [mul_pow _ _ 4, pow_mul (nn _ _) 2 2, n2 h1]; field_simp; /-> ⊢ (1 + 1) ^ 3 * (∫ (x : Space), |f.val x|) ^ 4 = (∫ (x : Space), |f.val x|) ^ 4 * 2 ^ 3 -/ ring

open MatrixOrder in
lemma tot_gram [Fintype ι] [DecidableEq ι] {B : ℝ} (hB : ∀ ψ, (molecule 12 6 nuclei).IsState ψ → B ≤ (molecule 12 6 nuclei).energy ψ) (u : ι → H1)
    (hd : ∀ p, ContDiff ℝ (⊤ : ℕ∞) (vl (u p)).1) (hg : ∀ x : ι → ℝ, 0 ≤ ∑ p, ∑ q, x p * ((if p = q then 1 else 0) - dot (vl (u p)) (vl (u q))) * x q) :
    0 ≤ Tot C I (fun p q => if p = q then 1 else 0) (Wk (nuclearRepulsion nuclei - B) (fun p q => if p = q then 1 else 0) u) := by
  have s1 (u : ι → H1) (hd : ∀ p, ContDiff ℝ (⊤ : ℕ∞) (vl (u p)).1) : 0 ≤ Tot C I (fun p q => dot (vl (u p)) (vl (u q))) (Wk (nuclearRepulsion nuclei - B) (fun p q => dot (vl (u p)) (vl (u q))) u) := by
    choose v a b c using fun p => cutoff (u p) (hd p)
    --> v : ι → ℝ → H1
    --> a : ∀ (p : ι) (t : ℝ), 0 < t → ContDiff ℝ (↑⊤) (vl (v p t)).val ∧ HasCompactSupport (vl (v p t)).val
    --> b : ∀ (p : ι), Nul (𝓝[>] 0) dot fun t => vl (v p t) - vl (u p)
    --> c : ∀ (p : ι), Nul (𝓝[>] 0) kin fun t => v p t - u p
    exact tot_lim C I _ (l := 𝓝[>] 0) (fun t p => v p t) u _ (fun p q => Nul.lim dot_ps (b p) (b q)) c
      (eventually_nhdsWithin_of_forall fun t ht => tot_smooth C I hB _ (fun p => (a p t ht).1) fun p => (a p t ht).2)
  have ps : (Matrix.of fun p q => (if p = q then 1 else 0) - dot (vl (u p)) (vl (u q))).PosSemidef :=
    .of_dotProduct_mulVec_nonneg (by ext p q; simp [eq_comm, dot_cm]) fun x => by simpa only [dotProduct, Matrix.mulVec, mul_sum, mul_assoc, star_trivial, Matrix.of_apply] using hg x
  obtain ⟨L, hL⟩ := CStarAlgebra.nonneg_iff_eq_star_mul_self.1 ps.nonneg
  --> L : Matrix ι ι ℝ
  --> hL : (Matrix.of fun p q => (if p = q then 1 else 0) - (dot (vl (u p))) (vl (u q))) = star L * L
  obtain ⟨b, b1, b2, b3, b4⟩ := bumps
  --> b : ℝ → ℕ → H1;  b1 : ∀ (t : ℝ) (p : ℕ), ContDiff ℝ (↑⊤) (vl (b t p)).val
  --> b2 : ∀ (p : ℕ), Nul atTop kin fun t => b t p
  --> b3 : ∀ (p q : ℕ), Tendsto (fun t => (dot (vl (b t p))) (vl (b t q))) atTop (𝓝 (if p = q then 1 else 0))
  --> b4 : ∀ (p : ℕ) (f : O), Tendsto (fun t => (dot (vl (b t p))) f) atTop (𝓝 0)
  obtain ⟨n, hn⟩ := exists_injective_nat ι
  --> n : ι → ℕ;  hn : Function.Injective n
  refine tot_lim C I _ (l := atTop) (fun t p => u p + ∑ k, L k p • b t (n k)) u _ (fun p q => ?_) (fun p => ?_) (.of_forall fun t => s1 _ fun p => (hd p).add (sum_smooth _ _ fun k => b1 _ _))
  --> p q : ι
  --> ⊢ Tendsto (fun t => (dot (vl (u p + ∑ k, L k p • b t (n k)))) (vl (u q + ∑ k, L k q • b t (n k)))) atTop (𝓝 (if p = q then 1 else 0))
  · have e : (if p = q then 1 else 0) - dot (vl (u p)) (vl (u q)) = ∑ k, L k p * L k q := congrFun₂ hL p q
    have z (p q) : Tendsto (fun t => dot (∑ k, L k p • vl (b t (n k))) (vl (u q))) atTop (𝓝 0) := by
      simpa using tendsto_finsetSum univ fun k _ => (b4 (n k) (vl (u q))).const_mul (L k p)
    have w := tendsto_finsetSum univ fun k _ => tendsto_finsetSum univ fun j _ => (b3 (n k) (n j)).const_mul (L k p * L j q)
    --> w : Tendsto (fun b_1 => ∑ c, ∑ c_1, L c p * L c_1 q * (dot (vl (b b_1 (n c)))) (vl (b b_1 (n c_1)))) atTop (𝓝 (∑ c, ∑ c_1, L c p * L c_1 q * if n c = n c_1 then 1 else 0))
    simp only [hn.eq_iff, mul_ite, mul_one, mul_zero, sum_ite_eq, mem_univ, if_true, ← e] at w
    --> w : Tendsto … atTop (𝓝 ((if p = q then 1 else 0) - (dot (vl (u p))) (vl (u q))))
    have := (((z p q).add (z q p)).add w).add_const (dot (vl (u p)) (vl (u q)))
    --> this : Tendsto (fun x => (dot (∑ k, L k p • vl (b x (n k)))) (vl (u q)) + (dot (∑ k, L k q • vl (b x (n k)))) (vl (u p)) + ∑ c, ∑ c_1, L c p * L c_1 q * (dot (vl (b x (n c)))) (vl (b x (n c_1))) + (dot (vl (u p))) (vl (u q))) atTop (𝓝 (0 + 0 + ((if p = q then 1 else 0) - (dot (vl (u p))) (vl (u q))) + (dot (vl (u p))) (vl (u q))))
    simp only [zero_add, sub_add_cancel] at this
    --> this : Tendsto … atTop (𝓝 (if p = q then 1 else 0))
    refine this.congr fun t => ?_
    --> t : ℝ
    --> ⊢ (dot (∑ k, L k p • vl (b t (n k)))) (vl (u q)) + (dot (∑ k, L k q • vl (b t (n k)))) (vl (u p)) + ∑ c, ∑ c_1, L c p * L c_1 q * (dot (vl (b t (n c)))) (vl (b t (n c_1))) + (dot (vl (u p))) (vl (u q)) = …
    simp only [map_add, map_sum vl, map_smul vl, LinearMap.add_apply, bsum, smul_eq_mul, dot_cm (vl (u p)) (∑ _, _)]; /-> ⊢ … = (dot (vl (u p))) (vl (u q)) + (dot (∑ x, L x p • vl (b t (n x)))) (vl (u q)) + ((dot (∑ x, L x q • vl (b t (n x)))) (vl (u p)) + ∑ x, ∑ x_1, L x p * L x_1 q * (dot (vl (b t (n x)))) (vl (b t (n x_1)))) -/ ring
  --> p : ι  ⊢ Nul atTop kin fun t => u p + ∑ k, L k p • b t (n k) - u p
  · simpa only [Nul, add_sub_cancel_left, bsum, smul_eq_mul, mul_zero, sum_const_zero] using
      tendsto_finsetSum univ fun k _ => tendsto_finsetSum univ fun j _ => ((b2 (n k)).cross kin_ps (b2 (n j))).const_mul (L k p * L j p)

lemma tot_red (S W) : Tot C I S W = Fintype.card GG * ∑ a, ∑ b : κ × GG, C a * (C b.1 * sn b.2) * Hm S W (I a) (I b.1 ∘ b.2.1) := by
  have inv (I J : Fin 12 → ι) (p : Equiv.Perm (Fin 12)) : Hm S W (I ∘ p) (J ∘ p) = Hm S W I J :=
    Fintype.sum_equiv p _ _ fun i => Fintype.sum_equiv p _ _ fun j => by
      --> I J : Fin 12 → ι;  p : Equiv.Perm (Fin 12);  i j : Fin 12
      --> ⊢ (if i = j then 0 else W ((I ∘ ⇑p) i) ((I ∘ ⇑p) j) ((J ∘ ⇑p) i) ((J ∘ ⇑p) j) * rest i j fun l => S ((I ∘ ⇑p) l) ((J ∘ ⇑p) l)) = if p i = p j then 0 else W (I (p i)) (I (p j)) (J (p i)) (J (p j)) * rest (p i) (p j) fun l => S (I l) (J l)
      simp only [p.injective.eq_iff, Function.comp_apply]; congr 2
      --> ⊢ (rest i j fun l => S (I (p l)) (J (p l))) = rest (p i) (p j) fun l => S (I l) (J l)
      exact Fintype.prod_equiv p _ _ fun l => by simp only [p.injective.eq_iff]
  rw [Tot, Fintype.sum_prod_type, mul_sum]; refine sum_congr rfl fun a _ => ?_
  --> a : κ;  x✝ : a ∈ univ
  --> ⊢ ∑ y, ∑ b, C (a, y).1 * sn (a, y).2 * (C b.1 * sn b.2) * Hm S W (I (a, y).1 ∘ ⇑↑(a, y).2) (I b.1 ∘ ⇑↑b.2) = ↑(Fintype.card ↥GG) * …
  rw [← nsmul_eq_mul, ← card_univ, ← sum_const]; refine sum_congr rfl fun p _ => Eq.symm ?_
  --> p : ↥GG;  x✝ : p ∈ univ
  --> ⊢ … = ∑ b, C (a, p).1 * sn (a, p).2 * (C b.1 * sn b.2) * Hm S W (I (a, p).1 ∘ ⇑↑(a, p).2) (I b.1 ∘ ⇑↑b.2)
  refine Fintype.sum_equiv ((Equiv.refl κ).prodCongr (Equiv.mulRight p)) _ _ fun b => ?_
  --> b : κ × ↥GG
  --> ⊢ … = C (a, p).1 * sn (a, p).2 * (C (((Equiv.refl κ).prodCongr (Equiv.mulRight p)) b).1 * sn (((Equiv.refl κ).prodCongr (Equiv.mulRight p)) b).2) * Hm S W (I (a, p).1 ∘ ⇑↑(a, p).2) (I (((Equiv.refl κ).prodCongr (Equiv.mulRight p)) b).1 ∘ ⇑↑(((Equiv.refl κ).prodCongr (Equiv.mulRight p)) b).2)
  show _ = C a * sn p * (C b.1 * sn (b.2 * p)) * Hm S W (I a ∘ p.1) ((I b.1 ∘ b.2.1) ∘ p.1)
  --> ⊢ … = C a * sn p * (C b.1 * sn (b.2 * p)) * Hm S W (I a ∘ ⇑↑p) ((I b.1 ∘ ⇑↑b.2) ∘ ⇑↑p)
  rw [inv, sn_mul]; /-> ⊢ … = C a * sn p * (C b.1 * (sn b.2 * sn p)) * Hm S W (I a) (I b.1 ∘ ⇑↑b.2) -/ linear_combination (-C a * (C b.1 * sn b.2) * Hm S W (I a) (I b.1 ∘ b.2.1)) * sn_sq p
end

def pr (i : Fin 12) : Fin 6 := ⟨i.1 % 6, by omega⟩
lemma pr_inj {i j : Fin 12} (h : pr i = pr j) (g : i.1 < 6 ↔ j.1 < 6) : i = j := by simp only [pr, Fin.ext_iff] at *; /-> h : ↑i % 6 = ↑j % 6  ⊢ ↑i = ↑j -/ omega
lemma apsg {r : ℕ} (c : Fin 6 → Fin r → ℝ) (hc : ∀ A, ∑ m, c A m ^ 2 = 1) (W : Fin 6 × Fin r → Fin 6 × Fin r → Fin 6 × Fin r → Fin 6 × Fin r → ℝ) :
    Tot (fun m : Fin 6 → Fin r => ∏ A, c A (m A)) (fun m i => (pr i, m (pr i))) (fun p q => if p = q then 1 else 0) W = Fintype.card GG *
      ∑ A, ∑ B, if A = B then 2 * ∑ m, ∑ n, c A m * c A n * W (A, m) (A, m) (A, n) (A, n) else
        4 * ∑ m, ∑ n, c A m ^ 2 * c B n ^ 2 * W (A, m) (B, n) (A, m) (B, n) - 2 * ∑ m, ∑ n, c A m ^ 2 * c B n ^ 2 * W (A, m) (B, n) (B, n) (A, m) := by
  classical
  have marg {A B : Fin 6} (h : A ≠ B) (f : Fin r → Fin r → ℝ) : ∑ m : Fin 6 → Fin r, f (m A) (m B) * rest A B (fun l => c l (m l)) ^ 2 = ∑ a, ∑ b, f a b := by
    have e (a b : Fin r) : ∑ m : Fin 6 → Fin r, (if m A = a then 1 else 0) * (if m B = b then 1 else 0) * rest A B (fun l => c l (m l)) ^ 2 = 1 := by
      have := Fintype.prod_sum fun (l : Fin 6) (k : Fin r) => if l = A then (if k = a then 1 else 0) else if l = B then (if k = b then 1 else 0) else c l k ^ 2
      --> this : (∏ i, ∑ j, if i = A then if j = a then 1 else 0 else if i = B then if j = b then 1 else 0 else c i j ^ 2) = ∑ x, ∏ i, if i = A then if x i = a then 1 else 0 else if i = B then if x i = b then 1 else 0 else c i (x i) ^ 2
      rw [prod_eq_one fun l _ => by split_ifs <;> simp [hc]] at this
      --> this : 1 = ∑ x, ∏ i, if i = A then if x i = a then 1 else 0 else if i = B then if x i = b then 1 else 0 else c i (x i) ^ 2
      refine Eq.trans (sum_congr rfl fun m _ => ?_) this.symm
      --> m : Fin 6 → Fin r;  x✝ : m ∈ univ
      --> ⊢ … = ∏ i, if i = A then if m i = a then 1 else 0 else if i = B then if m i = b then 1 else 0 else c i (m i) ^ 2
      rw [prod_rest h]; simp only [if_true, if_neg h.symm, rest, ← prod_pow]; congr 1
      --> ⊢ ∏ x, (if x = A ∨ x = B then 1 else c x (m x)) ^ 2 = ∏ x, if x = A ∨ x = B then 1 else if x = A then if m x = a then 1 else 0 else if x = B then if m x = b then 1 else 0 else c x (m x) ^ 2
      exact prod_congr rfl fun l _ => by by_cases x : l = A <;> by_cases y : l = B <;> simp [x, y]
    conv_rhs => enter [2, a, 2, b]; rw [← mul_one (f a b), ← e a b, mul_sum]
    --> ⊢ … = ∑ a, ∑ b, ∑ i, f a b * (((if i A = a then 1 else 0) * if i B = b then 1 else 0) * (rest A B fun l => c l (i l)) ^ 2)
    simp only [sum_comm (s := (univ : Finset (Fin r))) (t := (univ : Finset (Fin 6 → Fin r)))]
    --> ⊢ … = ∑ y, ∑ x, ∑ x_1, f x x_1 * (((if y A = x then 1 else 0) * if y B = x_1 then 1 else 0) * (rest A B fun l => c l (y l)) ^ 2)
    simp
  have main (i j : Fin 12) (h : i ≠ j) : ∑ m : Fin 6 → Fin r, ∑ b : (Fin 6 → Fin r) × GG, (∏ A, c A (m A)) * ((∏ A, c A (b.1 A)) * sn b.2) *
      (W (pr i, m (pr i)) (pr j, m (pr j)) (pr (b.2.1 i), b.1 (pr (b.2.1 i))) (pr (b.2.1 j), b.1 (pr (b.2.1 j))) * rest i j fun l => if (pr l, m (pr l)) = (pr (b.2.1 l), b.1 (pr (b.2.1 l))) then 1 else 0) =
      if pr i = pr j then ∑ m, ∑ n, c (pr i) m * c (pr i) n * W (pr i, m) (pr i, m) (pr i, n) (pr i, n) else
        ∑ m, ∑ n, c (pr i) m ^ 2 * c (pr j) n ^ 2 * W (pr i, m) (pr j, n) (pr i, m) (pr j, n) - if i.1 < 6 ↔ j.1 < 6 then ∑ m, ∑ n, c (pr i) m ^ 2 * c (pr j) n ^ 2 * W (pr i, m) (pr j, n) (pr j, n) (pr i, m) else 0 := by
    have cond (m m' : Fin 6 → Fin r) (p : GG) : (rest i j fun l => if (pr l, m (pr l)) = (pr (p.1 l), m' (pr (p.1 l))) then 1 else 0) =
        if (p.1 = 1 ∨ p.1 = Equiv.swap i j) ∧ ∀ l, l ≠ i → l ≠ j → m' (pr l) = m (pr l) then 1 else 0 := by
      split_ifs with g
      --> g : (↑p = 1 ∨ ↑p = Equiv.swap i j) ∧ ∀ (l : Fin 12), l ≠ i → l ≠ j → m' (pr l) = m (pr l)
      --> ⊢ (rest i j fun l => if (pr l, m (pr l)) = (pr (↑p l), m' (pr (↑p l))) then 1 else 0) = 1
      · refine prod_eq_one fun l _ => ?_
        --> l : Fin 12;  x✝ : l ∈ univ  ⊢ (if l = i ∨ l = j then 1 else (fun l => …) l) = 1
        by_cases x : l = i ∨ l = j; /-> x : l = i ∨ l = j -/ simp [x]
        --> x : ¬(l = i ∨ l = j)
        rw [not_or] at x
        --> x : ¬l = i ∧ ¬l = j
        rcases g.1 with e | e <;> simp [e, Equiv.swap_apply_of_ne_of_ne x.1 x.2, g.2 l x.1 x.2]
      --> g : ¬((↑p = 1 ∨ ↑p = Equiv.swap i j) ∧ ∀ (l : Fin 12), l ≠ i → l ≠ j → m' (pr l) = m (pr l))
      --> ⊢ (rest i j fun l => if (pr l, m (pr l)) = (pr (↑p l), m' (pr (↑p l))) then 1 else 0) = 0
      · contrapose! g
        --> g : (rest i j fun l => if (pr l, m (pr l)) = (pr (↑p l), m' (pr (↑p l))) then 1 else 0) ≠ 0
        --> ⊢ (↑p = 1 ∨ ↑p = Equiv.swap i j) ∧ ∀ (l : Fin 12), l ≠ i → l ≠ j → m' (pr l) = m (pr l)
        have k (l) (a : l ≠ i) (b : l ≠ j) : pr l = pr (p.1 l) ∧ m (pr l) = m' (pr (p.1 l)) := by simpa [a, b] using prod_ne_zero_iff.1 g l (mem_univ _)
        have fx (l) (a : l ≠ i) (b : l ≠ j) : p.1 l = l := pr_inj (k l a b).1.symm (p.2 l)
        refine ⟨?_, fun l a b => by rw [(k l a b).2, fx l a b]⟩
        --> ⊢ ↑p = 1 ∨ ↑p = Equiv.swap i j
        have inj := p.1.injective
        --> inj : Function.Injective ⇑↑p
        have hi : p.1 i = i ∨ p.1 i = j := by by_contra! x; /-> x : ↑p i ≠ i ∧ ↑p i ≠ j  ⊢ False -/ exact x.1 (inj (fx _ x.1 x.2))
        have hj : p.1 j = i ∨ p.1 j = j := by by_contra! x; /-> x : ↑p j ≠ i ∧ ↑p j ≠ j  ⊢ False -/ exact x.2 (inj (fx _ x.1 x.2))
        have ne := inj.ne h
        --> ne : ↑p i ≠ ↑p j
        refine hi.imp (fun e => Equiv.ext fun l => ?_) fun e => Equiv.ext fun l => ?_ <;> have := fx l <;> simp only [Equiv.Perm.one_apply, Equiv.swap_apply_def] <;> clear k g marg hc fx inj <;> grind
    simp only [cond, mul_ite, mul_one, mul_zero, ← sum_filter]
    --> ⊢ ∑ x, ∑ a with (↑a.2 = 1 ∨ ↑a.2 = Equiv.swap i j) ∧ ∀ (l : Fin 12), l ≠ i → l ≠ j → a.1 (pr l) = x (pr l), (∏ A, c A (x A)) * ((∏ A, c A (a.1 A)) * sn a.2) * W (pr i, x (pr i)) (pr j, x (pr j)) (pr (↑a.2 i), a.1 (pr (↑a.2 i))) (pr (↑a.2 j), a.1 (pr (↑a.2 j))) = …
    have s1 : sn 1 = 1 := by simp [sn]
    have no (g : ¬(i.1 < 6 ↔ j.1 < 6)) (p : GG) : p.1 ≠ Equiv.swap i j := fun e => g (by simpa [e] using p.2 j)
    by_cases e : pr i = pr j
    --> e : pr i = pr j
    · have g : ¬(i.1 < 6 ↔ j.1 < 6) := fun g => h (pr_inj e g)
      have cv : ∀ A, A ≠ pr i ↔ ∃ l, l ≠ i ∧ l ≠ j ∧ pr l = A := (by decide +kernel : ∀ i j, i ≠ j → pr i = pr j → ∀ A, A ≠ pr i ↔ ∃ l, l ≠ i ∧ l ≠ j ∧ pr l = A) i j h e
      obtain ⟨B, hB⟩ := exists_ne (pr i)
      --> B : Fin 6;  hB : B ≠ pr i
      rw [if_pos e, ← e]
      --> ⊢ ∑ x, ∑ a with …, … * W (pr i, x (pr i)) (pr i, x (pr i)) (pr (↑a.2 i), a.1 (pr (↑a.2 i))) (pr (↑a.2 j), a.1 (pr (↑a.2 j))) = …
      refine Eq.trans (sum_congr rfl fun m _ => ?_) ((marg hB.symm fun a b => (∑ n, c (pr i) a * c (pr i) n * W (pr i, a) (pr i, a) (pr i, n) (pr i, n)) * c B b ^ 2).trans (by simp only [← mul_sum, hc, mul_one]))
      --> m : Fin 6 → Fin r;  x✝ : m ∈ univ
      --> ⊢ ∑ a with (↑a.2 = 1 ∨ ↑a.2 = Equiv.swap i j) ∧ ∀ (l : Fin 12), l ≠ i → l ≠ j → a.1 (pr l) = m (pr l), (∏ A, c A (m A)) * ((∏ A, c A (a.1 A)) * sn a.2) * W (pr i, m (pr i)) (pr i, m (pr i)) (pr (↑a.2 i), a.1 (pr (↑a.2 i))) (pr (↑a.2 j), a.1 (pr (↑a.2 j))) = (∑ n, c (pr i) (m (pr i)) * c (pr i) n * W (pr i, m (pr i)) (pr i, m (pr i)) (pr i, n) (pr i, n)) * c B (m B) ^ 2 * (rest (pr i) B fun l => c l (m l)) ^ 2
      rw [sum_mul, sum_mul]; symm
      --> ⊢ ∑ i_1, c (pr i) (m (pr i)) * c (pr i) i_1 * W (pr i, m (pr i)) (pr i, m (pr i)) (pr i, i_1) (pr i, i_1) * c B (m B) ^ 2 * … = ∑ a with (↑a.2 = 1 ∨ ↑a.2 = Equiv.swap i j) ∧ ∀ (l : Fin 12), l ≠ i → l ≠ j → a.1 (pr l) = m (pr l), (∏ A, c A (m A)) * ((∏ A, c A (a.1 A)) * sn a.2) * W (pr i, m (pr i)) (pr i, m (pr i)) (pr (↑a.2 i), a.1 (pr (↑a.2 i))) (pr (↑a.2 j), a.1 (pr (↑a.2 j)))
      refine sum_nbij' (fun n => (Function.update m (pr i) n, 1)) (fun b => b.1 (pr i)) (fun n _ => ?_) (by simp) (by simp) (fun b hb => ?_) fun n _ => ?_
      --> n : Fin r;  x✝ : n ∈ univ  ⊢ (Function.update m (pr i) n, 1) ∈ {a | …}
      · exact mem_filter.2 ⟨mem_univ _, .inl rfl, fun l a b => Function.update_of_ne ((cv _).2 ⟨l, a, b, rfl⟩) _ _⟩
      --> b : (Fin 6 → Fin r) × ↥GG
      --> hb : b ∈ {a | (↑a.2 = 1 ∨ ↑a.2 = Equiv.swap i j) ∧ ∀ (l : Fin 12), l ≠ i → l ≠ j → a.1 (pr l) = m (pr l)}
      --> ⊢ (Function.update m (pr i) (b.1 (pr i)), 1) = b
      · obtain ⟨x, y⟩ := (mem_filter.1 hb).2
        --> x : ↑b.2 = 1 ∨ ↑b.2 = Equiv.swap i j;  y : ∀ (l : Fin 12), l ≠ i → l ≠ j → b.1 (pr l) = m (pr l)
        refine Prod.ext (Function.update_eq_iff.2 ⟨rfl, fun A hA => ?_⟩) (Subtype.ext (x.resolve_right (no g _)).symm)
        --> A : Fin 6;  hA : A ≠ pr i  ⊢ m A = b.1 A
        obtain ⟨l, a, b, rfl⟩ := (cv A).1 hA; /-> hb : b✝ ∈ {a | (↑a.2 = 1 ∨ ↑a.2 = Equiv.swap i j) ∧ ∀ (l : Fin 12), l ≠ i → l ≠ j → a.1 (pr l) = m (pr l)};  x : ↑b✝.2 = 1 ∨ ↑b✝.2 = Equiv.swap i j;  y : ∀ (l : Fin 12), l ≠ i → l ≠ j → b✝.1 (pr l) = m (pr l);  l : Fin 12;  a : l ≠ i;  b : l ≠ j;  hA : pr l ≠ pr i  ⊢ m (pr l) = b✝.1 (pr l) -/ exact (y l a b).symm
      --> n : Fin r;  x✝ : n ∈ univ  ⊢ (long)
      · have : (rest (pr i) B fun l => c l (Function.update m (pr i) n l)) = rest (pr i) B fun l => c l (m l) := prod_congr rfl fun l _ => by by_cases x : l = pr i <;> simp [x]
        simp only [prod_rest hB.symm, this, s1, Function.update_self, Function.update_of_ne hB, OneMemClass.coe_one, Equiv.Perm.one_apply, ← e]; /-> ⊢ c (pr i) (m (pr i)) * c (pr i) n * W (pr i, m (pr i)) (pr i, m (pr i)) (pr i, n) (pr i, n) * c B (m B) ^ 2 * … = (c (pr i) (m (pr i)) * c B (m B) * rest (pr i) B fun l => c l (m l)) * ((c (pr i) n * c B (m B) * rest (pr i) B fun l => c l (m l)) * 1) * W (pr i, m (pr i)) (pr i, m (pr i)) (pr i, n) (pr i, n) -/ ring
    --> e : ¬pr i = pr j
    · have cv (m m' : Fin 6 → Fin r) : (∀ l, l ≠ i → l ≠ j → m' (pr l) = m (pr l)) ↔ m' = m := ⟨fun y => funext fun A => by
        --> m m' : Fin 6 → Fin r;  y : ∀ (l : Fin 12), l ≠ i → l ≠ j → m' (pr l) = m (pr l);  A : Fin 6
        --> ⊢ m' A = m A
        obtain ⟨l, a, b, rfl⟩ := (by decide +kernel : ∀ i j, pr i ≠ pr j → ∀ A, ∃ l, l ≠ i ∧ l ≠ j ∧ pr l = A) i j e A; exact y l a b, fun y => by simp [y]⟩
      simp only [cv, if_neg e]
      --> ⊢ ∑ x, ∑ x_1 with (↑x_1.2 = 1 ∨ ↑x_1.2 = Equiv.swap i j) ∧ x_1.1 = x, (∏ A, c A (x A)) * ((∏ A, c A (x_1.1 A)) * sn x_1.2) * W (pr i, x (pr i)) (pr j, x (pr j)) (pr (↑x_1.2 i), x_1.1 (pr (↑x_1.2 i))) (pr (↑x_1.2 j), x_1.1 (pr (↑x_1.2 j))) = …
      rw [← marg e]
      --> ⊢ … = ∑ m, c (pr i) (m (pr i)) ^ 2 * c (pr j) (m (pr j)) ^ 2 * W (pr i, m (pr i)) (pr j, m (pr j)) (pr i, m (pr i)) (pr j, m (pr j)) * (rest (pr i) (pr j) fun l => c l (m l)) ^ 2 - …
      split_ifs with g
      --> g : ↑i < 6 ↔ ↑j < 6  ⊢ (long)
      · rw [← marg e, ← sum_sub_distrib]; refine sum_congr rfl fun m _ => ?_
        --> m : Fin 6 → Fin r;  x✝ : m ∈ univ
        --> ⊢ ∑ x with (↑x.2 = 1 ∨ ↑x.2 = Equiv.swap i j) ∧ x.1 = m, (∏ A, c A (m A)) * ((∏ A, c A (x.1 A)) * sn x.2) * W (pr i, m (pr i)) (pr j, m (pr j)) (pr (↑x.2 i), x.1 (pr (↑x.2 i))) (pr (↑x.2 j), x.1 (pr (↑x.2 j))) = … - c (pr i) (m (pr i)) ^ 2 * c (pr j) (m (pr j)) ^ 2 * W (pr i, m (pr i)) (pr j, m (pr j)) (pr j, m (pr j)) (pr i, m (pr i)) * (rest (pr i) (pr j) fun l => c l (m l)) ^ 2
        rw [sum_congr (s₂ := {(m, 1), (m, ⟨_, swap_GG g⟩)}) (by ext b; simp only [mem_filter, mem_univ, mem_insert, mem_singleton, Prod.ext_iff, Subtype.ext_iff, OneMemClass.coe_one]; tauto) fun _ _ => rfl,
          sum_pair (fun x => h (Equiv.swap_eq_one_iff.1 (congrArg (fun b => b.2.1) x).symm))]
        simp only [prod_rest e, s1, show sn ⟨_, swap_GG g⟩ = -1 by simp [sn, h], OneMemClass.coe_one, Equiv.Perm.one_apply, Equiv.swap_apply_left, Equiv.swap_apply_right]; ring
      --> g : ¬(↑i < 6 ↔ ↑j < 6)
      --> ⊢ ∑ x, ∑ x_1 with (↑x_1.2 = 1 ∨ ↑x_1.2 = Equiv.swap i j) ∧ x_1.1 = x, (∏ A, c A (x A)) * ((∏ A, c A (x_1.1 A)) * sn x_1.2) * W (pr i, x (pr i)) (pr j, x (pr j)) (pr (↑x_1.2 i), x_1.1 (pr (↑x_1.2 i))) (pr (↑x_1.2 j), x_1.1 (pr (↑x_1.2 j))) = ∑ m, c (pr i) (m (pr i)) ^ 2 * c (pr j) (m (pr j)) ^ 2 * W (pr i, m (pr i)) (pr j, m (pr j)) (pr i, m (pr i)) (pr j, m (pr j)) * (rest (pr i) (pr j) fun l => c l (m l)) ^ 2 - 0
      · rw [sub_zero]; refine sum_congr rfl fun m _ => ?_
        --> m : Fin 6 → Fin r;  x✝ : m ∈ univ
        --> ⊢ ∑ x with (↑x.2 = 1 ∨ ↑x.2 = Equiv.swap i j) ∧ x.1 = m, (∏ A, c A (m A)) * ((∏ A, c A (x.1 A)) * sn x.2) * W (pr i, m (pr i)) (pr j, m (pr j)) (pr (↑x.2 i), x.1 (pr (↑x.2 i))) (pr (↑x.2 j), x.1 (pr (↑x.2 j))) = …
        rw [sum_congr (s₂ := {(m, 1)}) (by ext b; simp [no g, Prod.ext_iff, and_comm]) fun _ _ => rfl, sum_singleton]
        --> ⊢ (∏ A, c A (m A)) * ((∏ A, c A ((m, 1).1 A)) * sn (m, 1).2) * W (pr i, m (pr i)) (pr j, m (pr j)) (pr (↑(m, 1).2 i), (m, 1).1 (pr (↑(m, 1).2 i))) (pr (↑(m, 1).2 j), (m, 1).1 (pr (↑(m, 1).2 j))) = …
        simp only [prod_rest e, s1, OneMemClass.coe_one, Equiv.Perm.one_apply]; /-> ⊢ (c (pr i) (m (pr i)) * c (pr j) (m (pr j)) * rest (pr i) (pr j) fun A => c A (m A)) * ((c (pr i) (m (pr i)) * c (pr j) (m (pr j)) * rest (pr i) (pr j) fun A => c A (m A)) * 1) * … = c (pr i) (m (pr i)) ^ 2 * c (pr j) (m (pr j)) ^ 2 * W (pr i, m (pr i)) (pr j, m (pr j)) (pr i, m (pr i)) (pr j, m (pr j)) * (rest (pr i) (pr j) fun A => c A (m A)) ^ 2 -/ ring
  rw [tot_red]; congr 1
  --> ⊢ ∑ a, ∑ b, (∏ A, c A (a A)) * ((∏ A, c A (b.1 A)) * sn b.2) * Hm (fun p q => if p = q then 1 else 0) W (fun i => (pr i, a (pr i))) ((fun i => (pr i, b.1 (pr i))) ∘ ⇑↑b.2) = …
  have cnt (a : Fin 6 → ℝ) (b d : Fin 6 → Fin 6 → ℝ) : ∑ i : Fin 12, ∑ j : Fin 12, (if i = j then 0 else if pr i = pr j then a (pr i) else b (pr i) (pr j) - if i.1 < 6 ↔ j.1 < 6 then d (pr i) (pr j) else 0) =
      ∑ A, ∑ B, if A = B then 2 * a A else 4 * b A B - 2 * d A B := by
    have sp (f : Fin 12 → ℝ) : ∑ i, f i = ∑ A : Fin 6, (f (Fin.castAdd 6 A) + f (Fin.natAdd 6 A)) := (Fin.sum_univ_add (a := 6) (b := 6) f).trans sum_add_distrib.symm
    have p1 : ∀ A, pr (Fin.castAdd 6 A) = A := by decide
    have p2 : ∀ A : Fin 6, pr (Fin.natAdd 6 A) = A := by decide
    simp only [sp, ← sum_add_distrib, p1, p2]
    refine sum_congr rfl fun A _ => sum_congr rfl fun B _ => ?_
    --> A : Fin 6;  x✝¹ : A ∈ univ;  B : Fin 6;  x✝ : B ∈ univ  ⊢ (long)
    simp only [Fin.ext_iff, Fin.val_castAdd, Fin.val_natAdd, show A.1 ≠ 6 + B.1 by omega, show 6 + A.1 ≠ B.1 by omega]
    by_cases x : A.1 = B.1 <;> simp [x] <;> ring
  rw [← cnt]
  --> ⊢ … = ∑ i, ∑ j, if i = j then 0 else if pr i = pr j then ∑ m, ∑ n, c (pr i) m * c (pr i) n * W (pr i, m) (pr i, m) (pr i, n) (pr i, n) else ∑ m, ∑ n, c (pr i) m ^ 2 * c (pr j) n ^ 2 * W (pr i, m) (pr j, n) (pr i, m) (pr j, n) - if ↑i < 6 ↔ ↑j < 6 then ∑ m, ∑ n, c (pr i) m ^ 2 * c (pr j) n ^ 2 * W (pr i, m) (pr j, n) (pr j, n) (pr i, m) else 0
  simp only [Hm, mul_sum, sum_comm (s := (univ : Finset ((Fin 6 → Fin r) × GG))) (t := (univ : Finset (Fin 12))), sum_comm (s := (univ : Finset (Fin 6 → Fin r))) (t := (univ : Finset (Fin 12)))]
  --> ⊢ (∑ x, ∑ y, ∑ x_1, ∑ x_2, (∏ A, c A (x_1 A)) * ((∏ A, c A (x_2.1 A)) * sn x_2.2) * if x = y then 0 else W (pr x, x_1 (pr x)) (pr y, x_1 (pr y)) (((fun i => (pr i, x_2.1 (pr i))) ∘ ⇑↑x_2.2) x) (((fun i => (pr i, x_2.1 (pr i))) ∘ ⇑↑x_2.2) y) * rest x y fun l => if (pr l, x_1 (pr l)) = ((fun i => (pr i, x_2.1 (pr i))) ∘ ⇑↑x_2.2) l then 1 else 0) = …
  refine sum_congr rfl fun i _ => sum_congr rfl fun j _ => ?_
  --> i : Fin 12;  x✝¹ : i ∈ univ;  j : Fin 12;  x✝ : j ∈ univ
  --> ⊢ (∑ x, ∑ x_1, (∏ A, c A (x A)) * ((∏ A, c A (x_1.1 A)) * sn x_1.2) * if i = j then 0 else W (pr i, x (pr i)) (pr j, x (pr j)) (((fun i => (pr i, x_1.1 (pr i))) ∘ ⇑↑x_1.2) i) (((fun i => (pr i, x_1.1 (pr i))) ∘ ⇑↑x_1.2) j) * rest i j fun l => if (pr l, x (pr l)) = ((fun i => (pr i, x_1.1 (pr i))) ∘ ⇑↑x_1.2) l then 1 else 0) = …
  by_cases h : i = j; /-> h : i = j -/ simp [h]
  --> h : ¬i = j
  simp only [if_neg h]; /-> ⊢ ∑ x, ∑ x_1, … * (… * …) = … -/ exact main i j h

theorem upper {B : ℝ} (hB : ∀ ψ, (molecule 12 6 nuclei).IsState ψ → B ≤ (molecule 12 6 nuclei).energy ψ) {r : ℕ} (c : ℕ → ℕ → ℝ) (hc : ∀ A < 6, ∑ m ∈ range r, c A m ^ 2 = 1)
    (u : ℕ → ℕ → H1) (hd : ∀ A m, ContDiff ℝ (⊤ : ℕ∞) (vl (u A m)).1)
    (hg : ∀ x : ℕ → ℝ, 0 ≤ ∑ p ∈ range (6 * r), ∑ q ∈ range (6 * r), x p * ((if p = q then 1 else 0) - dot (vl (u (p / r) (p % r))) (vl (u (q / r) (q % r)))) * x q) :
    B ≤ nuclearRepulsion nuclei + ∑ A ∈ range 6, (2 * ∑ m ∈ range r, c A m ^ 2 * h1f (u A m) (u A m) + ∑ m ∈ range r, ∑ n ∈ range r, c A m * c A n * eri (u A m) (u A m) (u A n) (u A n) +
      ∑ D ∈ range 6, if A = D then 0 else 2 * ∑ m ∈ range r, ∑ n ∈ range r, c A m ^ 2 * c D n ^ 2 * eri (u A m) (u D n) (u A m) (u D n) - ∑ m ∈ range r, ∑ n ∈ range r, c A m ^ 2 * c D n ^ 2 * eri (u A m) (u D n) (u D n) (u A m)) := by
  have hc' (A : Fin 6) : ∑ m : Fin r, c A m ^ 2 = 1 := by rw [← hc A A.2, sum_range]
  have := tot_gram (fun m : Fin 6 → Fin r => ∏ A : Fin 6, c A (m A)) (fun m i => (pr i, m (pr i))) hB (fun p : Fin 6 × Fin r => u p.1 p.2) (fun _ => hd _ _) fun x => by
    --> x : Fin 6 × Fin r → ℝ
    --> ⊢ 0 ≤ ∑ p, ∑ q, x p * ((if p = q then 1 else 0) - (dot (vl (u ↑p.1 ↑p.2))) (vl (u ↑q.1 ↑q.2))) * x q
    refine (hg fun p => if h : p < 6 * r then x (finProdFinEquiv.symm ⟨p, h⟩) else 0).trans_eq ?_
    --> ⊢ (∑ p ∈ range (6 * r), ∑ q ∈ range (6 * r), (if h : p < 6 * r then x (finProdFinEquiv.symm ⟨p, h⟩) else 0) * ((if p = q then 1 else 0) - (dot (vl (u (p / r) (p % r)))) (vl (u (q / r) (q % r)))) * if h : q < 6 * r then x (finProdFinEquiv.symm ⟨q, h⟩) else 0) = …
    simp only [sum_range]
    --> ⊢ (∑ i, ∑ i_1, (if h : ↑i < 6 * r then x (finProdFinEquiv.symm ⟨↑i, h⟩) else 0) * ((if ↑i = ↑i_1 then 1 else 0) - (dot (vl (u (↑i / r) (↑i % r)))) (vl (u (↑i_1 / r) (↑i_1 % r)))) * if h : ↑i_1 < 6 * r then x (finProdFinEquiv.symm ⟨↑i_1, h⟩) else 0) = …
    exact Fintype.sum_equiv finProdFinEquiv.symm _ _ fun p => Fintype.sum_equiv finProdFinEquiv.symm _ _ fun q => by
      --> p q : Fin (6 * r)  ⊢ (long)
      simp only [Fin.is_lt, dif_pos, Fin.eta, Equiv.apply_eq_iff_eq, Fin.val_inj]; /-> ⊢ x (finProdFinEquiv.symm p) * ((if p = q then 1 else 0) - (dot (vl (u (↑p / r) (↑p % r)))) (vl (u (↑q / r) (↑q % r)))) * x (finProdFinEquiv.symm q) = x (finProdFinEquiv.symm p) * ((if p = q then 1 else 0) - (dot (vl (u ↑(finProdFinEquiv.symm p).1 ↑(finProdFinEquiv.symm p).2))) (vl (u ↑(finProdFinEquiv.symm q).1 ↑(finProdFinEquiv.symm q).2))) * x (finProdFinEquiv.symm q) -/ rfl
  --> this : 0 ≤ Tot (fun m => ∏ A, c ↑A ↑(m A)) (fun m i => (pr i, m (pr i))) (fun p q => if p = q then 1 else 0) (Wk (nuclearRepulsion nuclei - B) (fun p q => if p = q then 1 else 0) fun p => u ↑p.1 ↑p.2)
  rw [apsg (fun A m => c A m) hc'] at this
  have := nonneg_of_mul_nonneg_right this (by exact_mod_cast Fintype.card_pos)
  simp only [sum_range]
  obtain ⟨h, eh⟩ : ∃ h : Fin 6 → ℝ, ∀ A : Fin 6, ∑ m : Fin r, c A m ^ 2 * h1f (u A m) (u A m) = h A := ⟨_, fun _ => rfl⟩
  obtain ⟨E, hE⟩ : ∃ E, nuclearRepulsion nuclei - B = E := ⟨_, rfl⟩
  have k (A : Fin 6) : ∑ m : Fin r, c A m ^ 2 * (1 / 11 * h1f (u A m) (u A m) + E / 132) = h A / 11 + E / 132 := by
    simp only [mul_add, sum_add_distrib, ← sum_mul, hc', mul_left_comm _ (1 / 11 : ℝ), ← mul_sum, eh]; /-> ⊢ 1 / 11 * h A + 1 * (E / 132) = h A / 11 + E / 132 -/ ring
  rw [hE, sum_congr rfl fun (A : Fin 6) _ => sum_congr rfl (g := fun D : Fin 6 => 4 * (h A / 11 + E / 132) + (if A = D then ∑ m : Fin r, ∑ n : Fin r, c A m * c A n * eri (u A m) (u A m) (u A n) (u A n) - 2 * (h A / 11 + E / 132) else 0) +
    if A.1 = D.1 then 0 else 2 * ∑ m : Fin r, ∑ n : Fin r, c A m ^ 2 * c D n ^ 2 * eri (u A m) (u D n) (u A m) (u D n) - ∑ m : Fin r, ∑ n : Fin r, c A m ^ 2 * c D n ^ 2 * eri (u A m) (u D n) (u D n) (u A m)) fun D _ => ?_] at this
  --> this : 0 ≤ ∑ A, ∑ D, ((4 * (h A / 11 + E / 132) + if A = D then ∑ m, ∑ n, c ↑A ↑m * c ↑A ↑n * eri (u ↑A ↑m) (u ↑A ↑m) (u ↑A ↑n) (u ↑A ↑n) - 2 * (h A / 11 + E / 132) else 0) + if ↑A = ↑D then 0 else 2 * ∑ m, ∑ n, c ↑A ↑m ^ 2 * c ↑D ↑n ^ 2 * eri (u ↑A ↑m) (u ↑D ↑n) (u ↑A ↑m) (u ↑D ↑n) - ∑ m, ∑ n, c ↑A ↑m ^ 2 * c ↑D ↑n ^ 2 * eri (u ↑A ↑m) (u ↑D ↑n) (u ↑D ↑n) (u ↑A ↑m))
  --> ⊢ (long)
  · simp only [eh, sum_add_distrib, sum_ite_eq, mem_univ, if_true, sum_const, card_univ, Fintype.card_fin, nsmul_eq_mul, sum_sub_distrib, ← mul_sum, ← sum_div, Nat.cast_ofNat] at this ⊢
    --> this : 0 ≤ 6 * (4 * ((∑ i, h i) / 11 + 6 * (E / 132))) + (∑ x, ∑ m, ∑ n, c ↑x ↑m * c ↑x ↑n * eri (u ↑x ↑m) (u ↑x ↑m) (u ↑x ↑n) (u ↑x ↑n) - 2 * ((∑ i, h i) / 11 + 6 * (E / 132))) + ∑ x, ∑ x_1, if ↑x = ↑x_1 then 0 else 2 * ∑ m, ∑ n, c ↑x ↑m ^ 2 * c ↑x_1 ↑n ^ 2 * eri (u ↑x ↑m) (u ↑x_1 ↑n) (u ↑x ↑m) (u ↑x_1 ↑n) - ∑ m, ∑ n, c ↑x ↑m ^ 2 * c ↑x_1 ↑n ^ 2 * eri (u ↑x ↑m) (u ↑x_1 ↑n) (u ↑x_1 ↑n) (u ↑x ↑m)
    --> ⊢ B ≤ nuclearRepulsion nuclei + (2 * ∑ i, h i + ∑ x, ∑ i, ∑ i_1, c ↑x ↑i * c ↑x ↑i_1 * eri (u ↑x ↑i) (u ↑x ↑i) (u ↑x ↑i_1) (u ↑x ↑i_1) + ∑ x, ∑ i, if ↑x = ↑i then 0 else 2 * ∑ i_1, ∑ i_2, c ↑x ↑i_1 ^ 2 * c ↑i ↑i_2 ^ 2 * eri (u ↑x ↑i_1) (u ↑i ↑i_2) (u ↑x ↑i_1) (u ↑i ↑i_2) - ∑ i_1, ∑ i_2, c ↑x ↑i_1 ^ 2 * c ↑i ↑i_2 ^ 2 * eri (u ↑x ↑i_1) (u ↑i ↑i_2) (u ↑i ↑i_2) (u ↑x ↑i_1))
    linarith
  --> A : Fin 6;  x✝¹ : A ∈ univ;  D : Fin 6;  x✝ : D ∈ univ  ⊢ (long)
  · by_cases e : A = D
    --> e : A = D  ⊢ (long)
    · subst e
      simp only [if_true, Wk, mul_add (_ * _), sum_add_distrib, mul_left_comm _ (1 / 2 : ℝ), ← mul_sum, Prod.mk.injEq, true_and]
      --> ⊢ 2 * (1 / 2 * ∑ i, ∑ i_1, c ↑A ↑i * c ↑A ↑i_1 * eri (u ↑A ↑i) (u ↑A ↑i) (u ↑A ↑i_1) (u ↑A ↑i_1) + ∑ x, ∑ x_1, c ↑A ↑x * c ↑A ↑x_1 * ((1 / 11 * (h1f (u ↑A ↑x)) (u ↑A ↑x_1) + E / 132 * if x = x_1 then 1 else 0) * if x = x_1 then 1 else 0)) = 4 * (h A / 11 + E / 132) + (∑ m, ∑ n, c ↑A ↑m * c ↑A ↑n * eri (u ↑A ↑m) (u ↑A ↑m) (u ↑A ↑n) (u ↑A ↑n) - 2 * (h A / 11 + E / 132)) + 0
      simp only [mul_ite _ (_ + _), mul_ite _ (_ * _), mul_zero, mul_one, sum_ite_eq, mem_univ, if_true, ← pow_two, k]; /-> ⊢ 2 * (… + (h A / 11 + E / 132)) = … -/ ring
    --> e : ¬A = D  ⊢ (long)
    · simp only [e, Ne.symm e, Fin.val_inj, if_false, if_true, Wk, mul_add (_ * _), sum_add_distrib, mul_left_comm _ (1 / 2 : ℝ), ← mul_sum, Prod.mk.injEq, false_and, mul_zero, mul_one, add_zero, ← sum_mul, hc', k]
      have := k A
      --> this : ∑ m, c ↑A ↑m ^ 2 * (1 / 11 * (h1f (u ↑A ↑m)) (u ↑A ↑m) + E / 132) = h A / 11 + E / 132
      --> ⊢ (long)
      simp only [mul_add, sum_add_distrib, ← sum_mul, hc'] at this
      --> this : ∑ x, c ↑A ↑x ^ 2 * (1 / 11 * (h1f (u ↑A ↑x)) (u ↑A ↑x)) + 1 * (E / 132) = h A / 11 + E / 132
      --> ⊢ (long)
      linarith

end LB
end
end

section
open MeasureTheory Real Finset Filter Topology Numerics
noncomputable section
namespace LB

lemma fnn_eq : fnn = nn := rfl
lemma fcou_eq : fcou = cou := rfl
def pt (f : ℕ → ℝ) : Space := !₂[f 0, f 1, f 2]
lemma sq3_eq (P Q : Space) : sq3 (P 0 - Q 0) (P 1 - Q 1) (P 2 - Q 2) = ‖P - Q‖ ^ 2 := by simp only [nsq, sq3, PiLp.sub_apply]; ring
lemma sq3_pt (f g : ℕ → ℝ) : sq3 (f 0 - g 0) (f 1 - g 1) (f 2 - g 2) = ‖pt f - pt g‖ ^ 2 := sq3_eq (pt f) (pt g)
lemma dl_cm (i j) : dl i j = dl j i := by simp [dl, eq_comm]
lemma dl_sum {n i : ℕ} (h : i < n) (f : ℕ → ℝ) : ∑ j ∈ range n, dl i j * f j = f i := by simp [dl, h]
lemma dl_vsum {V : Type} [AddCommMonoid V] [Module ℝ V] {n i : ℕ} (h : i < n) (f : ℕ → V) : ∑ j ∈ range n, dl i j • f j = f i := by simp [dl, h]
lemma lt_sum {V : Type} [AddCommMonoid V] {m n : ℕ} (h : m ≤ n) (f : ℕ → V) : ∑ i ∈ range n, (if i < m then f i else 0) = ∑ i ∈ range m, f i := by
  rw [← sum_filter]; congr 1; ext i; simp; omega
lemma tri (n : ℕ) (f : ℕ → ℕ → ℝ) (h : ∀ i j, f i j = f j i) : ∑ i ∈ range n, ∑ j ∈ range (i + 1), tw i j * f i j = ∑ i ∈ range n, ∑ j ∈ range n, f i j := by
  induction n with
  | zero => simp
  | succ n ih =>
    rw [sum_range_succ, ih, sum_range_succ, rcongr (f := fun j => tw n j * f n j) (g := fun j => 2 * f n j) fun j hj => by simp [tw, hj.ne']]
    simp only [sum_range_succ, sum_add_distrib, ← mul_sum, h _ n, tw, if_true]; ring
lemma tri_q (n : ℕ) (x : ℕ → ℝ) (f g : ℕ → ℕ → ℝ) (h : ∀ i j, g i j = g j i) (e : ∀ i < n, ∀ j ≤ i, f i j = g i j) :
    ∑ i ∈ range n, ∑ j ∈ range n, x i * (if j ≤ i then tw i j * f i j else 0) * x j = ∑ i ∈ range n, ∑ j ∈ range n, x i * x j * g i j := by
  rw [← tri n (fun i j => x i * x j * g i j) fun i j => by rw [h]; /-> i j : ℕ  ⊢ x i * x j * g j i = x j * x i * g j i -/ ring]
  --> ⊢ … = ∑ i ∈ range n, ∑ j ∈ range (i + 1), tw i j * (x i * x j * g i j)
  refine rcongr fun i hi => ?_
  --> i : ℕ;  hi : i < n
  --> ⊢ ∑ j ∈ range n, (x i * if j ≤ i then tw i j * f i j else 0) * x j = ∑ j ∈ range (i + 1), tw i j * (x i * x j * g i j)
  rw [← lt_sum (m := i + 1) hi]; refine rcongr fun j _ => ?_
  --> j : ℕ;  x✝ : j < n
  --> ⊢ (x i * if j ≤ i then tw i j * f i j else 0) * x j = if j < i + 1 then tw i j * (x i * x j * g i j) else 0
  simp only [Nat.lt_succ_iff]; split_ifs with k
  --> k : j ≤ i  ⊢ x i * (tw i j * f i j) * x j = tw i j * (x i * x j * g i j)
  · rw [e i hi j k]; /-> ⊢ x i * (tw i j * g i j) * x j = tw i j * (x i * x j * g i j) -/ ring
  --> k : ¬j ≤ i  ⊢ x i * 0 * x j = 0
  · simp
lemma bsum' {V W : Type} [AddCommMonoid V] [Module ℝ V] [AddCommMonoid W] [Module ℝ W] (B : V →ₗ[ℝ] W →ₗ[ℝ] ℝ) (s t : Finset ℕ) (a b : ℕ → ℝ) (f : ℕ → V) (g : ℕ → W) :
    B (∑ i ∈ s, a i • f i) (∑ j ∈ t, b j • g j) = ∑ i ∈ s, a i * ∑ j ∈ t, b j * B (f i) (g j) := by rw [lsum]; /-> ⊢ ∑ i ∈ s, a i * (B (f i)) (∑ j ∈ t, b j • g j) = ∑ i ∈ s, a i * ∑ j ∈ t, b j * (B (f i)) (g j) -/ simp only [rsum]

def nuc (A : ℕ) : Space := pt (NX A)
lemma nuclei_eq : nuclei = [(NZ 0, nuc 0), (NZ 1, nuc 1), (NZ 2, nuc 2), (NZ 3, nuc 3), (NZ 4, nuc 4), (NZ 5, nuc 5)] := by
  simp [nuclei, NZ, nuc, pt, NX, pick]
lemma NZ_pos (A) : 0 < NZ A := by unfold NZ; /-> ⊢ 0 < if A < 4 then 3 else 1 -/ split_ifs <;> norm_num
lemma NZ_sum : ∑ A ∈ range 6, NZ A = 14 := by norm_num [sum_range_succ, NZ]
lemma ENuc_eq : nuclearRepulsion nuclei = ENuc := by
  simp only [ENuc, sq3_pt, sqrt_sq (norm_nonneg _), nuclei_eq, nuclearRepulsion, sum_range_succ, sum_range_zero, nuc, List.map_cons, List.map_nil, List.sum_cons, List.sum_nil]; ring
lemma Vn_sum (f g : O) : wip Vn f g = ∑ A ∈ range 6, NZ A * wip (fun x => 1 / ‖x - nuc A‖) f g :=
  (ker_Vn.hi f g).eq (HI.sum _ fun A _ => ((ker_c1 (nuc A)).hi f g).cmul (NZ A)) fun x => by
    --> ⊢ Vn x * (f.val x * g.val x) = ∑ i ∈ range 6, NZ i * (1 / ‖x - nuc i‖ * (f.val x * g.val x))
    simp only [Vn, nuclei_eq, sum_range_succ, sum_range_zero, List.map_cons, List.map_nil, List.sum_cons, List.sum_nil]; ring

def gh (i : ℕ) : H1 := GH (ps i) (pt (px i))
lemma ps_pos (i) : 0 < ps i := exp_pos _
lemma sG_pos (i j) : 0 < sG i j := by have := ps_pos i; have := ps_pos j; unfold sG; /-> this✝ : 0 < ps i;  this : 0 < ps j  ⊢ 0 < ps i * ps j / (ps i + ps j) -/ positivity
def sP (i j : ℕ) : Space := pt (sX i j)
lemma mid_pt (s t : ℝ) (f g : ℕ → ℝ) : mid s t (pt f) (pt g) = pt fun k => (t * f k + s * g k) / (s + t) := by
  ext k; rw [mid_ap]; /-> k : Fin 3  ⊢ (t * (pt f).ofLp k + s * (pt g).ofLp k) / (s + t) = (pt fun k => (t * f k + s * g k) / (s + t)).ofLp k -/ fin_cases k <;> rfl
lemma vl_gh (i) : vl (gh i) = G (ps i) (pt (px i)) := rfl
lemma gh_mul (i j) : mul (vl (gh i)) (vl (gh j)) = sS i j • G (sG i j) (sP i j) := by
  rw [vl_gh, vl_gh, G_mul (ps_pos i) (ps_pos j), mid_pt, ← sq3_pt]; /-> ⊢ nn (ps i + ps j) (sq3 (px i 0 - px j 0) (px i 1 - px j 1) (px i 2 - px j 2)) • G (ps i * ps j / (ps i + ps j)) (pt fun k => (ps j * px i k + ps i * px j k) / (ps i + ps j)) = sS i j • G (sG i j) (sP i j) -/ rfl
lemma sd2_eq (i j) (f : ℕ → ℝ) : sd2 i j (f 0) (f 1) (f 2) = ‖sP i j - pt f‖ ^ 2 := sq3_pt (sX i j) f
lemma gh_dot (i j) : dot (vl (gh i)) (vl (gh j)) = sS i j := by rw [vl_gh, vl_gh, G_dot (ps_pos i) (ps_pos j), ← sq3_pt]; /-> ⊢ nn (ps i + ps j) (sq3 (px i 0 - px j 0) (px i 1 - px j 1) (px i 2 - px j 2)) = sS i j -/ rfl
lemma gh_kin (i j) : kin (gh i) (gh j) = pT i j := by rw [gh, gh, G_kin (ps_pos i) (ps_pos j), ← sq3_pt]; /-> ⊢ (3 - 2 * sq3 (px i 0 - px j 0) (px i 1 - px j 1) (px i 2 - px j 2) / (ps i + ps j)) / (ps i + ps j) * nn (ps i + ps j) (sq3 (px i 0 - px j 0) (px i 1 - px j 1) (px i 2 - px j 2)) = pT i j -/ rfl
lemma gh_rad (k : ℝ → ℝ) (a : Space) (h : Ker fun x => k ‖x - a‖) (i j) : wip (fun x => k ‖x - a‖) (vl (gh i)) (vl (gh j)) = sS i j * avg k (sG i j) (sP i j - a) := by
  rw [wip_def, gh_mul, map_smul, wint_eq h, ← avg_shift]; /-> ⊢ sS i j • ∫ (x : Space), k ‖x - a‖ * (G (sG i j) (sP i j)).val x = sS i j * ∫ (x : Space), k ‖x - a‖ * nn (sG i j) (‖x - sP i j‖ ^ 2) -/ simp only [G_ap (sG_pos i j), smul_eq_mul]
lemma gh_Vn (i j) : wip Vn (vl (gh i)) (vl (gh j)) = pV i j := by
  rw [Vn_sum, pV]; refine rcongr fun A _ => ?_
  --> A : ℕ;  x✝ : A < 6
  --> ⊢ NZ A * ((wip fun x => 1 / ‖x - nuc A‖) (vl (gh i))) (vl (gh j)) = NZ A * (sS i j * fcou (sG i j) (sd2 i j (NX A 0) (NX A 1) (NX A 2)))
  rw [gh_rad (fun r => 1 / r) _ (ker_c1 _), (avg_cou (sG_pos i j) _).1, sd2_eq]; /-> ⊢ NZ A * (sS i j * cou (sG i j) (‖sP i j - nuc A‖ ^ 2)) = NZ A * (sS i j * fcou (sG i j) (‖sP i j - pt (NX A)‖ ^ 2)) -/ rfl
abbrev JC1 := J2 fun r => 1 / r
lemma JC_G {s t : ℝ} (hs : 0 < s) (ht : 0 < t) (P Q) : JC1 (G s P) (G t Q) = fcou (s + t) (‖P - Q‖ ^ 2) := by
  rw [J2_G (k := fun r => 1 / r) ker_c2 hs ht, (avg_cou (add_pos hs ht) _).1, fcou_eq]

def LL (i : ℕ) : H1 := ∑ s ∈ range (ln i), pc (lo i + s) • gh (lo i + s)
def eo (i : ℕ) : O := vl (LL i)
lemma eo_eq (i) : eo i = ∑ s ∈ range (ln i), pc (lo i + s) • vl (gh (lo i + s)) := by simp only [eo, LL, map_sum, map_smul]
lemma wb_pos (k) : 0 < wb k := exp_pos _
lemma ns_pos (m s) : 0 < ns m s := add_pos (exp_pos _) (exp_pos _)
def om (m : ℕ) : O := ∑ s ∈ range (nl m), nw m s • G (ns m s) (pt (nx m s))
def dd (i : ℕ) : O := if i < nV ∨ nM ≤ i then eo i else mul (om (km i)) (eo (kp i))
lemma ds_pos (i s) : 0 < ds i s := by
  unfold ds kS; split_ifs; exact ps_pos _; /-> h✝ : ¬(i < nV ∨ nM ≤ i)  ⊢ 0 < ns (km i) (s / ln (kp i)) * ps (lo (kp i) + s % ln (kp i)) / (ns (km i) (s / ln (kp i)) + ps (lo (kp i) + s % ln (kp i))) -/ exact div_pos (mul_pos (ns_pos _ _) (ps_pos _)) (add_pos (ns_pos _ _) (ps_pos _))
lemma dd_eq (i) : dd i = ∑ s ∈ range (dn i), dc i s • G (ds i s) (pt (dx i s)) := by
  unfold dd dn dc ds dx; by_cases h : i < nV ∨ nM ≤ i <;> simp only [h, if_true, if_false]
  --> h : i < nV ∨ nM ≤ i
  --> ⊢ eo i = ∑ x ∈ range (ln i), pc (lo i + x) • G (ps (lo i + x)) (pt fun k => px (lo i + x) k)
  · exact eo_eq i
  --> h : ¬(i < nV ∨ nM ≤ i)
  --> ⊢ (mul (om (km i))) (eo (kp i)) = ∑ x ∈ range (nl (km i) * ln (kp i)), kC (km i) (x / ln (kp i)) (lo (kp i) + x % ln (kp i)) • G (kS (km i) (x / ln (kp i)) (lo (kp i) + x % ln (kp i))) (pt fun k => kX (km i) (x / ln (kp i)) (lo (kp i) + x % ln (kp i)) k)
  · rw [om, eo_eq, bsum]; simp only [sum_range]
    --> ⊢ ∑ i_1, ∑ i_2, (nw (km i) ↑i_1 * pc (lo (kp i) + ↑i_2)) • (mul (G (ns (km i) ↑i_1) (pt (nx (km i) ↑i_1)))) (vl (gh (lo (kp i) + ↑i_2))) = ∑ i_1, kC (km i) (↑i_1 / ln (kp i)) (lo (kp i) + ↑i_1 % ln (kp i)) • G (kS (km i) (↑i_1 / ln (kp i)) (lo (kp i) + ↑i_1 % ln (kp i))) (pt fun k => kX (km i) (↑i_1 / ln (kp i)) (lo (kp i) + ↑i_1 % ln (kp i)) k)
    rw [← Fintype.sum_prod_type']; symm
    --> ⊢ … = ∑ x, (nw (km i) ↑x.1 * pc (lo (kp i) + ↑x.2)) • (mul (G (ns (km i) ↑x.1) (pt (nx (km i) ↑x.1)))) (vl (gh (lo (kp i) + ↑x.2)))
    refine Fintype.sum_equiv finProdFinEquiv.symm _ _ fun s => ?_
    --> s : Fin (nl (km i) * ln (kp i))  ⊢ (long)
    rw [vl_gh, G_mul (ns_pos _ _) (ps_pos _), smul_smul, mid_pt, ← sq3_pt]; rfl
lemma DS_eq (i j) : DS i j = dot (dd i) (dd j) := by
  rw [dd_eq, dd_eq, bsum']; /-> ⊢ DS i j = ∑ i_1 ∈ range (dn i), dc i i_1 * ∑ j_1 ∈ range (dn j), dc j j_1 * (dot (G (ds i i_1) (pt (dx i i_1)))) (G (ds j j_1) (pt (dx j j_1))) -/ simp only [DS, dd2, sq3_pt, fnn_eq, G_dot (ds_pos _ _) (ds_pos _ _)]
lemma dd_lo {i} (h : i < nV) : dd i = eo i := if_pos (.inl h)
def fh (q : ℕ) : O := ∑ i ∈ range nM, FH q i • dd i
def xv (v : ℕ) : O := ∑ p ∈ range nA, Xi v p • dd p
def gv (v : ℕ) : O := dd (di v) - xv v
lemma ivt (g : ℕ → ℝ) (n : ℕ) {r : ℝ} (h : g 0 ≤ r) : g n ≤ r ∨ ∃ i < n, g i ≤ r ∧ r ≤ g (i + 1) := by
  induction n with
  | zero => exact .inl h
  | succ n ih =>
    rcases ih with a | ⟨i, a, b⟩
    · exact (le_total _ _).imp_right fun b => ⟨n, by omega, a, b⟩
    · exact .inr ⟨i, by omega, b⟩

end LB
end
end

section
open MeasureTheory Real Finset Filter Topology Numerics
noncomputable section
namespace LB

def uu (A m : ℕ) : H1 := ∑ i ∈ range (un A), uC A m i • gh (uo A + i)
lemma vl_uu (A m) : vl (uu A m) = ∑ i ∈ range (un A), uC A m i • vl (gh (uo A + i)) := by simp only [uu, map_sum, map_smul]
lemma quad_sum {V U : Type} [AddCommMonoid V] [Module ℝ V] [AddCommMonoid U] [Module ℝ U] (B : V →ₗ[ℝ] V →ₗ[ℝ] U) (s t : Finset ℕ) (w : ℕ → ℝ) (C : ℕ → ℕ → ℝ) (g : ℕ → V) :
    ∑ m ∈ s, w m • B (∑ i ∈ t, C m i • g i) (∑ i ∈ t, C m i • g i) = ∑ i ∈ t, ∑ j ∈ t, (∑ m ∈ s, w m * (C m i * C m j)) • B (g i) (g j) := by
  simp only [bsum, smul_sum, sum_smul, smul_smul]
  --> ⊢ ∑ x ∈ s, ∑ x_1 ∈ t, ∑ x_2 ∈ t, (w x * (C x x_1 * C x x_2)) • (B (g x_1)) (g x_2) = ∑ x ∈ t, ∑ x_1 ∈ t, ∑ i ∈ s, (w i * (C i x * C i x_1)) • (B (g x)) (g x_1)
  rw [sum_comm]; /-> ⊢ ∑ y ∈ t, ∑ x ∈ s, ∑ x_1 ∈ t, (w x * (C x y * C x x_1)) • (B (g y)) (g x_1) = … -/ exact sum_congr rfl fun _ _ => sum_comm
lemma pE_eq (i j k l) : JC1 (mul (vl (gh i)) (vl (gh j))) (mul (vl (gh k)) (vl (gh l))) = pE i j k l := by
  rw [gh_mul, gh_mul, LinearMap.map_smul₂, map_smul, JC_G (sG_pos _ _) (sG_pos _ _), pE, sd2_eq, mul_assoc]; /-> ⊢ sS i j • sS k l • fcou (sG i j + sG k l) (‖sP i j - sP k l‖ ^ 2) = sS i j * (sS k l * fcou (sG i j + sG k l) (‖sP i j - pt (sX k l)‖ ^ 2)) -/ rfl
lemma pE3_eq (i j k) : JC1 (mul (vl (gh i)) (vl (gh j))) (vl (gh k)) = pE3 i j k := by
  rw [gh_mul, vl_gh, LinearMap.map_smul₂, JC_G (sG_pos _ _) (ps_pos _), pE3, sd2_eq]; /-> ⊢ sS i j • fcou (sG i j + ps k) (‖sP i j - pt (px k)‖ ^ 2) = sS i j * fcou (sG i j + ps k) (‖sP i j - pt (px k)‖ ^ 2) -/ rfl
lemma pE2_eq (i j) : JC1 (vl (gh i)) (vl (gh j)) = pE2 i j := by
  rw [vl_gh, vl_gh, JC_G (ps_pos _) (ps_pos _), ← sq3_pt]; /-> ⊢ fcou (ps i + ps j) (sq3 (px i 0 - px j 0) (px i 1 - px j 1) (px i 2 - px j 2)) = pE2 i j -/ rfl
lemma four {V : Type} [AddCommMonoid V] [Module ℝ V] (B : V →ₗ[ℝ] V →ₗ[ℝ] ℝ) (t : Finset ℕ) (a : ℕ → ℕ → ℝ) (f : ℕ → ℕ → V) :
    B (∑ i ∈ t, ∑ j ∈ t, a i j • f i j) (∑ i ∈ t, ∑ j ∈ t, a i j • f i j) = ∑ i ∈ t, ∑ j ∈ t, ∑ k ∈ t, ∑ l ∈ t, a i j * a k l * B (f i j) (f k l) := by
  simp only [← sum_product', bsum, smul_eq_mul]; /-> ⊢ ∑ x ∈ (t ×ˢ t) ×ˢ t ×ˢ t, a x.1.1 x.1.2 * a x.2.1 x.2.2 * (B (f x.1.1 x.1.2)) (f x.2.1 x.2.2) = ∑ x ∈ t ×ˢ t ×ˢ t ×ˢ t, a x.1 x.2.1 * a x.2.2.1 x.2.2.2 * (B (f x.1 x.2.1)) (f x.2.2.1 x.2.2.2) -/ simp only [sum_product]

theorem upper_num {B : ℝ} (hB : ∀ ψ, (molecule 12 6 nuclei).IsState ψ → B ≤ (molecule 12 6 nuclei).energy ψ) (F : Facts) : B ≤ EUp := by
  obtain ⟨-, hK, hz, hp⟩ := F.1
  --> hK : nK ≤ nR;  hz : ∀ A < 6, 0 < uz A
  --> hp : psd (6 * nR) fun p q => dl p q - ∑ j ∈ range (un (q / nR)), uC (q / nR) (q % nR) j * uS (p / nR) (p % nR) (q / nR) j
  refine (upper hB (r := nR) uw (fun A hA => ?_) uu (fun A m => sum_smooth _ _ fun _ => GH_smooth _ _) fun x => (hp x).trans_eq ?_).trans ?_
  --> A : ℕ;  hA : A < 6  ⊢ ∑ m ∈ range nR, uw A m ^ 2 = 1
  · simp only [uw, div_pow, sq_sqrt (hz A hA).le, ← sum_div]; /-> ⊢ (∑ i ∈ range nR, ur A i ^ 2) / uz A = 1 -/ exact div_self (hz A hA).ne'
  --> x : ℕ → ℝ
  --> ⊢ ∑ i ∈ range (6 * nR), ∑ j ∈ range (6 * nR), x i * (fun p q => dl p q - ∑ j ∈ range (un (q / nR)), uC (q / nR) (q % nR) j * uS (p / nR) (p % nR) (q / nR) j) i j * x j = ∑ p ∈ range (6 * nR), ∑ q ∈ range (6 * nR), x p * ((if p = q then 1 else 0) - (dot (vl (uu (p / nR) (p % nR)))) (vl (uu (q / nR) (q % nR)))) * x q
  · refine rcongr fun p _ => rcongr fun q _ => ?_
    --> p : ℕ;  x✝¹ : p < 6 * nR;  q : ℕ;  x✝ : q < 6 * nR  ⊢ x p * … p q * x q = …
    rw [vl_uu (q / nR), rsum]; /-> ⊢ … = x p * ((if p = q then 1 else 0) - ∑ i ∈ range (un (q / nR)), uC (q / nR) (q % nR) i * (dot (vl (uu (p / nR) (p % nR)))) (vl (gh (uo (q / nR) + i)))) * x q -/ simp only [vl_uu, lsum, gh_dot, uS, dl]
  let ρ (A) : O := ∑ m ∈ range nR, uw A m ^ 2 • mul (vl (uu A m)) (vl (uu A m))
  let f (A) : O := ∑ s ∈ range (jn A), jc A s • vl (gh (jo A + s))
  have eρ (A) : ρ A = ∑ i ∈ range (un A), ∑ j ∈ range (un A), uD A i j • mul (vl (gh (uo A + i))) (vl (gh (uo A + j))) := by simp only [ρ, vl_uu, quad_sum, uD]
  have e1 (A) : ∑ m ∈ range nR, uw A m ^ 2 * h1f (uu A m) (uu A m) = ∑ i ∈ range (un A), ∑ j ∈ range (un A), uD A i j * (pT (uo A + i) (uo A + j) - pV (uo A + i) (uo A + j)) :=
    (quad_sum h1f _ _ (fun m => uw A m ^ 2) (uC A) _).trans (by simp only [h1f_eq, gh_kin, gh_Vn, uD, smul_eq_mul])
  have eJF (A D) : JF A D = JC1 (ρ A) (f D) := by rw [eρ, LinearMap.map_sum₂]; simp only [lsum]; /-> ⊢ JF A D = ∑ x ∈ range (un A), ∑ i ∈ range (un A), uD A x i * (JC1 ((mul (vl (gh (uo A + x)))) (vl (gh (uo A + i))))) (f D) -/ simp only [f, rsum, pE3_eq, JF]
  have eJJ (A D) : JJ A D = JC1 (f A) (f D) := by simp only [f, bsum', pE2_eq, JJ]
  have eJ (A D) : ∑ m ∈ range nR, ∑ n ∈ range nR, uw A m ^ 2 * uw D n ^ 2 * eri (uu A m) (uu D n) (uu A m) (uu D n) = JC1 (ρ A) (ρ D) := by
    simp only [ρ, bsum, eri, k2_tens, smul_eq_mul]
  have s1 (i j k l) : pE i j k l = pE j i k l := by rw [← pE_eq, ← pE_eq, mul_cm]
  have s2 (i j k l) : pE i j k l = pE k l i j := by rw [← pE_eq, ← pE_eq, cou_ps.cm]
  have s3 (i j k l) : pE i j k l = pE i j l k := by rw [s2, s1, s2]
  have e2 (A) : ∑ i ∈ range (un A), ∑ k ∈ range (i + 1), tw i k * uE A i k =
      2 * ∑ m ∈ range nR, ∑ n ∈ range nR, uw A m * uw A n * eri (uu A m) (uu A m) (uu A n) (uu A n) + 20 * JC1 (ρ A) (ρ A) := by
    have g1 (i j) : uG A i j = uG A j i := by simp only [uG, mul_comm]
    have d1 (i j) : uD A i j = uD A j i := by simp only [uD, mul_comm]
    let w (i j k l) := (uG A i k * uG A j l + uG A i l * uG A j k + 20 * (uD A i j * uD A k l)) * pE (uo A + i) (uo A + j) (uo A + k) (uo A + l)
    have w1 (i j k l) : w i j k l = w j i k l := by simp only [w]; rw [s1, d1 i j]; /-> ⊢ (uG A i k * uG A j l + uG A i l * uG A j k + 20 * (uD A j i * uD A k l)) * pE (uo A + j) (uo A + i) (uo A + k) (uo A + l) = (uG A j k * uG A i l + uG A j l * uG A i k + 20 * (uD A j i * uD A k l)) * pE (uo A + j) (uo A + i) (uo A + k) (uo A + l) -/ ring
    have w2 (i j k l) : w i j k l = w k l i j := by simp only [w]; rw [s2, g1 i k, g1 j l, g1 i l, g1 j k]; /-> ⊢ (uG A k i * uG A l j + uG A l i * uG A k j + 20 * (uD A i j * uD A k l)) * pE (uo A + k) (uo A + l) (uo A + i) (uo A + j) = (uG A k i * uG A l j + uG A k j * uG A l i + 20 * (uD A k l * uD A i j)) * pE (uo A + k) (uo A + l) (uo A + i) (uo A + j) -/ ring
    calc _ = ∑ i ∈ range (un A), ∑ k ∈ range (i + 1), tw i k * ∑ j ∈ range (i + 1), tw i j * ∑ l ∈ range (k + 1), tw k l * w i j k l :=
          rcongr fun i hi => rcongr fun k hk => by rw [uE, if_pos ⟨hi, by omega⟩]
      _ = ∑ i ∈ range (un A), ∑ j ∈ range (un A), ∑ k ∈ range (un A), ∑ l ∈ range (un A), w i j k l := by
          rw [tri _ _ fun i k => by simp only [mul_sum]; rw [sum_comm]; /-> i k : ℕ  ⊢ ∑ y ∈ range (k + 1), ∑ x ∈ range (i + 1), tw i x * (tw k y * w i x k y) = ∑ x ∈ range (k + 1), ∑ i_1 ∈ range (i + 1), tw k x * (tw i i_1 * w k x i i_1) -/ exact rcongr fun _ _ => rcongr fun _ _ => by rw [w2]; /-> x✝² : x✝³ < k + 1;  x✝ : x✝¹ < i + 1  ⊢ tw i x✝¹ * (tw k x✝³ * w k x✝³ i x✝¹) = tw k x✝³ * (tw i x✝¹ * w k x✝³ i x✝¹) -/ ring]
          --> ⊢ ∑ i ∈ range (un A), ∑ j ∈ range (un A), ∑ j_1 ∈ range (i + 1), tw i j_1 * ∑ l ∈ range (j + 1), tw j l * w i j_1 j l = …
          conv_rhs => rw [← tri _ _ fun i j => rcongr fun k _ => rcongr fun l _ => w1 i j k l]
          --> ⊢ … = ∑ i ∈ range (un A), ∑ j ∈ range (i + 1), tw i j * ∑ i_1 ∈ range (un A), ∑ i_2 ∈ range (un A), w i j i_1 i_2
          refine rcongr fun i _ => ?_
          --> i : ℕ;  x✝ : i < un A
          --> ⊢ ∑ j ∈ range (un A), ∑ j_1 ∈ range (i + 1), tw i j_1 * ∑ l ∈ range (j + 1), tw j l * w i j_1 j l = ∑ j ∈ range (i + 1), tw i j * ∑ i_1 ∈ range (un A), ∑ i_2 ∈ range (un A), w i j i_1 i_2
          rw [sum_comm]; refine rcongr fun j _ => ?_
          --> j : ℕ;  x✝ : j < i + 1  ⊢ ∑ x ∈ range (un A), tw i j * ∑ l ∈ range (x + 1), tw x l * w i j x l = …
          rw [← mul_sum, tri _ _ fun k l => by rw [w2, w1, w2]]
      _ = _ := by
          have := bsum (k2 fun r => 1 / r) (range nR) (range nR) (uw A) (uw A) (fun m => tens (vl (uu A m)) (vl (uu A m))) fun m => tens (vl (uu A m)) (vl (uu A m))
          --> this : ((k2 fun r => 1 / r) (∑ i ∈ range nR, uw A i • (tens (vl (uu A i))) (vl (uu A i)))) (∑ j ∈ range nR, uw A j • (tens (vl (uu A j))) (vl (uu A j))) = ∑ i ∈ range nR, ∑ j ∈ range nR, (uw A i * uw A j) • ((k2 fun r => 1 / r) ((tens (vl (uu A i))) (vl (uu A i)))) ((tens (vl (uu A j))) (vl (uu A j)))
          have e : ∑ m ∈ range nR, uw A m • tens (vl (uu A m)) (vl (uu A m)) = ∑ i ∈ range (un A), ∑ j ∈ range (un A), uG A i j • tens (vl (gh (uo A + i))) (vl (gh (uo A + j))) := by simp only [vl_uu, quad_sum, uG]
          simp only [smul_eq_mul] at this
          --> this : … (∑ i ∈ range nR, uw A i • (tens (vl (uu A i))) (vl (uu A i))) = ∑ x ∈ range nR, ∑ x_1 ∈ range nR, uw A x * uw A x_1 * ((k2 fun r => 1 / r) ((tens (vl (uu A x))) (vl (uu A x)))) ((tens (vl (uu A x_1))) (vl (uu A x_1)))
          simp only [eri]
          --> ⊢ … = 2 * ∑ m ∈ range nR, ∑ n ∈ range nR, uw A m * uw A n * ((k2 fun r => 1 / r) ((tens (vl (uu A m))) (vl (uu A m)))) ((tens (vl (uu A n))) (vl (uu A n))) + 20 * (JC1 (ρ A)) (ρ A)
          rw [← this, e, eρ, four, four, two_mul]
          simp only [k2_tens, pE_eq, w, add_mul, sum_add_distrib, mul_assoc (20 : ℝ), ← mul_sum _ _ (20 : ℝ)]
          congr 2
          --> ⊢ ∑ x ∈ range (un A), ∑ x_1 ∈ range (un A), ∑ x_2 ∈ range (un A), ∑ x_3 ∈ range (un A), uG A x x_2 * uG A x_1 x_3 * pE (uo A + x) (uo A + x_1) (uo A + x_2) (uo A + x_3) = ∑ x ∈ range (un A), ∑ x_1 ∈ range (un A), ∑ x_2 ∈ range (un A), ∑ x_3 ∈ range (un A), uG A x x_1 * uG A x_2 x_3 * pE (uo A + x) (uo A + x_2) (uo A + x_1) (uo A + x_3)
          · exact rcongr fun i _ => sum_comm
          --> ⊢ ∑ x ∈ range (un A), ∑ x_1 ∈ range (un A), ∑ x_2 ∈ range (un A), ∑ x_3 ∈ range (un A), uG A x x_3 * uG A x_1 x_2 * pE (uo A + x) (uo A + x_1) (uo A + x_2) (uo A + x_3) = ∑ x ∈ range (un A), ∑ x_1 ∈ range (un A), ∑ x_2 ∈ range (un A), ∑ x_3 ∈ range (un A), uG A x x_1 * uG A x_2 x_3 * pE (uo A + x) (uo A + x_2) (uo A + x_1) (uo A + x_3)
          · refine rcongr fun i _ => Eq.trans (rcongr fun j _ => ?_) sum_comm
            --> i : ℕ;  x✝¹ : i < un A;  j : ℕ;  x✝ : j < un A
            --> ⊢ ∑ x ∈ range (un A), ∑ x_1 ∈ range (un A), uG A i x_1 * uG A j x * pE (uo A + i) (uo A + j) (uo A + x) (uo A + x_1) = ∑ y ∈ range (un A), ∑ x ∈ range (un A), uG A i y * uG A j x * pE (uo A + i) (uo A + j) (uo A + y) (uo A + x)
            rw [sum_comm]; /-> ⊢ ∑ y ∈ range (un A), ∑ x ∈ range (un A), uG A i y * uG A j x * pE (uo A + i) (uo A + j) (uo A + x) (uo A + y) = … -/ exact rcongr fun k _ => rcongr fun l _ => by rw [s3]
  let K (A D) := ∑ m ∈ range nR, ∑ n ∈ range nR, uw A m ^ 2 * uw D n ^ 2 * eri (uu A m) (uu D n) (uu D n) (uu A m)
  have ek (p q : H1) : eri p q q p = JC1 (mul (vl p) (vl q)) (mul (vl p) (vl q)) := by rw [eri, k2_tens, mul_cm (vl q)]
  have k1 (A D) : K A D = K D A := sum_comm.trans (rcongr fun m _ => rcongr fun n _ => by rw [ek, ek, mul_cm]; /-> A D m : ℕ;  x✝¹ : m < nR;  n : ℕ;  x✝ : n < nR  ⊢ uw A n ^ 2 * uw D m ^ 2 * (JC1 ((mul (vl (uu D m))) (vl (uu A n)))) ((mul (vl (uu D m))) (vl (uu A n))) = uw D m ^ 2 * uw A n ^ 2 * (JC1 ((mul (vl (uu D m))) (vl (uu A n)))) ((mul (vl (uu D m))) (vl (uu A n))) -/ ring)
  have k2 (A D) : KK A D ≤ K A D := by
    simp only [KK, K, ek]
    have nn (m n) : 0 ≤ uw A m ^ 2 * uw D n ^ 2 * JC1 (mul (vl (uu A m)) (vl (uu D n))) (mul (vl (uu A m)) (vl (uu D n))) := mul_nonneg (by positivity) (cou_ps.nn _)
    refine le_trans (sum_le_sum fun m _ => le_trans (sum_le_sum fun n _ => ?_) (sum_le_sum_of_subset_of_nonneg (range_mono hK) fun n _ _ => nn m n)) (sum_le_sum_of_subset_of_nonneg (range_mono hK) fun m _ _ => sum_nonneg fun n _ => nn m n)
    --> m : ℕ;  x✝¹ : m ∈ range nK;  n : ℕ;  x✝ : n ∈ range nK
    --> ⊢ uw A m ^ 2 * uw D n ^ 2 * (2 * ∑ x ∈ range (kn A D), kf A D m n x * ∑ x_1 ∈ range (un A), uC A m x_1 * ∑ x_2 ∈ range (un D), uC D n x_2 * pE3 (uo A + x_1) (uo D + x_2) (ko A D + x) - ∑ x ∈ range (kn A D), kf A D m n x * ∑ x_1 ∈ range (kn A D), kf A D m n x_1 * pE2 (ko A D + x) (ko A D + x_1)) ≤ uw A m ^ 2 * uw D n ^ 2 * (JC1 ((mul (vl (uu A m))) (vl (uu D n)))) ((mul (vl (uu A m))) (vl (uu D n)))
    refine mul_le_mul_of_nonneg_left (le_of_eq_of_le ?_ (cou_ps.lo _ (∑ s ∈ range (kn A D), kf A D m n s • vl (gh (ko A D + s))))) (by positivity)
    --> ⊢ … - … = 2 * ((J2 fun r => 1 / r) ((mul (vl (uu A m))) (vl (uu D n)))) (∑ s ∈ range (kn A D), kf A D m n s • vl (gh (ko A D + s))) - ((J2 fun r => 1 / r) (∑ s ∈ range (kn A D), kf A D m n s • vl (gh (ko A D + s)))) (∑ s ∈ range (kn A D), kf A D m n s • vl (gh (ko A D + s)))
    rw [bsum', rsum]; simp only [pE2_eq]; congr 2
    --> ⊢ … = ∑ i ∈ range (kn A D), kf A D m n i * … (vl (gh (ko A D + i)))
    refine rcongr fun s _ => congrArg _ ?_
    --> s : ℕ;  x✝ : s < kn A D
    --> ⊢ ∑ x ∈ range (un A), uC A m x * ∑ x_1 ∈ range (un D), uC D n x_1 * pE3 (uo A + x) (uo D + x_1) (ko A D + s) = … (vl (gh (ko A D + s)))
    simp only [← pE3_eq, vl_uu]
    --> ⊢ ∑ x ∈ range (un A), uC A m x * ∑ x_1 ∈ range (un D), uC D n x_1 * (JC1 ((mul (vl (gh (uo A + x)))) (vl (gh (uo D + x_1))))) (vl (gh (ko A D + s))) = ((J2 fun r => 1 / r) ((mul (∑ i ∈ range (un A), uC A m i • vl (gh (uo A + i)))) (∑ i ∈ range (un D), uC D n i • vl (gh (uo D + i))))) (vl (gh (ko A D + s)))
    exact (bsum' (mul.compr₂ (JC1.flip (vl (gh (ko A D + s))))) _ _ _ _ _ _).symm
  rw [ENuc_eq, EUp]
  let δ (A) := JC1 (ρ A) (ρ A) - 2 * JF A A + JJ A A
  have key (A D : ℕ) : (if A = D then 0 else 2 * JC1 (ρ A) (ρ D) - K A D) ≤ (if A = D then 0 else 2 * (JF A D + JF D A - JJ A D) - KK (min A D) (max A D)) + if A = D then 0 else δ A + δ D := by
    split_ifs; /-> h✝ : A = D  ⊢ 0 ≤ 0 + 0 -/ simp
    --> h✝ : ¬A = D
    --> ⊢ 2 * (JC1 (ρ A)) (ρ D) - K A D ≤ 2 * (JF A D + JF D A - JJ A D) - KK (min A D) (max A D) + (δ A + δ D)
    have a : KK (min A D) (max A D) ≤ K A D := by
      rcases le_total A D with h | h
      --> h : A ≤ D
      · rw [min_eq_left h, max_eq_right h]; /-> ⊢ KK A D ≤ K A D -/ exact k2 A D
      --> h : D ≤ A
      · rw [min_eq_right h, max_eq_left h, k1]; /-> ⊢ KK D A ≤ K D A -/ exact k2 D A
    have b := cou_ps.nn (ρ A - f A - (ρ D - f D))
    --> b : 0 ≤ ((J2 fun r => 1 / r) (ρ A - f A - (ρ D - f D))) (ρ A - f A - (ρ D - f D))
    simp only [map_sub, LinearMap.sub_apply, cou_ps.cm (f _) (ρ _), cou_ps.cm (ρ D) (ρ A), cou_ps.cm (f D) (f A)] at b
    simp only [δ, eJF, eJJ]; /-> ⊢ 2 * (JC1 (ρ A)) (ρ D) - K A D ≤ 2 * ((JC1 (ρ A)) (f D) + (JC1 (ρ D)) (f A) - (JC1 (f A)) (f D)) - KK (min A D) (max A D) + ((JC1 (ρ A)) (ρ A) - 2 * (JC1 (ρ A)) (f A) + (JC1 (f A)) (f A) + ((JC1 (ρ D)) (ρ D) - 2 * (JC1 (ρ D)) (f D) + (JC1 (f D)) (f D))) -/ linarith
  have t1 := sum_le_sum fun A (_ : A ∈ range 6) => sum_le_sum fun D (_ : D ∈ range 6) => key A D
  --> t1 : (∑ i ∈ range 6, ∑ i_1 ∈ range 6, if i = i_1 then 0 else 2 * (JC1 (ρ i)) (ρ i_1) - K i i_1) ≤ ∑ i ∈ range 6, ∑ i_1 ∈ range 6, ((if i = i_1 then 0 else 2 * (JF i i_1 + JF i_1 i - JJ i i_1) - KK (min i i_1) (max i i_1)) + if i = i_1 then 0 else δ i + δ i_1)
  --> ⊢ (long)
  have t2 (δ : ℕ → ℝ) : ∑ A ∈ range 6, ∑ D ∈ range 6, (if A = D then 0 else δ A + δ D) = 10 * ∑ A ∈ range 6, δ A := by simp [sum_range_succ]; ring
  simp only [sum_add_distrib, t2] at t1
  --> t1 : … ≤ (∑ x ∈ range 6, ∑ x_1 ∈ range 6, if x = x_1 then 0 else 2 * (JF x x_1 + JF x_1 x - JJ x x_1) - KK (min x x_1) (max x x_1)) + 10 * ∑ A ∈ range 6, δ A
  --> ⊢ (long)
  simp only [e1, e2, eJ]
  simp only [δ, K, sum_add_distrib, sum_sub_distrib (s := range 6), ← mul_sum (range 6), ← sum_div] at t1 ⊢
  --> t1 : (∑ x ∈ range 6, ∑ x_1 ∈ range 6, if x = x_1 then 0 else 2 * (JC1 (ρ x)) (ρ x_1) - ∑ m ∈ range nR, ∑ n ∈ range nR, uw x m ^ 2 * uw x_1 n ^ 2 * eri (uu x m) (uu x_1 n) (uu x_1 n) (uu x m)) ≤ … + 10 * (∑ x ∈ range 6, (JC1 (ρ x)) (ρ x) - 2 * ∑ i ∈ range 6, JF i i + ∑ x ∈ range 6, JJ x x)
  --> ⊢ (long)
  linarith

end LB
end
end

section
open MeasureTheory Real Finset Filter Topology Numerics
noncomputable section
namespace LB

lemma proj_ex {V : Type} [AddCommGroup V] [Module ℝ V] {B : V →ₗ[ℝ] V →ₗ[ℝ] ℝ} (h : PS B) (u : ℕ → V) (n : ℕ) (v : V) :
    ∃ (x : ℕ → ℝ) (r : V), v = ∑ a ∈ range n, x a • u a + r ∧ ∀ a < n, B (u a) r = 0 := by
  induction n generalizing v with
  --> ⊢ ∃ x r, v = ∑ a ∈ range 0, x a • u a + r ∧ ∀ a < 0, (B (u a)) r = 0
  | zero => exact ⟨0, v, by simp, by simp⟩
  | succ n ih =>
    --> ih : ∀ (v : V), ∃ x r, v = ∑ a ∈ range n, x a • u a + r ∧ ∀ a < n, (B (u a)) r = 0
    --> ⊢ ∃ x r, v = ∑ a ∈ range (n + 1), x a • u a + r ∧ ∀ a < n + 1, (B (u a)) r = 0
    obtain ⟨x, r, e, o⟩ := ih v
    --> x : ℕ → ℝ;  r : V;  e : v = ∑ a ∈ range n, x a • u a + r;  o : ∀ a < n, (B (u a)) r = 0
    obtain ⟨y, w, e', o'⟩ := ih (u n)
    --> y : ℕ → ℝ;  w : V;  e' : u n = ∑ a ∈ range n, y a • u a + w;  o' : ∀ a < n, (B (u a)) w = 0
    obtain ⟨t, ht⟩ : ∃ t, B w r = t * B w w := by
      by_cases z : B w w = 0
      --> z : (B w) w = 0
      · exact ⟨0, by simpa [z] using h.cs w r⟩
      --> z : ¬(B w) w = 0
      · exact ⟨_, (div_mul_cancel₀ _ z).symm⟩
    have oo (a) (ha : a < n) : B (u a) (r - t • w) = 0 := by simp [o a ha, o' a ha]
    refine ⟨fun a => if a < n then x a - t * y a else t, r - t • w, ?_, fun a ha => ?_⟩
    --> ⊢ v = ∑ a ∈ range (n + 1), (fun a => if a < n then x a - t * y a else t) a • u a + (r - t • w)
    · rw [sum_range_succ, rcongr (g := fun a => x a • u a - t • y a • u a) fun a ha => by simp [ha, sub_smul, mul_smul], sum_sub_distrib, ← smul_sum, e, e']
      --> ⊢ ∑ a ∈ range n, x a • u a + r = ∑ x_1 ∈ range n, x x_1 • u x_1 - t • ∑ x ∈ range n, y x • u x + … n • (∑ a ∈ range n, y a • u a + w) + (r - t • w)
      simp only [lt_irrefl, if_false]; /-> ⊢ ∑ a ∈ range n, x a • u a + r = ∑ a ∈ range n, x a • u a - t • ∑ x ∈ range n, y x • u x + t • (∑ x ∈ range n, y x • u x + w) + (r - t • w) -/ module
    --> a : ℕ;  ha : a < n + 1  ⊢ (B (u a)) (r - t • w) = 0
    · rcases Nat.lt_succ_iff_lt_or_eq.1 ha with k | rfl
      --> k : a < n
      · exact oo a k
      --> ih : ∀ (v : V), ∃ x r, v = ∑ a ∈ range a, x a • u a + r ∧ ∀ a_1 < a, (B (u a_1)) r = 0
      --> e : v = ∑ a ∈ range a, x a • u a + r;  o : ∀ a_1 < a, (B (u a_1)) r = 0
      --> e' : u a = ∑ a ∈ range a, y a • u a + w;  o' : ∀ a_1 < a, (B (u a_1)) w = 0
      --> oo : ∀ a_1 < a, (B (u a_1)) (r - t • w) = 0;  ha : a < a + 1
      · rw [e', LinearMap.map_add₂, lsum, sum_eq_zero fun a ha => by rw [oo a (mem_range.1 ha), mul_zero]]; /-> ⊢ 0 + (B w) (r - t • w) = 0 -/ simp [ht]

def BF (j : ℕ) := Bf (be j) (bn j 0) (bb j) (bc j)
lemma bb_pos (j k) : 0 < bb j k := exp_pos _
lemma BF_cm (j f g) : BF j f g = BF j g f := by simp only [BF, Bf_eq, dot_cm f, (gk_ps (bb_pos _ _)).cm f]
def ub' (a : ℕ) : H1 := ∑ i ∈ range nU, uc a i • LL i
lemma vl_ub (a) : vl (ub' a) = ∑ i ∈ range nU, uc a i • eo i := by simp only [ub', eo, map_sum, map_smul]
def GF (j n : ℕ) : O →ₗ[ℝ] O →ₗ[ℝ] ℝ := BF j - ∑ a ∈ range n, (LinearMap.mul ℝ ℝ).compl₁₂ (dot.flip (vl (ub' a))) (dot.flip (vl (ub' a)))
lemma GF_eq (j n f g) : GF j n f g = BF j f g - ∑ a ∈ range n, dot f (vl (ub' a)) * dot g (vl (ub' a)) := by simp [GF]
lemma GF_cm (j n f g) : GF j n f g = GF j n g f := by simp only [GF_eq, BF_cm j f, mul_comm]
lemma ka_pos : 0 < ka := exp_pos _

lemma deflate (F : Facts) {j n : ℕ} (hj : j < 2) (hn : n ≤ nX) {r : H1} (o : ∀ a < nX, Af ka (ub' a) r = 0) (f : O) (c : ℝ) :
    2 * c * dot f (vl r) ≤ c ^ 2 * Af ka r r + GF j n f f := by
  obtain ⟨-, -, -, h1, h2, -⟩ := F
  --> h1 : ∀ j < 2, 1 ≤ (gq j (bn j 1) / 2 + ka) * be j ∧ ∀ i < bn j 1, 1 ≤ (gq j i / 2 + ka) * (be j + ∑ k ∈ range (bn j 0), bc j k * rexp (-(bb j k / 4) * gq j (i + 1)))
  --> h2 : psd nX fun a b => dl a b - ∑ i ∈ range nU, uc a i * UA b i
  obtain ⟨t1, t2⟩ := h1 j hj
  --> t1 : 1 ≤ (gq j (bn j 1) / 2 + ka) * be j
  --> t2 : ∀ i < bn j 1, 1 ≤ (gq j i / 2 + ka) * (be j + ∑ k ∈ range (bn j 0), bc j k * rexp (-(bb j k / 4) * gq j (i + 1)))
  have k0 := ka_pos; have e0 : 0 < be j := exp_pos _
  --> k0 : 0 < ka
  have c0 (k) : 0 < bc j k := exp_pos _
  have sn (q : ℝ) : 0 ≤ ∑ k ∈ range (bn j 0), bc j k * exp (-(bb j k / 4) * q) := sum_nonneg fun k _ => (mul_pos (c0 k) (exp_pos _)).le
  let y (a) := dot f (vl (ub' a))
  have := dual (n := bn j 0) e0 k0 (fun k _ => ⟨bb_pos j k, c0 k⟩) (fun q hq => by
    --> q : ℝ;  hq : 0 ≤ q
    --> ⊢ 1 ≤ (q / 2 + ka) * (be j + ∑ k ∈ range (bn j 0), bc j k * rexp (-(bb j k / 4) * q))
    rcases ivt (gq j) (bn j 1) (r := q) (by simpa [gq] using hq) with h | ⟨i, hi, a, b⟩
    --> h : gq j (bn j 1) ≤ q
    · exact t1.trans (mul_le_mul (by linarith) (by linarith [sn q]) e0.le (by positivity))
    --> i : ℕ;  hi : i < bn j 1;  a : gq j i ≤ q;  b : q ≤ gq j (i + 1)
    · refine (t2 i hi).trans (mul_le_mul (by linarith) (add_le_add le_rfl (sum_le_sum fun k _ => mul_le_mul_of_nonneg_left (exp_le_exp.2 ?_) (c0 k).le)) (add_nonneg e0.le (sn _)) (by positivity))
      --> k : ℕ;  x✝ : k ∈ range (bn j 0)  ⊢ -(bb j k / 4) * gq j (i + 1) ≤ -(bb j k / 4) * q
      nlinarith [bb_pos j k]) f (∑ a ∈ range nX, y a • ub' a + c • r)
  --> this : 2 * (dot f) (vl (∑ a ∈ range nX, y a • ub' a + c • r)) ≤ ((Af ka) (∑ a ∈ range nX, y a • ub' a + c • r)) (∑ a ∈ range nX, y a • ub' a + c • r) + ((Bf (be j) (bn j 0) (bb j) (bc j)) f) f
  have eA (a b) : Af ka (ub' a) (ub' b) = ∑ i ∈ range nU, uc a i * UA b i := by
    simp only [ub', bsum', UA, TA, LL]; /-> ⊢ ∑ x ∈ range nU, uc a x * ∑ x_1 ∈ range nU, uc b x_1 * ∑ i ∈ range (ln x), pc (lo x + i) * ∑ j ∈ range (ln x_1), pc (lo x_1 + j) * ((Af ka) (gh (lo x + i))) (gh (lo x_1 + j)) = ∑ i ∈ range nU, uc a i * ∑ i_1 ∈ range nU, uc b i_1 * ∑ s ∈ range (ln i), pc (lo i + s) * ∑ t ∈ range (ln i_1), pc (lo i_1 + t) * (pT (lo i + s) (lo i_1 + t) + ka * sS (lo i + s) (lo i_1 + t)) -/ simp only [Af_eq, gh_kin, gh_dot]
  have a1 : Af ka (∑ a ∈ range nX, y a • ub' a) (∑ a ∈ range nX, y a • ub' a) ≤ ∑ a ∈ range nX, y a * y a := by
    rw [bsum, ← sub_nonneg, ← sum_sub_distrib]
    --> ⊢ 0 ≤ ∑ x ∈ range nX, (y x * y x - ∑ j ∈ range nX, (y x * y j) • ((Af ka) (ub' x)) (ub' j))
    refine (h2 y).trans_eq (rcongr fun a ha => ?_)
    --> a : ℕ;  ha : a < nX
    --> ⊢ ∑ j ∈ range nX, y a * (fun a b => dl a b - ∑ i ∈ range nU, uc a i * UA b i) a j * y j = y a * y a - ∑ j ∈ range nX, (y a * y j) • ((Af ka) (ub' a)) (ub' j)
    rw [← dl_sum ha fun b => y a * y b, ← sum_sub_distrib]; /-> ⊢ … = ∑ x ∈ range nX, (dl a x * (y a * y x) - (y a * y x) • ((Af ka) (ub' a)) (ub' x)) -/ exact rcongr fun b _ => by rw [eA, smul_eq_mul]; /-> b : ℕ;  x✝ : b < nX  ⊢ y a * … a b * y b = dl a b * (y a * y b) - y a * y b * ∑ i ∈ range nU, uc a i * UA b i -/ ring
  have a2 : Af ka (∑ a ∈ range nX, y a • ub' a) r = 0 := by rw [lsum]; /-> ⊢ ∑ i ∈ range nX, y i * ((Af ka) (ub' i)) r = 0 -/ exact sum_eq_zero fun a ha => by rw [o a (mem_range.1 ha), mul_zero]
  have a3 : dot f (vl (∑ a ∈ range nX, y a • ub' a)) = ∑ a ∈ range nX, y a * y a := by simp [y]
  have a4 : ∑ a ∈ range n, y a * y a ≤ ∑ a ∈ range nX, y a * y a := sum_le_sum_of_subset_of_nonneg (range_mono hn) fun _ _ _ => mul_self_nonneg _
  generalize ∑ a ∈ range nX, y a • ub' a = u at *
  --> u : H1
  --> this : 2 * (dot f) (vl (u + c • r)) ≤ ((Af ka) (u + c • r)) (u + c • r) + ((Bf (be j) (bn j 0) (bb j) (bc j)) f) f
  --> a1 : ((Af ka) u) u ≤ ∑ a ∈ range nX, y a * y a;  a2 : ((Af ka) u) r = 0
  --> a3 : (dot f) (vl u) = ∑ a ∈ range nX, y a * y a
  simp only [map_add, map_smul, LinearMap.add_apply, LinearMap.smul_apply, (Af_ps k0).cm r u, a2, a3, smul_eq_mul] at this
  --> this : 2 * (∑ a ∈ range nX, y a * y a + c * (dot f) (vl r)) ≤ ((Af ka) u) u + c * 0 + c * (0 + c * ((Af ka) r) r) + …
  rw [GF_eq, BF]; /-> ⊢ 2 * c * (dot f) (vl r) ≤ c ^ 2 * ((Af ka) r) r + (((Bf (be j) (bn j 0) (bb j) (bc j)) f) f - ∑ a ∈ range n, (dot f) (vl (ub' a)) * (dot f) (vl (ub' a))) -/ linarith

def Wp (x : Space) : ℝ := (1 + ep) * ∑ A ∈ range 6, NZ A * (1 / max ‖x - nuc A‖ dH) - (om 0).1 x + C0
lemma om_ap (m x) : (om m).1 x = ∑ s ∈ range (nl m), nw m s * nn (ns m s) (‖x - pt (nx m s)‖ ^ 2) := by simp only [om, dsum, d_smul, G_ap (ns_pos _ _)]
lemma below_ok (hw : ∀ s < nl 0, 0 ≤ nw 0 s) (x : Space) (W : ℝ) (k : ℕ) : ∀ a b c d e f, below k W a b c d e f ≠ 0 →
    a ≤ x 0 → x 0 ≤ b → c ≤ x 1 → x 1 ≤ d → e ≤ x 2 → x 2 ≤ f → Wp x ≤ W := by
  induction k with
  --> ⊢ ∀ (a b c d e f : ℝ), below 0 W a b c d e f ≠ 0 → …
  | zero => intro a b c d e f h; rw [below] at h; /-> a b c d e f : ℝ;  h : (if 0 = 0 then 0 else if ub a b c d e f ≤ W then 1 else if d - c ≤ b - a ∧ f - e ≤ b - a then below (0 - 1) W a ((a + b) / 2) c d e f * below (0 - 1) W ((a + b) / 2) b c d e f else if f - e ≤ d - c then below (0 - 1) W a b c ((c + d) / 2) e f * below (0 - 1) W a b ((c + d) / 2) d e f else below (0 - 1) W a b c d e ((e + f) / 2) * below (0 - 1) W a b c d ((e + f) / 2) f) ≠ 0 -/ simp at h
  | succ k ih =>
    --> ih : ∀ (a b c d e f : ℝ), below k W a b c d e f ≠ 0 → a ≤ x.ofLp 0 → x.ofLp 0 ≤ b → c ≤ x.ofLp 1 → x.ofLp 1 ≤ d → e ≤ x.ofLp 2 → x.ofLp 2 ≤ f → Wp x ≤ W
    --> ⊢ ∀ (a b c d e f : ℝ), below (k + 1) W a b c d e f ≠ 0 → …
    intro a b c d e f h h1 h2 h3 h4 h5 h6
    --> a b c d e f : ℝ;  h : below (k + 1) W a b c d e f ≠ 0;  h1 : a ≤ x.ofLp 0;  h2 : x.ofLp 0 ≤ b
    --> h3 : c ≤ x.ofLp 1;  h4 : x.ofLp 1 ≤ d;  h5 : e ≤ x.ofLp 2;  h6 : x.ofLp 2 ≤ f
    rw [below] at h
    --> h : (if k + 1 = 0 then 0 else if ub a b c d e f ≤ W then 1 else if d - c ≤ b - a ∧ f - e ≤ b - a then below (k + 1 - 1) W a ((a + b) / 2) c d e f * below (k + 1 - 1) W ((a + b) / 2) b c d e f else if f - e ≤ d - c then below (k + 1 - 1) W a b c ((c + d) / 2) e f * below (k + 1 - 1) W a b ((c + d) / 2) d e f else below (k + 1 - 1) W a b c d e ((e + f) / 2) * below (k + 1 - 1) W a b c d ((e + f) / 2) f) ≠ 0
    simp only [Nat.add_one_ne_zero, if_false, Nat.add_sub_cancel] at h
    --> h : (if ub a b c d e f ≤ W then 1 else if d - c ≤ b - a ∧ f - e ≤ b - a then below k W a ((a + b) / 2) c d e f * below k W ((a + b) / 2) b c d e f else if f - e ≤ d - c then below k W a b c ((c + d) / 2) e f * below k W a b ((c + d) / 2) d e f else below k W a b c d e ((e + f) / 2) * below k W a b c d ((e + f) / 2) f) ≠ 0
    split_ifs at h with g
    --> g : ub a b c d e f ≤ W;  h : 1 ≠ 0
    · refine le_trans ?_ g
      --> ⊢ Wp x ≤ ub a b c d e f
      have n {a b t : ℝ} (h1 : a ≤ t) (h2 : t ≤ b) (c : ℝ) : near a b c * near a b c ≤ (t - c) * (t - c) := by
        rw [← abs_mul_abs_self (t - c)]
        --> ⊢ near a b c * near a b c ≤ |t - c| * |t - c|
        exact mul_self_le_mul_self (le_max_right _ _) (max_le (max_le (by linarith [le_abs_self (t - c)]) (by linarith [neg_abs_le (t - c)])) (abs_nonneg _))
      have m {a b t : ℝ} (h1 : a ≤ t) (h2 : t ≤ b) (c : ℝ) : (t - c) * (t - c) ≤ far a b c * far a b c := by
        rw [← abs_mul_abs_self (t - c)]
        --> ⊢ |t - c| * |t - c| ≤ far a b c * far a b c
        exact mul_self_le_mul_self (abs_nonneg _) (max_le_max (by linarith) (by linarith))
      have e0 : 0 < ep := exp_pos _; have d0 : 0 < dH := exp_pos _
      rw [Wp, ub, om_ap, fnn_eq]
      --> ⊢ (1 + ep) * ∑ A ∈ range 6, NZ A * (1 / max ‖x - nuc A‖ dH) - ∑ s ∈ range (nl 0), nw 0 s * nn (ns 0 s) (‖x - pt (nx 0 s)‖ ^ 2) + C0 ≤ (1 + ep) * ∑ A ∈ range 6, NZ A * (1 / max (√(sq3 (near a b (NX A 0)) (near c d (NX A 1)) (near e f (NX A 2)))) dH) - ∑ s ∈ range (nl 0), nw 0 s * nn (ns 0 s) (sq3 (far a b (nx 0 s 0)) (far c d (nx 0 s 1)) (far e f (nx 0 s 2))) + C0
      refine add_le_add (sub_le_sub (mul_le_mul_of_nonneg_left (sum_le_sum fun A _ => mul_le_mul_of_nonneg_left (one_div_le_one_div_of_le (by positivity) (max_le_max (sqrt_le_iff.2 ⟨norm_nonneg _, ?_⟩) le_rfl)) (NZ_pos A).le) (by positivity))
        (sum_le_sum fun s hs => mul_le_mul_of_nonneg_left (nn_anti (ns_pos _ _) ?_) (hw s (mem_range.1 hs)))) le_rfl <;> rw [← sq3_eq]
      --> A : ℕ;  x✝ : A ∈ range 6
      --> ⊢ sq3 (near a b (NX A 0)) (near c d (NX A 1)) (near e f (NX A 2)) ≤ sq3 (x.ofLp 0 - (nuc A).ofLp 0) (x.ofLp 1 - (nuc A).ofLp 1) (x.ofLp 2 - (nuc A).ofLp 2)
      · exact add_le_add (add_le_add (n h1 h2 _) (n h3 h4 _)) (n h5 h6 _)
      --> s : ℕ;  hs : s ∈ range (nl 0)
      --> ⊢ sq3 (x.ofLp 0 - (pt (nx 0 s)).ofLp 0) (x.ofLp 1 - (pt (nx 0 s)).ofLp 1) (x.ofLp 2 - (pt (nx 0 s)).ofLp 2) ≤ sq3 (far a b (nx 0 s 0)) (far c d (nx 0 s 1)) (far e f (nx 0 s 2))
      · exact add_le_add (add_le_add (m h1 h2 _) (m h3 h4 _)) (m h5 h6 _)
    --> g : ¬ub a b c d e f ≤ W;  h✝ : d - c ≤ b - a ∧ f - e ≤ b - a
    --> h : below k W a ((a + b) / 2) c d e f * below k W ((a + b) / 2) b c d e f ≠ 0
    · rcases le_total (x 0) ((a + b) / 2) with t | t
      --> t : x.ofLp 0 ≤ (a + b) / 2
      exacts [ih _ _ _ _ _ _ (left_ne_zero_of_mul h) h1 t h3 h4 h5 h6, ih _ _ _ _ _ _ (right_ne_zero_of_mul h) t h2 h3 h4 h5 h6]
    --> g : ¬ub a b c d e f ≤ W;  h✝¹ : ¬(d - c ≤ b - a ∧ f - e ≤ b - a);  h✝ : f - e ≤ d - c
    --> h : below k W a b c ((c + d) / 2) e f * below k W a b ((c + d) / 2) d e f ≠ 0
    · rcases le_total (x 1) ((c + d) / 2) with t | t
      --> t : x.ofLp 1 ≤ (c + d) / 2
      exacts [ih _ _ _ _ _ _ (left_ne_zero_of_mul h) h1 h2 h3 t h5 h6, ih _ _ _ _ _ _ (right_ne_zero_of_mul h) h1 h2 t h4 h5 h6]
    --> g : ¬ub a b c d e f ≤ W;  h✝¹ : ¬(d - c ≤ b - a ∧ f - e ≤ b - a);  h✝ : ¬f - e ≤ d - c
    --> h : below k W a b c d e ((e + f) / 2) * below k W a b c d ((e + f) / 2) f ≠ 0
    · rcases le_total (x 2) ((e + f) / 2) with t | t
      --> t : x.ofLp 2 ≤ (e + f) / 2
      exacts [ih _ _ _ _ _ _ (left_ne_zero_of_mul h) h1 h2 h3 h4 h5 t, ih _ _ _ _ _ _ (right_ne_zero_of_mul h) h1 h2 h3 h4 t h6]

def bx (t : ℕ) : O := box (bl t) (bh t)
theorem crude (F : Facts) {r : H1} (o : ∀ a < nX, Af ka (ub' a) r = 0) :
    (1 + ep) * wip Vn (vl r) (vl r) - wip (om 0).1 (vl r) (vl r) + (ka + mu + kU) * dot (vl r) (vl r) ≤ (1 - cR) * Af ka r r := by
  have df := fun h => deflate F (j := 1) (n := nY) (by omega) h o
  --> df : nY ≤ nX → ∀ (f : O) (c : ℝ), 2 * c * (dot f) (vl r) ≤ c ^ 2 * ((Af ka) r) r + ((GF 1 nY) f) f
  obtain ⟨-, -, -, -, -, ⟨hout, hw, hroot, htree⟩, ⟨hY, hb, hk, hdis, hp⟩, -⟩ := F
  --> hout : (1 + ep) * (14 / 120) + C0 ≤ 0;  hw : ∀ s < nl 0, 0 ≤ nw 0 s
  --> hroot : ∀ k < 3, bl nTr k ≤ -128 ∧ 128 ≤ bh nTr k
  --> htree : ∀ t < nTr + 1, if 3 ≤ ch t 2 then below 200 (if t < nBx then bW t else 0) (bl t 0) (bh t 0) (bl t 1) (bh t 1) (bl t 2) (bh t 2) ≠ 0 else ch t 0 < t ∧ ch t 1 < t ∧ ∀ k < 3, bi (ch t 0) k 0 = bi t k 0 ∧ bi (ch t 1) k 1 = bi t k 1 ∧ if k = ch t 2 then bi (ch t 0) k 1 = bi (ch t 1) k 0 else bi (ch t 0) k 1 = bi t k 1 ∧ bi (ch t 1) k 0 = bi t k 0
  --> hY : nY ≤ nX;  hb : et + 28 * dH * (1 + ep) ≤ 1 - cR - cB
  --> hk : ∀ t < nBx, 0 < bk t ∧ ∀ k < 3, bl t k < bh t k ∧ bk t * (bh t k - bl t k) < π
  --> hdis : ∀ t < nBx, ∀ u < t, bh t 0 ≤ bl u 0 ∨ bh u 0 ≤ bl t 0 ∨ bh t 1 ≤ bl u 1 ∨ bh u 1 ≤ bl t 1 ∨ bh t 2 ≤ bl u 2 ∨ bh u 2 ≤ bl t 2
  --> hp : psd nBx fun t u => dl t u * (cB * bV t / bW t) - if u ≤ t then tw t u * GB t u else 0
  have e0 : 0 < ep := exp_pos _; have d0 : 0 < dH := exp_pos _; have t0 : 0 < et := exp_pos _; have c0 : 0 < cB := exp_pos _
  have dis (t) (ht : t < nBx) (u) (hu : u < t) (x) (a : InB (bl t) (bh t) x) (b : InB (bl u) (bh u) x) : False := by
    have k (k : Fin 3) : ¬bh t k ≤ bl u k ∧ ¬bh u k ≤ bl t k := ⟨((b k).1.trans_le (a k).2).not_ge, ((a k).1.trans_le (b k).2).not_ge⟩
    rcases hdis t ht u hu with h | h | h | h | h | h
    --> h : bh t 0 ≤ bl u 0
    exacts [(k 0).1 h, (k 0).2 h, (k 1).1 h, (k 1).2 h, (k 2).1 h, (k 2).2 h]
  have pw (x : Space) : Wp x ≤ ∑ t ∈ range nBx, bW t * (bx t).1 x := by
    have nn (t) (_ : t ∈ range nBx) : 0 ≤ bW t * (bx t).1 x := by rw [bW, bx, box_ap]; /-> ⊢ 0 ≤ et / 2 * bk t ^ 2 * if InB (bl t) (bh t) x then 1 else 0 -/ positivity
    have ind (t : ℕ) : t < nTr + 1 → InB (bl t) (bh t) x → Wp x ≤ ∑ t ∈ range nBx, bW t * (bx t).1 x := by
      induction t using Nat.strong_induction_on with
      | _ t ih =>
      --> ih : ∀ m < t, m < nTr + 1 → InB (bl m) (bh m) x → Wp x ≤ ∑ t ∈ range nBx, bW t * (bx t).val x
      intro ht hx
      --> ht : t < nTr + 1;  hx : InB (bl t) (bh t) x
      have h := htree t ht
      --> h : if 3 ≤ ch t 2 then below 200 (if t < nBx then bW t else 0) (bl t 0) (bh t 0) (bl t 1) (bh t 1) (bl t 2) (bh t 2) ≠ 0 else ch t 0 < t ∧ ch t 1 < t ∧ ∀ k < 3, bi (ch t 0) k 0 = bi t k 0 ∧ bi (ch t 1) k 1 = bi t k 1 ∧ if k = ch t 2 then bi (ch t 0) k 1 = bi (ch t 1) k 0 else bi (ch t 0) k 1 = bi t k 1 ∧ bi (ch t 1) k 0 = bi t k 0
      by_cases l : 3 ≤ ch t 2
      --> l : 3 ≤ ch t 2
      · rw [if_pos l] at h
        --> h : below 200 (if t < nBx then bW t else 0) (bl t 0) (bh t 0) (bl t 1) (bh t 1) (bl t 2) (bh t 2) ≠ 0
        refine (below_ok hw x _ _ _ _ _ _ _ _ h (hx 0).1.le (hx 0).2 (hx 1).1.le (hx 1).2 (hx 2).1.le (hx 2).2).trans ?_
        --> ⊢ (if t < nBx then bW t else 0) ≤ ∑ t ∈ range nBx, bW t * (bx t).val x
        split_ifs with g
        --> g : t < nBx  ⊢ bW t ≤ ∑ t ∈ range nBx, bW t * (bx t).val x
        · exact le_trans (by rw [bx, box_ap, if_pos hx, mul_one]) (single_le_sum nn (mem_range.2 g))
        --> g : ¬t < nBx  ⊢ 0 ≤ ∑ t ∈ range nBx, bW t * (bx t).val x
        · exact sum_nonneg nn
      --> l : ¬3 ≤ ch t 2
      · rw [if_neg l] at h
        --> h : ch t 0 < t ∧ ch t 1 < t ∧ ∀ k < 3, bi (ch t 0) k 0 = bi t k 0 ∧ bi (ch t 1) k 1 = bi t k 1 ∧ if k = ch t 2 then bi (ch t 0) k 1 = bi (ch t 1) k 0 else bi (ch t 0) k 1 = bi t k 1 ∧ bi (ch t 1) k 0 = bi t k 0
        obtain ⟨a, b, h⟩ := h
        --> a : ch t 0 < t;  b : ch t 1 < t
        --> h : ∀ k < 3, bi (ch t 0) k 0 = bi t k 0 ∧ bi (ch t 1) k 1 = bi t k 1 ∧ if k = ch t 2 then bi (ch t 0) k 1 = bi (ch t 1) k 0 else bi (ch t 0) k 1 = bi t k 1 ∧ bi (ch t 1) k 0 = bi t k 0
        let j : Fin 3 := ⟨ch t 2, by omega⟩
        rcases le_or_gt (x j) (bh (ch t 0) j) with g | g
        --> g : x.ofLp j ≤ bh (ch t 0) ↑j
        · refine ih _ a (by omega) fun k => ?_
          --> k : Fin 3  ⊢ bl (ch t 0) ↑k < x.ofLp k ∧ x.ofLp k ≤ bh (ch t 0) ↑k
          obtain ⟨p, q, w⟩ := h k k.2
          --> p : bi (ch t 0) (↑k) 0 = bi t (↑k) 0;  q : bi (ch t 1) (↑k) 1 = bi t (↑k) 1
          --> w : if ↑k = ch t 2 then bi (ch t 0) (↑k) 1 = bi (ch t 1) (↑k) 0 else bi (ch t 0) (↑k) 1 = bi t (↑k) 1 ∧ bi (ch t 1) (↑k) 0 = bi t (↑k) 0
          refine ⟨by rw [bl, p]; exact (hx k).1, ?_⟩
          --> ⊢ x.ofLp k ≤ bh (ch t 0) ↑k
          split_ifs at w with e
          --> e : ↑k = ch t 2;  w : bi (ch t 0) (↑k) 1 = bi (ch t 1) (↑k) 0
          · rwa [show k = j from Fin.ext e]
          --> e : ¬↑k = ch t 2;  w : bi (ch t 0) (↑k) 1 = bi t (↑k) 1 ∧ bi (ch t 1) (↑k) 0 = bi t (↑k) 0
          · rw [bh, w.1]; /-> ⊢ x.ofLp k ≤ co (↑k) (bi t (↑k) 1) -/ exact (hx k).2
        --> g : bh (ch t 0) ↑j < x.ofLp j
        · refine ih _ b (by omega) fun k => ?_
          --> k : Fin 3  ⊢ bl (ch t 1) ↑k < x.ofLp k ∧ x.ofLp k ≤ bh (ch t 1) ↑k
          obtain ⟨p, q, w⟩ := h k k.2
          --> p : bi (ch t 0) (↑k) 0 = bi t (↑k) 0;  q : bi (ch t 1) (↑k) 1 = bi t (↑k) 1
          --> w : if ↑k = ch t 2 then bi (ch t 0) (↑k) 1 = bi (ch t 1) (↑k) 0 else bi (ch t 0) (↑k) 1 = bi t (↑k) 1 ∧ bi (ch t 1) (↑k) 0 = bi t (↑k) 0
          refine ⟨?_, by rw [bh, q]; exact (hx k).2⟩
          --> ⊢ bl (ch t 1) ↑k < x.ofLp k
          split_ifs at w with e
          --> e : ↑k = ch t 2;  w : bi (ch t 0) (↑k) 1 = bi (ch t 1) (↑k) 0
          · rw [bl, ← w, show k = j from Fin.ext e]; /-> ⊢ co (↑j) (bi (ch t 0) (↑j) 1) < x.ofLp j -/ exact g
          --> e : ¬↑k = ch t 2;  w : bi (ch t 0) (↑k) 1 = bi t (↑k) 1 ∧ bi (ch t 1) (↑k) 0 = bi t (↑k) 0
          · rw [bl, w.2]; /-> ⊢ co (↑k) (bi t (↑k) 0) < x.ofLp k -/ exact (hx k).1
    by_cases hx : InB (bl nTr) (bh nTr) x
    --> hx : InB (bl nTr) (bh nTr) x
    · exact ind _ (by omega) hx
    --> hx : ¬InB (bl nTr) (bh nTr) x
    obtain ⟨k, hk⟩ := not_forall.1 hx
    --> k : Fin 3;  hk : ¬(bl nTr ↑k < x.ofLp k ∧ x.ofLp k ≤ bh nTr ↑k)
    have far (A) : 1 / max ‖x - nuc A‖ dH ≤ 1 / 120 := by
      refine one_div_le_one_div_of_le (by norm_num) (le_max_of_le_left ?_)
      --> ⊢ 120 ≤ ‖x - nuc A‖
      have a := abs_le.1 (PiLp.norm_apply_le (x - nuc A) k)
      --> a : -‖x - nuc A‖ ≤ (x - nuc A).ofLp k ∧ (x - nuc A).ofLp k ≤ ‖x - nuc A‖
      have b (j : ℕ) : -8 < NX A j ∧ NX A j < 8 := by unfold NX pick; split_ifs <;> norm_num
      have b : -8 < nuc A k ∧ nuc A k < 8 := by fin_cases k <;> exact b _
      have c := hroot k k.2
      --> c : bl nTr ↑k ≤ -128 ∧ 128 ≤ bh nTr ↑k
      rw [PiLp.sub_apply] at a
      --> a : -‖x - nuc A‖ ≤ x.ofLp k - (nuc A).ofLp k ∧ x.ofLp k - (nuc A).ofLp k ≤ ‖x - nuc A‖
      by_contra! z; /-> z : ‖x - nuc A‖ < 120  ⊢ False -/ exact hk ⟨by linarith, by linarith⟩
    have s1 := sum_le_sum fun A (_ : A ∈ range 6) => mul_le_mul_of_nonneg_left (far A) (NZ_pos A).le
    --> s1 : ∑ i ∈ range 6, NZ i * (1 / max ‖x - nuc i‖ dH) ≤ ∑ i ∈ range 6, NZ i * (1 / 120)
    rw [← sum_mul, NZ_sum] at s1
    --> s1 : ∑ i ∈ range 6, NZ i * (1 / max ‖x - nuc i‖ dH) ≤ 14 * (1 / 120)
    have s2 : 0 ≤ (om 0).1 x := by rw [om_ap]; /-> ⊢ 0 ≤ ∑ s ∈ range (nl 0), nw 0 s * LB.nn (ns 0 s) (‖x - pt (nx 0 s)‖ ^ 2) -/ exact sum_nonneg fun s hs => mul_nonneg (hw s (mem_range.1 hs)) (nn_pos (ns_pos _ _) _).le
    have s3 := mul_le_mul_of_nonneg_left s1 (by positivity : 0 ≤ 1 + ep)
    --> s3 : (1 + ep) * ∑ i ∈ range 6, NZ i * (1 / max ‖x - nuc i‖ dH) ≤ (1 + ep) * (14 * (1 / 120))
    rw [Wp]; /-> ⊢ (1 + ep) * ∑ A ∈ range 6, NZ A * (1 / max ‖x - nuc A‖ dH) - (om 0).val x + C0 ≤ … -/ linarith [sum_nonneg nn]
  have one (x : Space) : ∑ t ∈ range nBx, (bx t).1 x ≤ 1 := by
    classical
    simp only [bx, box_ap, sum_boole, Nat.cast_le_one, card_le_one, mem_filter, mem_range]
    --> ⊢ ∀ (a : ℕ), a < nBx ∧ InB (bl a) (bh a) x → ∀ (b : ℕ), b < nBx ∧ InB (bl b) (bh b) x → a = b
    intro t a u b
    --> t : ℕ;  a : t < nBx ∧ InB (bl t) (bh t) x;  u : ℕ;  b : u < nBx ∧ InB (bl u) (bh u) x  ⊢ t = u
    rcases lt_trichotomy t u with h | h | h
    --> h : t < u
    exacts [(dis u b.1 t h x b.2 a.2).elim, h, (dis t a.1 u h x a.2 b.2).elim]
  have i1 := ((((HI.sum (range 6) fun A _ => ((bm_cap (nuc A) d0).ker.hi (vl r) (vl r)).cmul (NZ A)).cmul (1 + ep)).sub ((dbm (om 0)).ker.hi (vl r) (vl r))).add ((dot_hi (vl r) (vl r)).cmul C0)).le
    (HI.sum (range nBx) fun t _ => ((dbm (bx t)).ker.hi (vl r) (vl r)).cmul (bW t)) fun x => by
      --> x : Space
      --> ⊢ (1 + ep) * ∑ i ∈ range 6, NZ i * (1 / max ‖x - nuc i‖ dH * ((vl r).val x * (vl r).val x)) - (om 0).val x * ((vl r).val x * (vl r).val x) + C0 * ((vl r).val x * (vl r).val x) ≤ ∑ i ∈ range nBx, bW i * ((bx i).val x * ((vl r).val x * (vl r).val x))
      have := mul_le_mul_of_nonneg_right (pw x) (mul_self_nonneg ((vl r).1 x))
      --> this : Wp x * ((vl r).val x * (vl r).val x) ≤ (∑ t ∈ range nBx, bW t * (bx t).val x) * ((vl r).val x * (vl r).val x)
      generalize (vl r).1 x * (vl r).1 x = y at *
      --> y : ℝ;  this : Wp x * y ≤ (∑ t ∈ range nBx, bW t * (bx t).val x) * y
      --> ⊢ (1 + ep) * ∑ i ∈ range 6, NZ i * (1 / max ‖x - nuc i‖ dH * y) - (om 0).val x * y + C0 * y ≤ ∑ i ∈ range nBx, bW i * ((bx i).val x * y)
      simp only [← mul_assoc, ← sum_mul]; rw [Wp] at this; /-> this : ((1 + ep) * ∑ A ∈ range 6, NZ A * (1 / max ‖x - nuc A‖ dH) - (om 0).val x + C0) * y ≤ …  ⊢ ((1 + ep) * ∑ i ∈ range 6, NZ i * (1 / max ‖x - nuc i‖ dH)) * y - (om 0).val x * y + C0 * y ≤ (∑ i ∈ range nBx, bW i * (bx i).val x) * y -/ linarith
  --> i1 : (1 + ep) * ∑ i ∈ range 6, NZ i * ((wip fun x => 1 / max ‖x - nuc i‖ dH) (vl r)) (vl r) - ((wip (om 0).val) (vl r)) (vl r) + C0 * (dot (vl r)) (vl r) ≤ ∑ i ∈ range nBx, bW i * ((wip (bx i).val) (vl r)) (vl r)
  have i2 := (HI.sum (range nBx) fun t _ => HI.sum univ fun j _ => (dbm (bx t)).ker.hi (dv j r) (dv j r)).le ((kin_hi r r).cmul 2) fun x => by
    --> x : Space
    --> ⊢ ∑ i ∈ range nBx, ∑ i_1, (bx i).val x * (((dv i_1) r).val x * ((dv i_1) r).val x) ≤ 2 * (1 / 2 * ∑ k, ((dv k) r).val x * ((dv k) r).val x)
    simp only [← mul_sum, ← sum_mul]
    --> ⊢ (∑ i ∈ range nBx, (bx i).val x) * ∑ i, ((dv i) r).val x * ((dv i) r).val x ≤ …
    linarith [mul_le_mul_of_nonneg_right (one x) (sum_nonneg fun j (_ : j ∈ univ) => mul_self_nonneg ((dv j r).1 x))]
  --> i2 : ∑ i ∈ range nBx, ∑ i_1, ((wip (bx i).val) ((dv i_1) r)) ((dv i_1) r) ≤ 2 * (kin r) r
  let z (t) := bW t / bV t * dot (bx t) (vl r)
  have i3 : ∑ t ∈ range nBx, bW t * wip (bx t).1 (vl r) (vl r) ≤ ∑ t ∈ range nBx, (z t * dot (bx t) (vl r) + et / 2 * ∑ j, wip (bx t).1 (dv j r) (dv j r)) := sum_le_sum fun t ht => by
    --> t : ℕ;  ht : t ∈ range nBx
    --> ⊢ bW t * ((wip (bx t).val) (vl r)) (vl r) ≤ z t * (dot (bx t)) (vl r) + et / 2 * ∑ j, ((wip (bx t).val) ((dv j) r)) ((dv j) r)
    obtain ⟨a, b⟩ := hk t (mem_range.1 ht)
    --> a : 0 < bk t;  b : ∀ k < 3, bl t k < bh t k ∧ bk t * (bh t k - bl t k) < π
    refine (mul_le_mul_of_nonneg_left (poin3 a b r) (by rw [bW]; positivity)).trans_eq ?_
    --> ⊢ bW t * ((dot (box (bl t) (bh t))) (vl r) ^ 2 / ∏ j ∈ range 3, (bh t j - bl t j) + 1 / bk t ^ 2 * ∑ j, ((wip (box (bl t) (bh t)).val) ((dv j) r)) ((dv j) r)) = …
    simp only [z, bW, bV, bx]; /-> ⊢ et / 2 * bk t ^ 2 * … = (et / 2 * bk t ^ 2 / ∏ j ∈ range 3, (bh t j - bl t j)) * (dot (box (bl t) (bh t))) (vl r) * (dot (box (bl t) (bh t))) (vl r) + et / 2 * ∑ j, ((wip (box (bl t) (bh t)).val) ((dv j) r)) ((dv j) r) -/ field_simp
  rw [sum_add_distrib, ← mul_sum] at i3
  --> i3 : … ≤ ∑ x ∈ range nBx, z x * (dot (bx x)) (vl r) + et / 2 * ∑ i ∈ range nBx, ∑ j, ((wip (bx i).val) ((dv j) r)) ((dv j) r)
  have lt (t) (ht : t < nBx) (j) (hj : j < 3) := ((hk t ht).2 j hj).1
  --> lt : ∀ t < nBx, ∀ j < 3, bl t j < bh t j
  have eY (t) (ht : t < nBx) (a) : dot (bx t) (vl (ub' a)) = YB t a := by
    simp only [vl_ub, eo_eq, rsum]
    --> ⊢ ∑ x ∈ range nU, uc a x * ∑ i ∈ range (ln x), pc (lo x + i) * (dot (bx t)) (vl (gh (lo x + i))) = YB t a
    simp only [dot_eq, vl_gh, G_ap (ps_pos _), bx, box_nn (lt t ht) (ps_pos _)]; rfl
  have i4 := hp z
  simp only [mul_sub, sub_mul, sum_sub_distrib] at i4
  rw [tri_q nBx z GB (fun t u => GF 1 nY (bx t) (bx u)) (fun _ _ => GF_cm _ _ _ _) fun t ht u hu => by
    --> t : ℕ;  ht : t < nBx;  u : ℕ;  hu : u ≤ t  ⊢ GB t u = ((GF 1 nY) (bx t)) (bx u)
    have hu' : u < nBx := by omega
    have : dot (bx t) (bx u) = if t = u then bV t else 0 := by
      split_ifs with e
      --> e : t = u  ⊢ (dot (bx t)) (bx u) = bV t
      · rw [← e]; /-> ⊢ (dot (bx t)) (bx t) = bV t -/ exact box_self (lt t ht)
      --> e : ¬t = u  ⊢ (dot (bx t)) (bx u) = 0
      · rw [dot_eq]; refine integral_eq_zero_of_ae (ae_of_all _ fun x => ?_)
        --> x : Space  ⊢ (fun x => (bx t).val x * (bx u).val x) x = 0 x
        simp only [bx, box_ap]; split_ifs with a b <;> simp
        --> a : InB (bl t) (bh t) x;  b : InB (bl u) (bh u) x  ⊢ False
        exact dis t ht u (by omega) x a b
    simp only [GF_eq, BF, Bf_eq, this, eY t ht, eY u hu']
    --> ⊢ GB t u = (be 1 * if t = u then bV t else 0) + ∑ k ∈ range (bn 1 0), bc 1 k * ((gk (bb 1 k)) (bx t)) (bx u) - ∑ x ∈ range nY, YB t x * YB u x
    simp only [bx, box_gk (lt t ht) (lt u hu') (bb_pos _ _)]; /-> ⊢ GB t u = (be 1 * if t = u then bV t else 0) + ∑ x ∈ range (bn 1 0), bc 1 x * ∏ j ∈ range 3, (E2 (bb 1 x) (bl t j - bh u j) - E2 (bb 1 x) (bh t j - bh u j) - (E2 (bb 1 x) (bl t j - bl u j) - E2 (bb 1 x) (bh t j - bl u j))) - ∑ x ∈ range nY, YB t x * YB u x -/ rfl,
    rcongr (g := fun t => cB * (z t * dot (bx t) (vl r))) fun t ht => by
      --> i4 : 0 ≤ … - ∑ i ∈ range nBx, ∑ j ∈ range nBx, z i * z j * ((GF 1 nY) (bx i)) (bx j);  t : ℕ
      --> ht : t < nBx
      --> ⊢ ∑ x ∈ range nBx, z t * (dl t x * (cB * bV t / bW t)) * z x = cB * (z t * (dot (bx t)) (vl r))
      have a : 0 < bV t := prod_pos fun k h => sub_pos.2 (lt t ht k (mem_range.1 h))
      have b : 0 < bW t := by have := (hk t ht).1; rw [bW]; /-> this : 0 < bk t  ⊢ 0 < et / 2 * bk t ^ 2 -/ positivity
      simp only [mul_left_comm (z t), mul_assoc (dl _ _), dl_sum ht]; simp only [z]; field_simp, ← mul_sum] at i4
  --> i4 : 0 ≤ cB * ∑ i ∈ range nBx, z i * (dot (bx i)) (vl r) - ∑ i ∈ range nBx, ∑ j ∈ range nBx, z i * z j * ((GF 1 nY) (bx i)) (bx j)
  have i5 := df hY (∑ t ∈ range nBx, z t • bx t) cB
  --> i5 : 2 * cB * (dot (∑ t ∈ range nBx, z t • bx t)) (vl r) ≤ cB ^ 2 * ((Af ka) r) r + ((GF 1 nY) (∑ t ∈ range nBx, z t • bx t)) (∑ t ∈ range nBx, z t • bx t)
  rw [bsum, lsum] at i5; simp only [smul_eq_mul] at i5
  --> i5 : 2 * cB * ∑ i ∈ range nBx, z i * (dot (bx i)) (vl r) ≤ cB ^ 2 * ((Af ka) r) r + ∑ x ∈ range nBx, ∑ x_1 ∈ range nBx, z x * z x_1 * ((GF 1 nY) (bx x)) (bx x_1)
  have i6 : ∑ t ∈ range nBx, z t * dot (bx t) (vl r) ≤ cB * Af ka r r := le_of_mul_le_mul_left (by linarith) c0
  have i7 := sum_le_sum fun A (_ : A ∈ range 6) => mul_le_mul_of_nonneg_left (hardy r (nuc A) d0) (NZ_pos A).le
  --> i7 : ∑ i ∈ range 6, NZ i * ((wip fun x => 1 / ‖x - nuc i‖) (vl r)) (vl r) ≤ ∑ i ∈ range 6, NZ i * (((wip fun x => 1 / max ‖x - nuc i‖ dH) (vl r)) (vl r) + 2 * dH * (kin r) r)
  simp only [mul_add, sum_add_distrib, ← sum_mul, NZ_sum, ← Vn_sum] at i7
  --> i7 : ((wip Vn) (vl r)) (vl r) ≤ ∑ x ∈ range 6, NZ x * ((wip fun x_1 => 1 / max ‖x_1 - nuc x‖ dH) (vl r)) (vl r) + 14 * (2 * dH * (kin r) r)
  rw [Af_eq] at *; rw [C0] at i1
  --> df : nY ≤ nX → ∀ (f : O) (c : ℝ), 2 * c * (dot f) (vl r) ≤ c ^ 2 * ((kin r) r + ka * (dot (vl r)) (vl r)) + ((GF 1 nY) f) f
  --> i1 : … + (ka + mu + kU - (1 - cR - cB) * ka) * (dot (vl r)) (vl r) ≤ …
  --> i5 : … ≤ cB ^ 2 * ((kin r) r + ka * (dot (vl r)) (vl r)) + …
  --> i6 : ∑ t ∈ range nBx, z t * (dot (bx t)) (vl r) ≤ cB * ((kin r) r + ka * (dot (vl r)) (vl r))
  --> ⊢ … ≤ (1 - cR) * ((kin r) r + ka * (dot (vl r)) (vl r))
  linarith [mul_le_mul_of_nonneg_left i7 (by positivity : 0 ≤ 1 + ep), mul_le_mul_of_nonneg_left i2 t0.le, mul_le_mul_of_nonneg_right hb (kin_ps.nn r)]

lemma wip_dot (U f g : O) : wip U.1 f g = dot (mul f g) U := ((dbm U).ker.hi f g).eq (dot_hi _ _) fun x => mul_comm _ _
def UU : O →ₗ[ℝ] O →ₗ[ℝ] ℝ := wip (mul (om 0) (om 0)).1
def Hf : H1 →ₗ[ℝ] H1 →ₗ[ℝ] ℝ := kin + ((-mu) • dot + (-(1 + 1 / ep)) • wip Vn + wip (om 0).1 + (-(1 / kU)) • UU).compl₁₂ vl vl
lemma Hf_eq (u v) : Hf u v = kin u v - mu * dot (vl u) (vl v) - (1 + 1 / ep) * wip Vn (vl u) (vl v) + wip (om 0).1 (vl u) (vl v) - 1 / kU * UU (vl u) (vl v) := by
  simp only [Hf, LinearMap.add_apply, LinearMap.smul_apply, LinearMap.compl₁₂_apply, smul_eq_mul]; /-> ⊢ (kin u) v + (-mu * (dot (vl u)) (vl v) + -(1 + 1 / ep) * ((wip Vn) (vl u)) (vl v) + ((wip (om 0).val) (vl u)) (vl v) + -(1 / kU) * (UU (vl u)) (vl v)) = … -/ ring
lemma pU_eq (i j) : wip (om 0).1 (vl (gh i)) (vl (gh j)) = pU i j := by
  rw [wip_dot, gh_mul, LinearMap.map_smul₂, om, rsum]; /-> ⊢ sS i j • ∑ i_1 ∈ range (nl 0), nw 0 i_1 * (dot (G (sG i j) (sP i j))) (G (ns 0 i_1) (pt (nx 0 i_1))) = pU i j -/ simp only [pU, G_dot (sG_pos _ _) (ns_pos _ _), sd2_eq, fnn_eq, smul_eq_mul]
lemma pUU_eq (i j) : UU (vl (gh i)) (vl (gh j)) = pUU i j := by
  rw [UU, wip_dot, gh_mul, LinearMap.map_smul₂, om, bsum, pUU]; simp only [map_sum, map_smul, smul_eq_mul]
  --> ⊢ sS i j * ∑ x ∈ range (nl 0), ∑ x_1 ∈ range (nl 0), nw 0 x * nw 0 x_1 * (dot (G (sG i j) (sP i j))) ((mul (G (ns 0 x) (pt (nx 0 x)))) (G (ns 0 x_1) (pt (nx 0 x_1)))) = sS i j * ∑ s ∈ range (nl 0), ∑ t ∈ range (s + 1), qC s t * fnn (sG i j + qS s t) (sd2 i j (qX s t 0) (qX s t 1) (qX s t 2))
  rw [← tri _ _ fun s t => by rw [mul_cm, mul_comm (nw 0 s)]]; congr 1
  --> ⊢ ∑ i_1 ∈ range (nl 0), ∑ j_1 ∈ range (i_1 + 1), tw i_1 j_1 * (nw 0 i_1 * nw 0 j_1 * (dot (G (sG i j) (sP i j))) ((mul (G (ns 0 i_1) (pt (nx 0 i_1)))) (G (ns 0 j_1) (pt (nx 0 j_1))))) = …
  refine rcongr fun s _ => rcongr fun t _ => ?_
  --> s : ℕ;  x✝¹ : s < nl 0;  t : ℕ;  x✝ : t < s + 1
  --> ⊢ tw s t * (nw 0 s * nw 0 t * (dot (G (sG i j) (sP i j))) ((mul (G (ns 0 s) (pt (nx 0 s)))) (G (ns 0 t) (pt (nx 0 t))))) = …
  have p : 0 < qS s t := div_pos (mul_pos (ns_pos _ _) (ns_pos _ _)) (add_pos (ns_pos _ _) (ns_pos _ _))
  have : mul (G (ns 0 s) (pt (nx 0 s))) (G (ns 0 t) (pt (nx 0 t))) = nn (ns 0 s + ns 0 t) (‖pt (nx 0 s) - pt (nx 0 t)‖ ^ 2) • G (qS s t) (pt (qX s t)) := by
    rw [G_mul (ns_pos _ _) (ns_pos _ _), mid_pt]; /-> ⊢ … • G (ns 0 s * ns 0 t / (ns 0 s + ns 0 t)) (pt fun k => (ns 0 t * nx 0 s k + ns 0 s * nx 0 t k) / (ns 0 s + ns 0 t)) = nn (ns 0 s + ns 0 t) (‖pt (nx 0 s) - pt (nx 0 t)‖ ^ 2) • G (qS s t) (pt (qX s t)) -/ rfl
  rw [this, map_smul, G_dot (sG_pos _ _) p, sd2_eq, qC, sq3_pt, fnn_eq, smul_eq_mul]; /-> ⊢ tw s t * (nw 0 s * nw 0 t * (nn (ns 0 s + ns 0 t) (‖pt (nx 0 s) - pt (nx 0 t)‖ ^ 2) * nn (sG i j + qS s t) (‖sP i j - pt (qX s t)‖ ^ 2))) = tw s t * (nw 0 s * nw 0 t * nn (ns 0 s + ns 0 t) (‖pt (nx 0 s) - pt (nx 0 t)‖ ^ 2)) * nn (sG i j + qS s t) (‖sP i j - pt (qX s t)‖ ^ 2) -/ ring
def RF (A : ℕ) : O →ₗ[ℝ] O →ₗ[ℝ] ℝ := wip fun x => ‖x - nuc A‖ ^ 1
def vF (A a : ℕ) : O := ∑ i ∈ range nV, vf A a i • eo i
def RT (A a b : ℕ) : ℝ := ∑ i ∈ range nV, vf A a i * ∑ j ∈ range (i + 1), vf A b j * (tw i j * RF A (eo i) (eo j))
lemma RT_sum (A : ℕ) (x : ℕ → ℝ) : ∑ a ∈ range nX, x a * ∑ b ∈ range nX, x b * RT A a b = RF A (∑ a ∈ range nX, x a • vF A a) (∑ a ∈ range nX, x a • vF A a) := by
  have e (s : Finset ℕ) (g : ℕ → ℝ) : ∑ a ∈ range nX, x a * ∑ i ∈ s, vf A a i * g i = ∑ i ∈ s, (∑ a ∈ range nX, x a * vf A a i) * g i := by
    simp only [mul_sum, sum_mul, mul_assoc]; /-> ⊢ ∑ x_1 ∈ range nX, ∑ i ∈ s, x x_1 * (vf A x_1 i * g i) = ∑ x_1 ∈ s, ∑ x_2 ∈ range nX, x x_2 * (vf A x_2 x_1 * g x_1) -/ exact sum_comm
  have e' (a) (g : ℕ → ℕ → ℝ) : ∑ b ∈ range nX, x b * ∑ i ∈ range nV, vf A a i * g b i = ∑ i ∈ range nV, vf A a i * ∑ b ∈ range nX, x b * g b i := by
    simp only [mul_sum]; rw [sum_comm]; /-> ⊢ ∑ y ∈ range nV, ∑ x_1 ∈ range nX, x x_1 * (vf A a y * g x_1 y) = ∑ x_1 ∈ range nV, ∑ i ∈ range nX, vf A a x_1 * (x i * g i x_1) -/ simp only [mul_left_comm]
  have v : ∑ a ∈ range nX, x a • vF A a = ∑ i ∈ range nV, (∑ a ∈ range nX, x a * vf A a i) • eo i := by
    simp only [vF, smul_sum, sum_smul, smul_smul]; /-> ⊢ ∑ a ∈ range nX, ∑ x_1 ∈ range nV, (x a * vf A a x_1) • eo x_1 = ∑ x_1 ∈ range nV, ∑ i ∈ range nX, (x i * vf A i x_1) • eo x_1 -/ exact sum_comm
  simp only [RT, e', e]
  --> ⊢ ∑ i ∈ range nV, (∑ a ∈ range nX, x a * vf A a i) * ∑ i_1 ∈ range (i + 1), (∑ a ∈ range nX, x a * vf A a i_1) * (tw i i_1 * ((RF A) (eo i)) (eo i_1)) = …
  rw [v, bsum, ← tri nV _ fun i j => by rw [RF, wip_cm, mul_comm]]
  --> ⊢ … = ∑ i ∈ range nV, ∑ j ∈ range (i + 1), tw i j * ((∑ a ∈ range nX, x a * vf A a i) * ∑ a ∈ range nX, x a * vf A a j) • ((RF A) (eo i)) (eo j)
  exact rcongr fun i _ => by rw [mul_sum]; /-> i : ℕ;  x✝ : i < nV  ⊢ ∑ i_1 ∈ range (i + 1), (∑ a ∈ range nX, x a * vf A a i) * ((∑ a ∈ range nX, x a * vf A a i_1) * …) = … -/ exact rcongr fun j _ => by rw [smul_eq_mul]; /-> j : ℕ;  x✝ : j < i + 1  ⊢ (∑ a ∈ range nX, x a * vf A a i) * ((∑ a ∈ range nX, x a * vf A a j) * (tw i j * ((RF A) (eo i)) (eo j))) = tw i j * (… * ((RF A) (eo i)) (eo j)) -/ ring
def jf (v : ℕ) : O := ∑ i ∈ range (jl v), JC v i • dd i + if v < nX + nF then 0 else dd (di (v - (nX + nF)))
lemma jf_ap (l : O →ₗ[ℝ] ℝ) (v) : l (jf v) = ∑ i ∈ range (jl v), JC v i * l (dd i) + if v < nX + nF then 0 else l (dd (di (v - (nX + nF)))) := by
  rw [jf, map_add, rsum, apply_ite l, map_zero]

theorem onebody (F : Facts) (ψ : H1) (z : ℕ → ℝ) : 0 ≤ kin ψ ψ - wip Vn (vl ψ) (vl ψ) + wip (om 0).1 (vl ψ) (vl ψ) - mu * dot (vl ψ) (vl ψ) + ∑ q ∈ range nF, dot (fh q) (vl ψ) * dot (dd q) (vl ψ)
    + 2 * ∑ v ∈ range nZ, z v * dot (gv v) (vl ψ) + ∑ v ∈ range nZ, ∑ w ∈ range nZ, NN v w * (z v * z w) := by
  obtain ⟨x, r, rfl, o⟩ := proj_ex (Af_ps ka_pos) ub' nX ψ
  --> x : ℕ → ℝ;  r : H1;  o : ∀ a < nX, ((Af ka) (ub' a)) r = 0  ⊢ (long)
  have cr := crude F o
  --> cr : (1 + ep) * ((wip Vn) (vl r)) (vl r) - ((wip (om 0).val) (vl r)) (vl r) + (ka + mu + kU) * (dot (vl r)) (vl r) ≤ (1 - cR) * ((Af ka) r) r
  --> ⊢ (long)
  have df := deflate F (j := 0) (by omega) le_rfl o
  --> df : ∀ (f : O) (c : ℝ), 2 * c * (dot f) (vl r) ≤ c ^ 2 * ((Af ka) r) r + ((GF 0 nX) f) f  ⊢ (long)
  obtain ⟨-, -, ⟨-, ⟨-, AU⟩, UV, VM, -⟩, -, -, -, -, hp, -⟩ := F
  --> AU : nF ≤ nU;  UV : nU ≤ nV;  VM : nV ≤ nM
  --> hp : psd nJ fun v w => cR * JQ v w - if w ≤ v then tw v w * JG v w else 0  ⊢ (long)
  have e0 : 0 < ep := exp_pos _; have k0 : 0 < kU := exp_pos _; have c0 : 0 < cR := exp_pos _
  have eU (a) : ∑ i ∈ range nU, uc a i • dd i = vl (ub' a) := by rw [vl_ub]; /-> ⊢ ∑ i ∈ range nU, uc a i • dd i = ∑ i ∈ range nU, uc a i • eo i -/ exact rcongr fun i hi => by rw [dd_lo (by omega)]
  have eV (A a) : ∑ i ∈ range nV, vf A a i • dd i = vF A a := rcongr fun i hi => by rw [dd_lo hi]
  have eUD (a j) : UD a j = dot (dd j) (vl (ub' a)) := by simp only [← eU, rsum, UD, DS_eq]
  have eUF (a q) : UF a q = dot (fh q) (vl (ub' a)) := by simp only [UF, fh, lsum, eUD]
  have eHH (a b) : HH a b = Hf (ub' a) (ub' b) - ∑ A ∈ range 6, NZ A / ep * (RT A a b - 2 * dot (vF A a) (vl (ub' b)))
      - 1 / kU * (dot (vF 6 a) (vF 6 b) - 2 * wip (om 0).1 (vF 6 a) (vl (ub' b))) + ∑ q ∈ range nF, dot (fh q) (vl (ub' a)) * dot (dd q) (vl (ub' b)) := by
    have t0 (i j) (h : j ≤ i) : TH i j = Hf (LL i) (LL j) := by
      rw [TH, if_pos h, LL, LL, bsum']; /-> ⊢ ∑ s ∈ range (ln i), pc (lo i + s) * ∑ t ∈ range (ln j), pc (lo j + t) * pH (lo i + s) (lo j + t) = ∑ i_1 ∈ range (ln i), pc (lo i + i_1) * ∑ j_1 ∈ range (ln j), pc (lo j + j_1) * (Hf (gh (lo i + i_1))) (gh (lo j + j_1)) -/ simp only [Hf_eq, pH, gh_kin, gh_dot, gh_Vn, pU_eq, pUU_eq]
    have t1 (i j) : TH (max i j) (min i j) = Hf (LL i) (LL j) := by
      rw [t0 _ _ min_le_max]; rcases le_total i j with h | h <;> simp only [h, max_eq_left, max_eq_right, min_eq_left, min_eq_right]
      --> h : i ≤ j  ⊢ (Hf (LL j)) (LL i) = (Hf (LL i)) (LL j)
      simp only [Hf_eq, UU, kin_ps.cm (LL j), dot_cm (vl (LL j)), wip_cm _ (vl (LL j))]
    have t2 (A i j) (h : j ≤ i) : TR A i j = tw i j * RF A (eo i) (eo j) := by
      rw [eo_eq, eo_eq, bsum']; simp only [if_pos h, RF, gh_rad (fun r => r ^ 1) _ (ker_p1 _ 1), (avg_mom (sG_pos _ _) _).1, TR, pR, sd2_eq]; rfl
    have t3 (i j) : TU i j = wip (om 0).1 (eo i) (eo j) := by rw [eo_eq, eo_eq, bsum']; /-> ⊢ TU i j = ∑ i_1 ∈ range (ln i), pc (lo i + i_1) * ∑ j_1 ∈ range (ln j), pc (lo j + j_1) * ((wip (om 0).val) (vl (gh (lo i + i_1)))) (vl (gh (lo j + j_1))) -/ simp only [TU, pU_eq]
    have t4 (A) : ∑ i ∈ range nV, vf A a i * VR A b i = RT A a b - 2 * dot (vF A a) (vl (ub' b)) := by
      rw [vF, RT, lsum, mul_sum, ← sum_sub_distrib]
      --> ⊢ ∑ i ∈ range nV, vf A a i * VR A b i = ∑ x ∈ range nV, (vf A a x * ∑ j ∈ range (x + 1), vf A b j * (tw x j * ((RF A) (eo x)) (eo j)) - 2 * (vf A a x * (dot (eo x)) (vl (ub' b))))
      exact rcongr fun i hi => by rw [VR, rcongr (n := i + 1) fun j h => congrArg (vf A b j * ·) (t2 A i j (by omega)), eUD, dd_lo hi]; /-> i : ℕ;  hi : i < nV  ⊢ vf A a i * (∑ i_1 ∈ range (i + 1), vf A b i_1 * (tw i i_1 * ((RF A) (eo i)) (eo i_1)) - 2 * (dot (eo i)) (vl (ub' b))) = vf A a i * ∑ j ∈ range (i + 1), vf A b j * (tw i j * ((RF A) (eo i)) (eo j)) - 2 * (vf A a i * (dot (eo i)) (vl (ub' b))) -/ ring
    have t5 : ∑ i ∈ range nV, vf 6 a i * VU b i = dot (vF 6 a) (vF 6 b) - 2 * wip (om 0).1 (vF 6 a) (vl (ub' b)) := by
      rw [vF, lsum, lsum, mul_sum, ← sum_sub_distrib, ← eV 6 b]
      --> ⊢ ∑ i ∈ range nV, vf 6 a i * VU b i = ∑ x ∈ range nV, (vf 6 a x * (dot (eo x)) (∑ i ∈ range nV, vf 6 b i • dd i) - 2 * (vf 6 a x * ((wip (om 0).val) (eo x)) (vl (ub' b))))
      exact rcongr fun i hi => by simp only [VU, t3, DS_eq, dd_lo hi, vl_ub, rsum]; /-> i : ℕ;  hi : i < nV  ⊢ vf 6 a i * (∑ x ∈ range nV, vf 6 b x * (dot (eo i)) (dd x) - 2 * ∑ x ∈ range nU, uc b x * ((wip (om 0).val) (eo i)) (eo x)) = vf 6 a i * ∑ x ∈ range nV, vf 6 b x * (dot (eo i)) (dd x) - 2 * (vf 6 a i * ∑ x ∈ range nU, uc b x * ((wip (om 0).val) (eo i)) (eo x)) -/ ring
    simp only [HH, t4, t5, eUF, eUD, UH, t1]
    rw [← bsum']; rfl
  have eJY (v a) : JY v a = dot (jf v) (vl (ub' a)) := by simp only [JY, eUD]; /-> ⊢ (∑ x ∈ range (jl v), JC v x * (dot (dd x)) (vl (ub' a)) + if v < nX + nF then 0 else (dot (dd (di (v - (nX + nF))))) (vl (ub' a))) = (dot (jf v)) (vl (ub' a)) -/ exact (jf_ap (dot.flip _) v).symm
  have eJG (v w) : JG v w = GF 0 nX (jf v) (jf w) := by
    have t0 (i j) (h : j ≤ i) : DB0 i j = BF 0 (dd i) (dd j) := by
      rw [DB0, if_pos h, BF, Bf, LinearMap.add_apply, LinearMap.add_apply, DS_eq]; congr 1
      --> ⊢ ∑ s ∈ range (dn i), dc i s * ∑ t ∈ range (dn j), dc j t * dB (ds i s + ds j t) (dd2 i s j t) = ((∑ k ∈ range (bn 0 0), bc 0 k • gk (bb 0 k)) (dd i)) (dd j)
      rw [dd_eq, dd_eq, bsum']; /-> ⊢ … = ∑ i_1 ∈ range (dn i), dc i i_1 * ∑ j_1 ∈ range (dn j), dc j j_1 * (… (G (ds i i_1) (pt (dx i i_1)))) (G (ds j j_1) (pt (dx j j_1))) -/ simp only [LinearMap.sum_apply, LinearMap.smul_apply, gk_G (bb_pos _ _) (ds_pos _ _) (ds_pos _ _), dB, dd2, sq3_pt, fnn_eq, smul_eq_mul]
    have t1 (i j) : DB i j = BF 0 (dd i) (dd j) := by
      rw [DB, t0 _ _ min_le_max]; rcases le_total i j with h | h <;> simp only [h, max_eq_left, max_eq_right, min_eq_left, min_eq_right]
      --> h : i ≤ j  ⊢ ((BF 0) (dd j)) (dd i) = ((BF 0) (dd i)) (dd j)
      exact BF_cm _ _ _
    have t2 (j) : JB w j = BF 0 (dd j) (jf w) := by simp only [JB, t1, jf_ap]
    simp only [JG, t2, eJY, GF_eq]; congr 1; /-> ⊢ (∑ x ∈ range (jl v), JC v x * ((BF 0) (dd x)) (jf w) + if v < nX + nF then 0 else ((BF 0) (dd (di (v - (nX + nF))))) (jf w)) = ((BF 0) (jf v)) (jf w) -/ exact (jf_ap ((BF 0).flip _) v).symm
  have j1 (a) (h : a < nX) : jf a = (-(ka + mu)) • vl (ub' a) + (vF 6 a - ∑ A ∈ range 6, NZ A • vF A a) + (1 / 2 : ℝ) • (∑ q ∈ range nF, UD a q • fh q + ∑ q ∈ range nF, UF a q • dd q) := by
    simp only [jf, jl, JC, JD, h, show a < nX + nF by omega, if_true, add_zero, add_smul, sub_smul, mul_smul, ite_smul, zero_smul, sum_add_distrib, ← smul_sum,
      lt_sum VM, lt_sum (UV.trans VM), lt_sum (AU.trans (UV.trans VM)), sum_sub_distrib, sum_smul, eU, eV]
    --> ⊢ -(ka + mu) • vl (ub' a) + (vF 6 a - ∑ x ∈ range nV, ∑ x_1 ∈ range 6, NZ x_1 • vf x_1 a x • dd x) + (1 / 2) • (∑ x ∈ range nM, ∑ x_1 ∈ range nF, UD a x_1 • FH x_1 x • dd x + ∑ i ∈ range nF, UF a i • dd i) = …
    rw [sum_comm, sum_comm (s := range nM)]; /-> ⊢ -(ka + mu) • vl (ub' a) + (vF 6 a - ∑ y ∈ range 6, ∑ x ∈ range nV, NZ y • vf y a x • dd x) + (1 / 2) • (∑ y ∈ range nF, ∑ x ∈ range nM, UD a y • FH y x • dd x + ∑ i ∈ range nF, UF a i • dd i) = … -/ simp only [← smul_sum, eV, fh]
  have j2 (q) (h : q < nF) : jf (nX + q) = fh q - ∑ p ∈ range nF, La q p • dd p := by
    simp only [jf, jl, JC, JD, Nat.add_lt_add_iff_left, h, show ¬nX + q < nX by omega, if_true, if_false, add_zero, Nat.add_sub_cancel_left, sub_smul, ite_smul, zero_smul, sum_sub_distrib, lt_sum (AU.trans (UV.trans VM)), fh]
  have j3 (v) : jf (nX + nF + v) = gv v := by
    simp only [jf, jl, JC, show ¬nX + nF + v < nX + nF by omega, if_false, Nat.add_sub_cancel_left, neg_smul, sum_neg_distrib, gv, xv]; /-> ⊢ -∑ x ∈ range nA, Xi v x • dd x + dd (di v) = dd (di v) - ∑ p ∈ range nA, Xi v p • dd p -/ abel
  obtain ⟨y, y1, y2, y3⟩ : ∃ y : ℕ → ℝ, (∀ a < nX, y a = x a) ∧ (∀ q < nF, y (nX + q) = dot (dd q) (vl r) / 2) ∧ ∀ v, y (nX + nF + v) = z v :=
    ⟨fun v => if v < nX then x v else if v < nX + nF then dot (dd (v - nX)) (vl r) / 2 else z (v - (nX + nF)), fun a h => if_pos h, fun q h => by simp [h], fun v => by simp [show ¬nX + nF + v < nX by omega]⟩
  have p1 := hp y
  --> ⊢ (long)
  simp only [mul_sub, sub_mul, sum_sub_distrib] at p1
  --> ⊢ (long)
  rw [tri_q nJ y JG (fun v w => GF 0 nX (jf v) (jf w)) (fun _ _ => GF_cm _ _ _ _) fun _ _ _ _ => eJG _ _] at p1
  --> p1 : 0 ≤ … - ∑ i ∈ range nJ, ∑ j ∈ range nJ, y i * y j * ((GF 0 nX) (jf i)) (jf j)  ⊢ (long)
  simp only [mul_left_comm (y _) cR, mul_assoc cR, ← mul_sum _ _ cR] at p1
  --> p1 : 0 ≤ cR * ∑ i ∈ range nJ, ∑ i_1 ∈ range nJ, y i * JQ i i_1 * y i_1 - …  ⊢ (long)
  have p2 := df (∑ v ∈ range nJ, y v • jf v) cR
  --> p2 : 2 * cR * (dot (∑ v ∈ range nJ, y v • jf v)) (vl r) ≤ cR ^ 2 * ((Af ka) r) r + ((GF 0 nX) (∑ v ∈ range nJ, y v • jf v)) (∑ v ∈ range nJ, y v • jf v)
  --> ⊢ (long)
  rw [bsum, lsum] at p2; simp only [smul_eq_mul] at p2
  --> p2 : 2 * cR * ∑ i ∈ range nJ, y i * (dot (jf i)) (vl r) ≤ cR ^ 2 * ((Af ka) r) r + ∑ x ∈ range nJ, ∑ x_1 ∈ range nJ, y x * y x_1 * ((GF 0 nX) (jf x)) (jf x_1)
  --> ⊢ (long)
  have p2' := df (-∑ v ∈ range nJ, y v • jf v) cR
  --> p2' : 2 * cR * (dot (-∑ v ∈ range nJ, y v • jf v)) (vl r) ≤ cR ^ 2 * ((Af ka) r) r + ((GF 0 nX) (-∑ v ∈ range nJ, y v • jf v)) (-∑ v ∈ range nJ, y v • jf v)
  --> ⊢ (long)
  simp only [map_neg, LinearMap.neg_apply, neg_neg] at p2'
  --> p2' : 2 * cR * -(dot (∑ v ∈ range nJ, y v • jf v)) (vl r) ≤ cR ^ 2 * ((Af ka) r) r + ((GF 0 nX) (∑ v ∈ range nJ, y v • jf v)) (∑ v ∈ range nJ, y v • jf v)
  --> ⊢ (long)
  rw [bsum, lsum] at p2'; simp only [smul_eq_mul] at p2'
  --> p2' : 2 * cR * -∑ i ∈ range nJ, y i * (dot (jf i)) (vl r) ≤ cR ^ 2 * ((Af ka) r) r + ∑ x ∈ range nJ, ∑ x_1 ∈ range nJ, y x * y x_1 * ((GF 0 nX) (jf x)) (jf x_1)
  --> ⊢ (long)
  have p3 : 0 ≤ cR * Af ka r r + 2 * ∑ v ∈ range nJ, y v * dot (jf v) (vl r) + ∑ v ∈ range nJ, ∑ w ∈ range nJ, y v * JQ v w * y w := nonneg_of_mul_nonneg_right (by linarith) c0
  clear p1 p2 p2' hp df
  obtain ⟨u, hu⟩ : ∃ u, ∑ a ∈ range nX, x a • ub' a = u := ⟨_, rfl⟩
  have hv : ∑ a ∈ range nX, x a • vl (ub' a) = vl u := by simp only [← hu, map_sum, map_smul]
  obtain ⟨f, hf⟩ : ∃ f : ℕ → O, ∀ A, ∑ a ∈ range nX, x a • vF A a = f A := ⟨_, fun _ => rfl⟩
  have sw (s : Finset ℕ) (c : ℕ → ℝ) (g : ℕ → ℕ → ℝ) : ∑ a ∈ range nX, x a * ∑ q ∈ s, c q * g a q = ∑ q ∈ s, c q * ∑ a ∈ range nX, x a * g a q := by
    simp only [mul_sum]; rw [sum_comm]; /-> ⊢ ∑ y ∈ s, ∑ x_1 ∈ range nX, x x_1 * (c y * g x_1 y) = ∑ x_1 ∈ s, ∑ i ∈ range nX, c x_1 * (x i * g i x_1) -/ simp only [mul_left_comm]
  have l1 : ∑ a ∈ range nX, y a * dot (jf a) (vl r) = -(ka + mu) * dot (vl u) (vl r) + (dot (f 6) (vl r) - ∑ A ∈ range 6, NZ A * dot (f A) (vl r))
      + 1 / 2 * (∑ q ∈ range nF, dot (fh q) (vl r) * dot (dd q) (vl u) + ∑ q ∈ range nF, dot (dd q) (vl r) * dot (fh q) (vl u)) := by
    simp only [← hv, ← hf, lsum, rsum, ← sw]
    --> ⊢ … = -(ka + mu) * ∑ i ∈ range nX, x i * (dot (vl (ub' i))) (vl r) + (∑ i ∈ range nX, x i * (dot (vF 6 i)) (vl r) - ∑ a ∈ range nX, x a * ∑ q ∈ range 6, NZ q * (dot (vF q a)) (vl r)) + 1 / 2 * (∑ a ∈ range nX, x a * ∑ q ∈ range nF, (dot (fh q)) (vl r) * (dot (dd q)) (vl (ub' a)) + ∑ a ∈ range nX, x a * ∑ q ∈ range nF, (dot (dd q)) (vl r) * (dot (fh q)) (vl (ub' a)))
    simp only [← sum_add_distrib (s := range nX), ← sum_sub_distrib (s := range nX), mul_sum (range nX)]
    --> ⊢ … = ∑ x_1 ∈ range nX, (-(ka + mu) * (x x_1 * (dot (vl (ub' x_1))) (vl r)) + (x x_1 * (dot (vF 6 x_1)) (vl r) - x x_1 * ∑ q ∈ range 6, NZ q * (dot (vF q x_1)) (vl r)) + 1 / 2 * (x x_1 * ∑ q ∈ range nF, (dot (fh q)) (vl r) * (dot (dd q)) (vl (ub' x_1)) + x x_1 * ∑ q ∈ range nF, (dot (dd q)) (vl r) * (dot (fh q)) (vl (ub' x_1))))
    refine rcongr fun a ha => ?_
    --> a : ℕ;  ha : a < nX
    --> ⊢ y a * (dot (jf a)) (vl r) = -(ka + mu) * (x a * (dot (vl (ub' a))) (vl r)) + (x a * (dot (vF 6 a)) (vl r) - x a * ∑ q ∈ range 6, NZ q * (dot (vF q a)) (vl r)) + 1 / 2 * (x a * ∑ q ∈ range nF, (dot (fh q)) (vl r) * (dot (dd q)) (vl (ub' a)) + x a * ∑ q ∈ range nF, (dot (dd q)) (vl r) * (dot (fh q)) (vl (ub' a)))
    simp only [y1 a ha, j1 a ha, LinearMap.map_add₂, LinearMap.map_sub₂, LinearMap.map_smul₂, lsum, eUD, eUF, smul_eq_mul, mul_comm (dot _ (vl (ub' a)))]; /-> ⊢ x a * (-(ka + mu) * (dot (vl (ub' a))) (vl r) + ((dot (vF 6 a)) (vl r) - ∑ i ∈ range 6, NZ i * (dot (vF i a)) (vl r)) + 1 / 2 * (∑ x ∈ range nF, (dot (fh x)) (vl r) * (dot (dd x)) (vl (ub' a)) + ∑ x ∈ range nF, (dot (dd x)) (vl r) * (dot (fh x)) (vl (ub' a)))) = … + (x a * (dot (vF 6 a)) (vl r) - x a * ∑ i ∈ range 6, NZ i * (dot (vF i a)) (vl r)) + … -/ ring
  have l2 : 2 * ∑ q ∈ range nF, y (nX + q) * dot (jf (nX + q)) (vl r) + ∑ q ∈ range nF, ∑ w ∈ range nJ, y (nX + q) * JQ (nX + q) w * y w = ∑ q ∈ range nF, dot (fh q) (vl r) * dot (dd q) (vl r) := by
    rw [mul_sum, ← sum_add_distrib]; refine rcongr fun q hq => ?_
    --> q : ℕ;  hq : q < nF  ⊢ 2 * (y (nX + q) * (dot (jf (nX + q))) (vl r)) + … = …
    rw [nJ, sum_range_add, sum_range_add, sum_eq_zero (s := range nX) fun w hw => by simp [JQ, hq, mem_range.1 hw], sum_eq_zero (s := range nZ) fun w _ => by simp [JQ, hq],
      rcongr (g := fun p => dot (dd q) (vl r) * (La q p * dot (dd p) (vl r))) fun p h => by simp [JQ, hq, h, y2]; ring, ← mul_sum, j2 q hq, y2 q hq, LinearMap.map_sub₂, lsum]; /-> ⊢ 2 * ((dot (dd q)) (vl r) / 2 * ((dot (fh q)) (vl r) - ∑ i ∈ range nF, La q i * (dot (dd i)) (vl r))) + (0 + (dot (dd q)) (vl r) * ∑ i ∈ range nF, La q i * (dot (dd i)) (vl r) + 0) = … -/ ring
  have l3 (v) : ∑ w ∈ range nJ, z v * JQ (nX + nF + v) w * y w = 2 * (z v * dot (gv v) (vl u)) + ∑ w ∈ range nZ, NN v w * (z v * z w) := by
    have n (v) : ¬nX + nF + v < nX := by omega
    rw [nJ, sum_range_add, sum_range_add, sum_eq_zero (s := range nF) fun w hw => by simp [JQ, n, mem_range.1 hw], add_zero, ← hv, rsum, mul_sum, mul_sum]; congr 1
    --> ⊢ ∑ x ∈ range nX, z v * JQ (nX + nF + v) x * y x = ∑ i ∈ range nX, 2 * (z v * (x i * (dot (gv v)) (vl (ub' i))))
    · exact rcongr fun a h => by simp [JQ, n, h, eJY, j3, y1]; /-> a : ℕ;  h : a < nX  ⊢ z v * (2 * (dot (gv v)) (vl (ub' a))) * x a = 2 * (z v * (x a * (dot (gv v)) (vl (ub' a)))) -/ ring
    --> ⊢ ∑ x ∈ range nZ, z v * JQ (nX + nF + v) (nX + nF + x) * y (nX + nF + x) = ∑ w ∈ range nZ, NN v w * (z v * z w)
    · exact rcongr fun a h => by simp [JQ, n, y3]; /-> a : ℕ;  h : a < nZ  ⊢ z v * NN v a * z a = NN v a * (z v * z a) -/ ring
  have l4 : ∑ a ∈ range nX, ∑ w ∈ range nJ, y a * JQ a w * y w = Hf u u - ∑ A ∈ range 6, NZ A / ep * (RF A (f A) (f A) - 2 * dot (f A) (vl u))
      - 1 / kU * (dot (f 6) (f 6) - 2 * wip (om 0).1 (f 6) (vl u)) + ∑ q ∈ range nF, dot (fh q) (vl u) * dot (dd q) (vl u) := by
    trans ∑ a ∈ range nX, x a * ∑ b ∈ range nX, x b * HH a b
    --> ⊢ ∑ a ∈ range nX, ∑ w ∈ range nJ, y a * JQ a w * y w = ∑ a ∈ range nX, x a * ∑ b ∈ range nX, x b * HH a b
    · refine rcongr fun a ha => ?_
      --> a : ℕ;  ha : a < nX  ⊢ ∑ w ∈ range nJ, y a * JQ a w * y w = x a * ∑ b ∈ range nX, x b * HH a b
      simp only [JQ, ha, if_true, mul_ite, ite_mul, mul_zero, zero_mul, lt_sum (show nX ≤ nJ by rw [nJ]; omega), mul_sum]
      --> ⊢ ∑ i ∈ range nX, y a * HH a i * y i = ∑ i ∈ range nX, x a * (x i * HH a i)
      exact rcongr fun b hb => by rw [y1 a ha, y1 b hb]; /-> b : ℕ;  hb : b < nX  ⊢ x a * HH a b * x b = x a * (x b * HH a b) -/ ring
    --> ⊢ ∑ a ∈ range nX, x a * ∑ b ∈ range nX, x b * HH a b = …
    have s1 (g h : ℕ → ℝ) : ∑ a ∈ range nX, x a * (g a + h a) = ∑ a ∈ range nX, x a * g a + ∑ a ∈ range nX, x a * h a := by simp only [mul_add, sum_add_distrib]
    have s2 (g h : ℕ → ℝ) : ∑ a ∈ range nX, x a * (g a - h a) = ∑ a ∈ range nX, x a * g a - ∑ a ∈ range nX, x a * h a := by simp only [mul_sub, sum_sub_distrib]
    have s3 (c : ℝ) (h : ℕ → ℝ) : ∑ a ∈ range nX, x a * (c * h a) = c * ∑ a ∈ range nX, x a * h a := by simp only [mul_sum, mul_left_comm]
    have s4 : ∑ a ∈ range nX, x a * ∑ b ∈ range nX, x b * ∑ q ∈ range nF, dot (fh q) (vl (ub' a)) * dot (dd q) (vl (ub' b)) = ∑ q ∈ range nF, dot (fh q) (vl u) * dot (dd q) (vl u) := by
      simp only [sw (range nF), ← rsum (dot (dd _)) (range nX), hv]
      --> ⊢ ∑ x_1 ∈ range nX, x x_1 * ∑ x ∈ range nF, (dot (fh x)) (vl (ub' x_1)) * (dot (dd x)) (vl u) = …
      simp only [mul_comm (dot (fh _) _), sw (range nF), ← rsum (dot (fh _)) (range nX), hv]
    simp only [eHH, s1, s2, s3 2, s3 (1 / kU), sw (range 6), s4, RT_sum]
    simp only [← bsum', hu, hv, hf]
  have sp (g : ℕ → ℝ) : ∑ v ∈ range nJ, g v = ∑ v ∈ range nX, g v + ∑ v ∈ range nF, g (nX + v) + ∑ v ∈ range nZ, g (nX + nF + v) := by rw [nJ, sum_range_add, sum_range_add]
  rw [sp, sp, l1, l4] at p3
  simp only [y3, j3, l3, sum_add_distrib, ← mul_sum _ _ (2 : ℝ), mul_comm (dot (dd _) (vl r))] at p3
  have v1 (A) : 2 * (NZ A * wip (fun x => 1 / ‖x - nuc A‖) (vl u) (vl r)) ≤ 2 * (NZ A * dot (f A) (vl r)) + ep * (NZ A * wip (fun x => 1 / ‖x - nuc A‖) (vl r) (vl r)) + 1 / ep * (NZ A * wip (fun x => 1 / ‖x - nuc A‖) (vl u) (vl u))
      + NZ A / ep * (RF A (f A) (f A) - 2 * dot (f A) (vl u)) := by
    have k (g : O) : 0 ≤ wip (fun x => 1 / ‖x - nuc A‖) g g - 2 * dot (f A) g + RF A (f A) (f A) := by
      refine le_of_le_of_eq (integral_nonneg_of_ae ((Measure.ae_ne volume (nuc A)).mono fun p hp => ?_)) ((((ker_c1 _).hi g g).sub ((dot_hi (f A) g).cmul 2)).add ((ker_p1 (nuc A) 1).hi (f A) (f A))).2
      --> p : Space;  hp : p ≠ nuc A
      --> ⊢ 0 p ≤ 1 / ‖p - nuc A‖ * (g.val p * g.val p) - 2 * ((f A).val p * g.val p) + ‖p - nuc A‖ ^ 1 * ((f A).val p * (f A).val p)
      have h0 := norm_pos_iff.2 (sub_ne_zero.2 hp)
      --> h0 : 0 < ‖p - nuc A‖
      exact (div_nonneg (sq_nonneg (g.1 p - ‖p - nuc A‖ * (f A).1 p)) h0.le).trans_eq (by field_simp; /-> ⊢ (g.val p - ‖p - nuc A‖ * (f A).val p) ^ 2 = g.val p * (g.val p - ‖p - nuc A‖ * (f A).val p * 2) + ‖p - nuc A‖ ^ 2 * (f A).val p ^ 2 -/ ring)
    have := mul_nonneg (div_pos (NZ_pos A) e0).le (k (vl u - ep • vl r))
    --> this : 0 ≤ NZ A / ep * (((wip fun x => 1 / ‖x - nuc A‖) (vl u - ep • vl r)) (vl u - ep • vl r) - 2 * (dot (f A)) (vl u - ep • vl r) + ((RF A) (f A)) (f A))
    simp only [map_sub, map_smul, LinearMap.sub_apply, LinearMap.smul_apply, smul_eq_mul, wip_cm _ (vl r) (vl u)] at this
    --> this : 0 ≤ NZ A / ep * (((wip fun x => 1 / ‖x - nuc A‖) (vl u)) (vl u) - ep * ((wip fun x => 1 / ‖x - nuc A‖) (vl u)) (vl r) - ep * (((wip fun x => 1 / ‖x - nuc A‖) (vl u)) (vl r) - ep * ((wip fun x => 1 / ‖x - nuc A‖) (vl r)) (vl r)) - 2 * ((dot (f A)) (vl u) - ep * (dot (f A)) (vl r)) + ((RF A) (f A)) (f A))
    exact sub_nonneg.1 (this.trans_eq (by field_simp; ring))
  have v2 := sum_le_sum fun A (_ : A ∈ range 6) => v1 A
  --> v2 : ∑ i ∈ range 6, 2 * (NZ i * ((wip fun x => 1 / ‖x - nuc i‖) (vl u)) (vl r)) ≤ ∑ i ∈ range 6, (2 * (NZ i * (dot (f i)) (vl r)) + ep * (NZ i * ((wip fun x => 1 / ‖x - nuc i‖) (vl r)) (vl r)) + 1 / ep * (NZ i * ((wip fun x => 1 / ‖x - nuc i‖) (vl u)) (vl u)) + NZ i / ep * (((RF i) (f i)) (f i) - 2 * (dot (f i)) (vl u)))
  --> ⊢ (long)
  simp only [sum_add_distrib, ← mul_sum, ← Vn_sum] at v2
  --> v2 : 2 * ((wip Vn) (vl u)) (vl r) ≤ 2 * ∑ i ∈ range 6, NZ i * (dot (f i)) (vl r) + ep * ((wip Vn) (vl r)) (vl r) + 1 / ep * ((wip Vn) (vl u)) (vl u) + ∑ x ∈ range 6, NZ x / ep * (((RF x) (f x)) (f x) - 2 * (dot (f x)) (vl u))
  --> ⊢ (long)
  have v3 : 0 ≤ 1 / kU * (UU (vl u) (vl u) + dot (f 6) (f 6) - 2 * wip (om 0).1 (f 6) (vl u)) + 2 * (wip (om 0).1 (vl u) (vl r) - dot (f 6) (vl r)) + kU * dot (vl r) (vl r) :=
    (((((((dbm _).ker.hi (vl u) (vl u)).add (dot_hi _ _)).sub (((dbm _).ker.hi _ _).cmul 2)).cmul _).add ((((dbm _).ker.hi _ _).sub (dot_hi _ _)).cmul 2)).add ((dot_hi _ _).cmul kU)).nn fun p =>
      (div_nonneg (sq_nonneg ((om 0).1 p * (vl u).1 p - (f 6).1 p + kU * (vl r).1 p)) k0.le).trans_eq (by rw [mul_ap]; field_simp; /-> p : Space  ⊢ ((om 0).val p * (vl u).val p - (f 6).val p + kU * (vl r).val p) ^ 2 = (om 0).val p ^ 2 * (vl u).val p ^ 2 + (f 6).val p ^ 2 - (om 0).val p * (vl u).val p * (f 6).val p * 2 + ((om 0).val p * (vl u).val p - (f 6).val p) * kU * (vl r).val p * 2 + kU ^ 2 * (vl r).val p ^ 2 -/ ring)
  have a2 : Af ka u r = 0 := by rw [← hu, lsum]; /-> ⊢ ∑ i ∈ range nX, x i * ((Af ka) (ub' i)) r = 0 -/ exact sum_eq_zero fun a ha => by rw [o a (mem_range.1 ha), mul_zero]
  rw [Hf_eq] at p3
  rw [Af_eq] at a2 cr p3
  --> cr : … ≤ (1 - cR) * ((kin r) r + ka * (dot (vl r)) (vl r))
  --> a2 : (kin u) r + ka * (dot (vl u)) (vl r) = 0  ⊢ (long)
  simp only [hu, map_add, LinearMap.add_apply, kin_ps.cm r u, wip_cm _ (vl r) (vl u), dot_cm (vl r) (vl u), mul_add, add_mul, sum_add_distrib]
  linarith

end LB
end
end

section
open MeasureTheory Real Finset Filter Topology Numerics
noncomputable section
namespace LB

attribute [local irreducible] ip
lemma ker_fw : Ker2 fw := Ker.sum _ fun k _ => (ker_gk (wb_pos k)).cmul _
lemma kernel_ok (F : Facts) (r : ℝ) (hr : 0 < r) : 0 < poly ra r ∧ fw r + 1 / poly ra r ≤ 1 / r := by
  obtain ⟨-, ⟨h1, h2, h3⟩, -⟩ := F
  --> h1 : ∀ i < nG, fw (gr i) * (1 / fq (gr i) + gr (i + 1)) ≤ 1
  --> h2 : fw (gr nG) * (1 / fq (gr nG) + gr nG) ≤ 1
  --> h3 : ∀ k < nW, wb k ≤ 2 * gr nG * (1 / fq (gr nG) + gr nG)
  have a0 (j) : 0 < ra j := by unfold ra; /-> ⊢ 0 < if j = 0 then 1 else rexp (rl j) -/ positivity
  have a1 := a0 1; have a2 := a0 2; have a3 := a0 3; have a4 := a0 4; have a5 := a0 5
  --> a1 : 0 < ra 1;  a2 : 0 < ra 2;  a3 : 0 < ra 3;  a4 : 0 < ra 4;  a5 : 0 < ra 5
  have q0 {r : ℝ} (h : 0 ≤ r) : 0 < fq r := by unfold fq; /-> ⊢ 0 < ra 1 + r * (ra 2 + r * (ra 3 + r * (ra 4 + r * ra 5))) -/ positivity
  have g0 (i) : 0 ≤ gr i := sq_nonneg _
  have qm (i) (h : gr i ≤ r) : 1 / fq r ≤ 1 / fq (gr i) := one_div_le_one_div_of_le (q0 (g0 i)) (by have := g0 i; unfold fq; /-> i : ℕ;  h : gr i ≤ r;  this : 0 ≤ gr i  ⊢ ra 1 + gr i * (ra 2 + gr i * (ra 3 + gr i * (ra 4 + gr i * ra 5))) ≤ ra 1 + r * (ra 2 + r * (ra 3 + r * (ra 4 + r * ra 5))) -/ gcongr)
  have c0 (k) : 0 < wc k := exp_pos _
  have w0 (r) : 0 ≤ fw r := sum_nonneg fun k _ => (mul_pos (c0 k) (nn_pos (wb_pos k) _)).le
  have qr := q0 hr.le
  --> qr : 0 < fq r
  have key : fw r * (1 / fq r + r) ≤ 1 := by
    rcases ivt gr nG (r := r) (by simpa [gr] using hr.le) with h | ⟨i, hi, a, b⟩
    --> h : gr nG ≤ r
    · refine le_trans ?_ h2
      --> ⊢ fw r * (1 / fq r + r) ≤ fw (gr nG) * (1 / fq (gr nG) + gr nG)
      simp only [fw, sum_mul, mul_assoc, fnn_eq]
      --> ⊢ ∑ x ∈ range nW, wc x * (nn (wb x) (r ^ 2) * (1 / fq r + r)) ≤ ∑ x ∈ range nW, wc x * (nn (wb x) (gr nG ^ 2) * (1 / fq (gr nG) + gr nG))
      refine sum_le_sum fun k hk => mul_le_mul_of_nonneg_left ?_ (c0 k).le
      --> k : ℕ;  hk : k ∈ range nW
      --> ⊢ nn (wb k) (r ^ 2) * (1 / fq r + r) ≤ nn (wb k) (gr nG ^ 2) * (1 / fq (gr nG) + gr nG)
      have b0 := wb_pos k; have R0 := g0 nG; have Q0 := q0 R0; have hb := h3 k (mem_range.1 hk); have hq := qm _ h
      --> b0 : 0 < wb k;  R0 : 0 ≤ gr nG;  Q0 : 0 < fq (gr nG)
      --> hb : wb k ≤ 2 * gr nG * (1 / fq (gr nG) + gr nG);  hq : 1 / fq r ≤ 1 / fq (gr nG)
      rw [show nn (wb k) (gr nG ^ 2) = nn (wb k) (r ^ 2) * exp ((r ^ 2 - gr nG ^ 2) / wb k) by rw [nn_0, nn_0 _ (r ^ 2), mul_assoc, ← exp_add]; congr 2; ring, mul_assoc]
      --> ⊢ nn (wb k) (r ^ 2) * (1 / fq r + r) ≤ nn (wb k) (r ^ 2) * (rexp ((r ^ 2 - gr nG ^ 2) / wb k) * (1 / fq (gr nG) + gr nG))
      refine mul_le_mul_of_nonneg_left (le_trans ?_ (mul_le_mul_of_nonneg_right (add_one_le_exp _) (by positivity))) (nn_pos b0 _).le
      --> ⊢ 1 / fq r + r ≤ ((r ^ 2 - gr nG ^ 2) / wb k + 1) * (1 / fq (gr nG) + gr nG)
      have A0 : 0 < 1 / fq (gr nG) + gr nG := by positivity
      have : r - gr nG ≤ (r ^ 2 - gr nG ^ 2) / wb k * (1 / fq (gr nG) + gr nG) := by
        rw [div_mul_eq_mul_div, le_div_iff₀ b0]; /-> ⊢ (r - gr nG) * wb k ≤ (r ^ 2 - gr nG ^ 2) * (1 / fq (gr nG) + gr nG) -/ nlinarith [mul_le_mul_of_nonneg_left hb (sub_nonneg.2 h), mul_nonneg A0.le (sq_nonneg (r - gr nG))]
      linarith
    --> i : ℕ;  hi : i < nG;  a : gr i ≤ r;  b : r ≤ gr (i + 1)
    · exact le_trans (mul_le_mul (sum_le_sum fun k _ => mul_le_mul_of_nonneg_left (nn_anti (wb_pos k) (pow_le_pow_left₀ (g0 i) a 2)) (c0 k).le) (add_le_add (qm i a) b) (by positivity) (w0 _)) (h1 i hi)
  rw [show poly ra r = r * (1 + r * fq r) by simp only [poly, sum_range_succ, sum_range_zero, fq, show ra 0 = 1 from if_pos rfl]; /-> ⊢ 0 + 1 * r ^ (0 + 1) + ra 1 * r ^ (1 + 1) + ra 2 * r ^ (2 + 1) + ra 3 * r ^ (3 + 1) + ra 4 * r ^ (4 + 1) + ra 5 * r ^ (5 + 1) = r * (1 + r * (ra 1 + r * (ra 2 + r * (ra 3 + r * (ra 4 + r * ra 5))))) -/ ring]
  --> ⊢ 0 < r * (1 + r * fq r) ∧ fw r + 1 / (r * (1 + r * fq r)) ≤ 1 / r
  refine ⟨by positivity, le_sub_iff_add_le.1 (((le_div_iff₀ (by positivity)).2 key).trans_eq ?_)⟩
  --> ⊢ 1 / (1 / fq r + r) = 1 / r - 1 / (r * (1 + r * fq r))
  field_simp; /-> ⊢ fq r * r = 1 + fq r * r - 1 -/ ring

lemma node_psd (x : Fin 12 → Space) (a : ℝ) (q : ℕ → ℝ) : 0 ≤ (∑ i, ∑ j, fw ‖x i - x j‖) * (a * a) + 2 * ∑ m ∈ range nN, (∑ i, (om m).1 (x i)) * a * q m + ∑ m ∈ range nN, ∑ l ∈ range nN, NG m l * (q m * q l) := by
  have p1 (k) : 0 < wb k / 2 := half_pos (wb_pos k)
  have p2 (k m s) : 0 < wb k / 2 + exp (ng m s) := add_pos (p1 k) (exp_pos _)
  let B : (ℕ → O) →ₗ[ℝ] (ℕ → O) →ₗ[ℝ] ℝ := ∑ k ∈ range nW, wc k • dot.compl₁₂ (LinearMap.proj k) (LinearMap.proj k)
  have eB (f g) : B f g = ∑ k ∈ range nW, wc k * dot (f k) (g k) := by simp [B]
  have ps : PS B := ⟨fun f g => by simp only [eB, dot_cm], fun f => by rw [eB]; /-> f : ℕ → O  ⊢ 0 ≤ ∑ k ∈ range nW, wc k * (dot (f k)) (f k) -/ exact sum_nonneg fun k _ => mul_nonneg (exp_pos _).le (dot_nn _)⟩
  clear_value B
  let u (y : Space) (k : ℕ) : O := G (wb k / 2) y
  let v (m k : ℕ) : O := ∑ s ∈ range (nl m), (dl (nk m s) k * nc m s) • G (wb k / 2 + exp (ng m s)) (pt (nx m s))
  have e1 (y z) : fw ‖y - z‖ = B (u y) (u z) := by simp only [eB, u, G_dot (p1 _) (p1 _), add_halves, fw, fnn_eq]
  have e2 (m l) : NG m l = B (v m) (v l) := by simp only [eB, v, bsum', G_dot (p2 _ _ _) (p2 _ _ _), NG, fnn_eq, sq3_pt]
  have e3 (m y) : (om m).1 y = B (u y) (v m) := by
    simp only [eB, u, v, rsum, G_dot (p1 _) (p2 _ _ _), ← add_assoc, add_halves, om, dsum, d_smul, G_ap (ns_pos _ _), mul_sum]
    --> ⊢ ∑ i ∈ range (nl m), nw m i * nn (ns m i) (‖y - pt (nx m i)‖ ^ 2) = ∑ x ∈ range nW, ∑ i ∈ range (nl m), wc x * (dl (nk m i) x * nc m i * nn (wb x + rexp (ng m i)) (‖y - pt (nx m i)‖ ^ 2))
    rw [sum_comm]; /-> ⊢ … = ∑ y_1 ∈ range (nl m), ∑ x ∈ range nW, wc x * (dl (nk m y_1) x * nc m y_1 * nn (wb x + rexp (ng m y_1)) (‖y - pt (nx m y_1)‖ ^ 2)) -/ exact rcongr fun s _ => by simp [dl, nw, ns, mul_assoc]
  clear_value u v
  have := ps.nn (a • ∑ i, u (x i) + ∑ m ∈ range nN, q m • v m)
  --> this : 0 ≤ (B (a • ∑ i, u (x i) + ∑ m ∈ range nN, q m • v m)) (a • ∑ i, u (x i) + ∑ m ∈ range nN, q m • v m)
  rw [LinearMap.map_add₂, map_add, map_add, ps.cm (∑ m ∈ range nN, _) (a • _), bsum, rsum] at this
  --> this : 0 ≤ (B (a • ∑ i, u (x i))) (a • ∑ i, u (x i)) + ∑ i ∈ range nN, q i * (B (a • ∑ i, u (x i))) (v i) + (∑ i ∈ range nN, q i * (B (a • ∑ i, u (x i))) (v i) + ∑ i ∈ range nN, ∑ j ∈ range nN, (q i * q j) • (B (v i)) (v j))
  simp only [LinearMap.map_smul₂, LinearMap.map_sum₂] at this
  --> this : 0 ≤ a • ∑ i, (B (u (x i))) (a • ∑ i, u (x i)) + ∑ x_1 ∈ range nN, q x_1 * a • ∑ i, (B (u (x i))) (v x_1) + (∑ x_1 ∈ range nN, q x_1 * a • ∑ i, (B (u (x i))) (v x_1) + …)
  simp only [map_smul, map_sum, smul_eq_mul, ← mul_sum _ _ a, ← e1, ← e2, ← e3, mul_comm _ (NG _ _), mul_comm (q _) (a * _), mul_comm a (∑ _, _)] at this
  --> this : 0 ≤ (∑ x_1, (∑ x_2, fw ‖x x_1 - x x_2‖) * a) * a + ∑ x_1 ∈ range nN, q x_1 * ((∑ x_2, (om x_1).val (x x_2)) * a) + (∑ x_1 ∈ range nN, q x_1 * ((∑ x_2, (om x_1).val (x x_2)) * a) + ∑ x ∈ range nN, ∑ x_1 ∈ range nN, NG x x_1 * (q x * q x_1))
  simp only [← sum_mul _ _ a, mul_comm (q _) (_ * a)] at this
  --> this : 0 ≤ (∑ i, ∑ x_1, fw ‖x i - x x_1‖) * a * a + ∑ x_1 ∈ range nN, (∑ x_2, (om x_1).val (x x_2)) * a * q x_1 + (∑ x_1 ∈ range nN, (∑ x_2, (om x_1).val (x x_2)) * a * q x_1 + …)
  linarith

def Ps (s : ℕ) : O2 →ₗ[ℝ] O2 := (1 / 2 : ℝ) • (LinearMap.id + sgn s • sw)
lemma Ps_ap (s f) : Ps s f = (1 / 2 : ℝ) • (f + sgn s • sw f) := rfl
def row (R : ℕ) : O2 := if R < nRs then tens (eo (ri R)) (eo (rj R)) else ∑ v ∈ range nZ, if fr v = R - nRs then zd v • tens (eo (di v)) (eo (di v)) else 0
lemma row_ap (l : O2 →ₗ[ℝ] ℝ) (R) : l (row R) = if R < nRs then l (tens (eo (ri R)) (eo (rj R))) else ∑ v ∈ range nZ, if fr v = R - nRs then zd v * l (tens (eo (di v)) (eo (di v))) else 0 := by
  simp only [row, apply_ite l, map_sum, map_smul, map_zero, smul_eq_mul]
lemma RG_eq (s R T) : RG s R T = k2 (poly ra) (row R) (Ps s (row T)) := by
  have e0 (s D) : frho s D = rho ra s D := by
    have : (if D / s < 0.00001 then 2 / √(π * s) * boys 0 (D / s) else Numerics.erf √(D / s) / √D) = cou s D := rfl
    simp only [frho, rho, mom1, this, ipi, mul_one_div, show ra 0 = 1 from if_pos rfl]; norm_num only; ring
  have e1 (i j k l) : pE4 i j k l = J2 (poly ra) (mul (vl (gh i)) (vl (gh j))) (mul (vl (gh k)) (vl (gh l))) := by
    rw [gh_mul, gh_mul, LinearMap.map_smul₂, map_smul, J2_G (ker_poly _) (sG_pos _ _) (sG_pos _ _), (avg_mom (add_pos (sG_pos _ _) (sG_pos _ _)) _).2, pE4, sd2_eq, mul_assoc, e0]; /-> ⊢ sS i j * (sS k l * rho ra (sG i j + sG k l) (‖sP i j - pt (sX k l)‖ ^ 2)) = sS i j • sS k l • rho ra (sG i j + sG k l) (‖sP i j - sP k l‖ ^ 2) -/ rfl
  have e2 (i j k l) : lE i j k l = J2 (poly ra) (mul (eo i) (eo j)) (mul (eo k) (eo l)) := by
    have a (f : O →ₗ[ℝ] ℝ) (i j) := bsum' (mul.compr₂ f) (range (ln i)) (range (ln j)) (fun s => pc (lo i + s)) (fun s => pc (lo j + s)) (fun s => vl (gh (lo i + s))) fun s => vl (gh (lo j + s))
    --> a : ∀ (f : O →ₗ[ℝ] ℝ) (i j : ℕ), ((mul.compr₂ f) (∑ i_1 ∈ range (ln i), pc (lo i + i_1) • vl (gh (lo i + i_1)))) (∑ j_1 ∈ range (ln j), pc (lo j + j_1) • vl (gh (lo j + j_1))) = ∑ i_1 ∈ range (ln i), pc (lo i + i_1) * ∑ j_1 ∈ range (ln j), pc (lo j + j_1) * ((mul.compr₂ f) (vl (gh (lo i + i_1)))) (vl (gh (lo j + j_1)))
    simp only [← eo_eq, LinearMap.compr₂_apply] at a
    --> a : ∀ (f : O →ₗ[ℝ] ℝ) (i j : ℕ), f ((mul (eo i)) (eo j)) = ∑ i_1 ∈ range (ln i), pc (lo i + i_1) * ∑ j_1 ∈ range (ln j), pc (lo j + j_1) * f ((mul (vl (gh (lo i + i_1)))) (vl (gh (lo j + j_1))))
    simp only [lE, e1, ← a]; /-> ⊢ ∑ x ∈ range (ln i), pc (lo i + x) * ∑ x_1 ∈ range (ln j), pc (lo j + x_1) * ((J2 (poly ra)) ((mul (vl (gh (lo i + x)))) (vl (gh (lo j + x_1))))) ((mul (eo k)) (eo l)) = … -/ exact (a ((J2 (poly ra)).flip _) i j).symm
  have e3 (R T) (h : R ≤ T) : rG R T 0 = k2 (poly ra) (row R) (row T) ∧ rG R T 1 = k2 (poly ra) (row R) (sw (row T)) := by
    have a (f) := row_ap ((k2 (poly ra)).flip f) R
    --> a : ∀ (f : O2), ((k2 (poly ra)).flip f) (row R) = if R < nRs then ((k2 (poly ra)).flip f) ((tens (eo (ri R))) (eo (rj R))) else ∑ v ∈ range nZ, if fr v = R - nRs then zd v * ((k2 (poly ra)).flip f) ((tens (eo (di v))) (eo (di v))) else 0
    have b := row_ap (k2 (poly ra) (row R) ∘ₗ sw) T
    --> b : ((k2 (poly ra)) (row R) ∘ₗ sw) (row T) = if T < nRs then ((k2 (poly ra)) (row R) ∘ₗ sw) ((tens (eo (ri T))) (eo (rj T))) else ∑ v ∈ range nZ, if fr v = T - nRs then zd v * ((k2 (poly ra)) (row R) ∘ₗ sw) ((tens (eo (di v))) (eo (di v))) else 0
    simp only [LinearMap.flip_apply, LinearMap.comp_apply, sw_tens] at a b
    --> a : ∀ (f : O2), ((k2 (poly ra)) (row R)) f = if R < nRs then ((k2 (poly ra)) ((tens (eo (ri R))) (eo (rj R)))) f else ∑ v ∈ range nZ, if fr v = R - nRs then zd v * ((k2 (poly ra)) ((tens (eo (di v))) (eo (di v)))) f else 0
    --> b : ((k2 (poly ra)) (row R)) (sw (row T)) = if T < nRs then ((k2 (poly ra)) (row R)) ((tens (eo (rj T))) (eo (ri T))) else ∑ x ∈ range nZ, if fr x = T - nRs then zd x * ((k2 (poly ra)) (row R)) ((tens (eo (di x))) (eo (di x))) else 0
    rw [b, row_ap (k2 _ (row R))]
    --> ⊢ (rG R T 0 = if T < nRs then ((k2 (poly ra)) (row R)) ((tens (eo (ri T))) (eo (rj T))) else ∑ v ∈ range nZ, if fr v = T - nRs then zd v * ((k2 (poly ra)) (row R)) ((tens (eo (di v))) (eo (di v))) else 0) ∧ rG R T 1 = if T < nRs then ((k2 (poly ra)) (row R)) ((tens (eo (rj T))) (eo (ri T))) else ∑ x ∈ range nZ, if fr x = T - nRs then zd x * ((k2 (poly ra)) (row R)) ((tens (eo (di x))) (eo (di x))) else 0
    have z (x y : ℝ) : (if x = 0 then 0 else x * y) = x * y := by split_ifs with h <;> simp [h]
    simp only [z, a, rG, h, rH, lX, if_true, one_ne_zero, if_false, e2, k2_tens, and_self]
  rw [RG, (e3 _ _ min_le_max).1, (e3 _ _ min_le_max).2, Ps_ap, map_smul, map_add, map_smul]
  --> ⊢ 1 / 2 * (((k2 (poly ra)) (row (min R T))) (row (max R T)) + sgn s * ((k2 (poly ra)) (row (min R T))) (sw (row (max R T)))) = (1 / 2) • (((k2 (poly ra)) (row R)) (row T) + sgn s • ((k2 (poly ra)) (row R)) (sw (row T)))
  rcases le_total R T with h | h <;> simp only [h, max_eq_left, max_eq_right, min_eq_left, min_eq_right, smul_eq_mul]
  --> h : T ≤ R
  --> ⊢ 1 / 2 * (((k2 (poly ra)) (row T)) (row R) + sgn s * ((k2 (poly ra)) (row T)) (sw (row R))) = 1 / 2 * (((k2 (poly ra)) (row R)) (row T) + sgn s * …)
  rw [← k2_sw (ker_poly _) (row T) (sw _), sw_sw, k2, wip_cm _ (row T), wip_cm _ (sw _)]

def S2 (f : ℕ → ℕ → ℝ) : ℝ := ∑ p ∈ range nA, ∑ q ∈ range nA, f p q
def S4 (f : ℕ → ℕ → ℕ → ℕ → ℝ) : ℝ := ∑ p ∈ range nA, ∑ q ∈ range nA, ∑ r ∈ range nA, ∑ s ∈ range nA, f p q r s
lemma S4a (f) : S4 f = S4 fun a b c d => f b a c d := sum_comm
lemma S4b (f) : S4 f = S4 fun a b c d => f a c b d := rcongr fun _ _ => sum_comm
lemma S4c (f) : S4 f = S4 fun a b c d => f a b d c := rcongr fun _ _ => rcongr fun _ _ => sum_comm
lemma S4_add (f g : ℕ → ℕ → ℕ → ℕ → ℝ) : S4 f + S4 g = S4 fun a b c d => f a b c d + g a b c d := by simp only [S4, sum_add_distrib]
lemma S4_mul (k : ℝ) (f : ℕ → ℕ → ℕ → ℕ → ℝ) : k * S4 f = S4 fun a b c d => k * f a b c d := by simp only [S4, mul_sum]
lemma S2_sum (s : Finset ℕ) (f : ℕ → ℕ → ℕ → ℝ) : S2 (fun a b => ∑ t ∈ s, f t a b) = ∑ t ∈ s, S2 (f t) := (rcongr fun _ _ => sum_comm).trans sum_comm
lemma S4_sum (s : Finset ℕ) (f : ℕ → ℕ → ℕ → ℕ → ℕ → ℝ) : S4 (fun a b c d => ∑ t ∈ s, f t a b c d) = ∑ t ∈ s, S4 (f t) :=
  (rcongr fun a _ => rcongr fun b _ => S2_sum s fun t => f t a b).trans (S2_sum s fun t a b => S2 (f t a b))
lemma S4_prod (f : ℕ × ℕ → ℕ × ℕ → ℝ) : ∑ x ∈ range nA ×ˢ range nA, ∑ y ∈ range nA ×ˢ range nA, f x y = S4 fun p q r s => f (p, q) (r, s) := by simp only [sum_product, S4]
lemma S4_ext {f g : ℕ → ℕ → ℕ → ℕ → ℝ} (h : ∀ a b c d, f a b c d = g a b c d) : S4 f = S4 g := by simp only [S4, h]
def pp (p q : ℕ) : O2 := tens (dd p) (dd q)

namespace St
variable (S : St)
lemma g2_sw (f g : O2) : S.g2 (sw f) (sw g) = S.g2 f g := by
  have (s t : Bool) (f : O2) : an2 (n := 10) S.F s t (sw f) = -an2 (n := 10) S.F t s f := dext fun r => by
    --> s t : Bool;  r : Fin 10 → XS  ⊢ ((an2 S.F s t) (sw f)).val r = (-(an2 S.F t s) f).val r
    rw [d_neg, an2_ap, an2_ap, dot_eq, dot_eq, ← integral_neg, Measure.volume_eq_prod, ← integral_prod_swap]; congr 1; ext p
    --> p : Space × Space
    --> ⊢ (sw f).val p.swap * ((hd2 s t r) S.F).val p.swap = -(f.val p * ((hd2 t s r) S.F).val p)
    have := S.anti (Equiv.swap 0 1) (e2 10 (p, t, s, r))
    --> this : S.F.val ((e2 10) (p, t, s, r) ∘ ⇑(Equiv.swap 0 1)) = ↑↑(Equiv.Perm.sign (Equiv.swap 0 1)) * S.F.val ((e2 10) (p, t, s, r))
    rw [e2_ap, Matrix.cons_cons_comp_swap_zero_one] at this
    --> this : S.F.val (Matrix.vecCons ((p, t, s, r).1.2, (p, t, s, r).2.2.1) (Matrix.vecCons ((p, t, s, r).1.1, (p, t, s, r).2.1) (p, t, s, r).2.2.2)) = … * S.F.val (Matrix.vecCons ((p, t, s, r).1.1, (p, t, s, r).2.1) (Matrix.vecCons ((p, t, s, r).1.2, (p, t, s, r).2.2.1) (p, t, s, r).2.2.2))
    simp only [sw_ap, hd2_ap, e2_ap, Prod.swap_swap, Prod.fst_swap, Prod.snd_swap, this]; /-> ⊢ f.val p * (↑↑(Equiv.Perm.sign (Equiv.swap 0 1)) * S.F.val (Matrix.vecCons (p.1, t) (Matrix.vecCons (p.2, s) r))) = -(f.val p * S.F.val (Matrix.vecCons (p.1, t) (Matrix.vecCons (p.2, s) r))) -/ simp
  rw [g2_eq, g2_eq, sum_comm]; /-> ⊢ ∑ y, ∑ x, (ip ((an2 S.F y x) (sw f))) ((an2 S.F y x) (sw g)) = ∑ t, ∑ s, (ip ((an2 S.F s t) f)) ((an2 S.F s t) g) -/ simp only [this, map_neg, LinearMap.neg_apply, neg_neg]
def gs (s : ℕ) : O2 →ₗ[ℝ] O2 →ₗ[ℝ] ℝ := S.g2.compl₂ (Ps s)
lemma PsPs (B : O2 →ₗ[ℝ] O2 →ₗ[ℝ] ℝ) (h : ∀ f g, B (sw f) (sw g) = B f g) (s t f g) : B (Ps s f) (Ps t g) = (1 + sgn s * sgn t) / 2 * B f (Ps t g) := by
  have := h f (sw g); rw [sw_sw] at this
  --> this : (B (sw f)) g = (B f) (sw g)
  simp only [Ps_ap, map_smul, map_add, LinearMap.smul_apply, LinearMap.add_apply, h, this, smul_eq_mul, sgn]
  --> ⊢ 1 / 2 * (1 / 2 * ((B f) g + (if s = 0 then 1 else -1) * (B f) (sw g)) + (if t = 0 then 1 else -1) * (1 / 2 * ((B f) (sw g) + (if s = 0 then 1 else -1) * (B f) g))) = (1 + (if s = 0 then 1 else -1) * if t = 0 then 1 else -1) / 2 * (1 / 2 * ((B f) g + (if t = 0 then 1 else -1) * (B f) (sw g)))
  split_ifs <;> ring
lemma gs_eq (s f g) : S.gs s f g = S.g2 (Ps s f) (Ps s g) := by
  rw [PsPs _ S.g2_sw, gs, LinearMap.compl₂_apply, sgn]; /-> ⊢ (S.g2 f) ((Ps s) g) = (1 + (if s = 0 then 1 else -1) * if s = 0 then 1 else -1) / 2 * (S.g2 f) ((Ps s) g) -/ split_ifs <;> ring
lemma gs_cm (s f g) : S.gs s f g = S.gs s g f := by rw [gs_eq, gs_eq, S.g2_ps.cm]
lemma gs_sw (s f p q) : S.gs s f (pp q p) = sgn s * S.gs s f (pp p q) := by
  simp only [gs, LinearMap.compl₂_apply, Ps_ap, pp, sw_tens, map_smul, map_add, smul_eq_mul, sgn]; /-> ⊢ 1 / 2 * ((S.g2 f) ((tens (dd q)) (dd p)) + (if s = 0 then 1 else -1) * (S.g2 f) ((tens (dd p)) (dd q))) = (if s = 0 then 1 else -1) * (1 / 2 * ((S.g2 f) ((tens (dd p)) (dd q)) + (if s = 0 then 1 else -1) * (S.g2 f) ((tens (dd q)) (dd p)))) -/ split_ifs <;> ring
lemma gs_add (f g) : S.g2 f g = S.gs 0 f g + S.gs 1 f g := by
  simp only [gs, LinearMap.compl₂_apply, Ps_ap, map_smul, map_add, smul_eq_mul, sgn, if_true, one_ne_zero, if_false]; /-> ⊢ (S.g2 f) g = 1 / 2 * ((S.g2 f) g + 1 * (S.g2 f) (sw g)) + 1 / 2 * ((S.g2 f) g + -1 * (S.g2 f) (sw g)) -/ ring
lemma psd_ip {n k : ℕ} {m} (h : psd n m) (v : ℕ → WS k) : 0 ≤ ∑ a ∈ range n, ∑ b ∈ range n, m a b * ip (v a) (v b) :=
  (NI.sum _ fun a => NI.sum _ fun b => (NI.ip (v a) (v b)).cmul (m a b)).nn fun r => (h fun a => (v a).1 r).trans_eq (rcongr fun _ _ => rcongr fun _ _ => by ring)
def o1 (h : ℕ → ℕ → ℝ) := S2 fun a b => h a b * S.g1 (dd a) (dd b)
def o2 (w : ℕ → ℕ → ℕ → ℕ → ℝ) := S4 fun a b c d => w a b c d * S.g2 (pp a b) (pp c d)

theorem twobody (F : Facts) : 0 ≤ (S.V2 (fun r => 1 / r) - S.V2 fw) / 2 + S.o2 WW - ∑ R ∈ range (nB + 6), S2 fun p q => Zo R p q * S.g2 (row (nRw + R)) (pp p q) := by
  have ko := kernel_ok F
  --> ko : ∀ (r : ℝ), 0 < r → 0 < poly ra r ∧ fw r + 1 / poly ra r ≤ 1 / r
  obtain ⟨-, -, ⟨-, ⟨AF, FU⟩, UV, -, BZ, -, hv, -⟩, -, -, -, -, -, ⟨RC, CP, hp, hc⟩, ⟨-, -, hF⟩, -⟩ := F
  --> AF : nA ≤ nF;  FU : nF ≤ nU;  UV : nU ≤ nV;  BZ : nB ≤ nZ
  --> hv : ∀ v < nZ, fr v < 6 ∧ (di v < nV ∨ nM ≤ di v);  RC : nRw ≤ nCl;  CP : nCl ≤ nPr
  --> hp : ∀ a < nPr, pa a < nA ∧ pb a < nA ∧ (a < nCl ∨ 6 ≤ pa a ∧ 6 ≤ pb a)
  --> hc : ∀ p < nA, ∀ q < nA, ∑ a ∈ range nPr, pm2 a * (dl (pa a) p * dl (pb a) q + dl (pb a) p * dl (pa a) q) = 1
  --> hF : ∀ s < 2, psd nPr fun a b => FM s a b
  let c (a) := pp (pa a) (pb a)
  have red (s f) (w : ℕ → ℕ → ℝ) : S2 (fun p q => w p q * S.gs s f (pp p q)) = ∑ a ∈ range nPr, pm2 a * (w (pa a) (pb a) + sgn s * w (pb a) (pa a)) * S.gs s f (c a) := by
    have e (g : ℕ → ℕ → ℝ) : S2 g = ∑ a ∈ range nPr, pm2 a * (g (pa a) (pb a) + g (pb a) (pa a)) := by
      trans S2 fun p q => ∑ a ∈ range nPr, pm2 a * (dl (pa a) p * dl (pb a) q + dl (pb a) p * dl (pa a) q) * g p q
      --> ⊢ S2 g = S2 fun p q => ∑ a ∈ range nPr, pm2 a * (dl (pa a) p * dl (pb a) q + dl (pb a) p * dl (pa a) q) * g p q
      · exact rcongr fun p a => rcongr fun q b => by simp only [← sum_mul, hc p a q b, one_mul]
      --> ⊢ (S2 fun p q => ∑ a ∈ range nPr, pm2 a * (dl (pa a) p * dl (pb a) q + dl (pb a) p * dl (pa a) q) * g p q) = …
      rw [S2_sum]; refine rcongr fun a ha => ?_
      --> a : ℕ;  ha : a < nPr  ⊢ (S2 fun p q => …) = …
      simp only [S2, mul_assoc, add_mul, ← mul_sum, sum_add_distrib, dl_sum (hp a ha).1, dl_sum (hp a ha).2.1]
    rw [e]; /-> ⊢ ∑ a ∈ range nPr, pm2 a * (w (pa a) (pb a) * ((S.gs s) f) (pp (pa a) (pb a)) + w (pb a) (pa a) * ((S.gs s) f) (pp (pb a) (pa a))) = … -/ exact rcongr fun a _ => by rw [S.gs_sw s f (pa a)]; /-> a : ℕ;  x✝ : a < nPr  ⊢ pm2 a * (… + w (pb a) (pa a) * (sgn s * ((S.gs s) f) (pp (pa a) (pb a)))) = … -/ ring
  let Z (s a) : O2 := ∑ R ∈ range nRt, ZZ s a R • row R
  have b := S.bazley ker_fw (ker_poly ra) ko (range 2 ×ˢ range nCl) (fun i => Ps i.1 (Z i.1 i.2)) fun i => Ps i.1 (c i.2)
  --> b : 2 * ∑ i ∈ range 2 ×ˢ range nCl, (S.g2 ((Ps i.1) (Z i.1 i.2))) ((Ps i.1) (c i.2)) - ∑ i ∈ range 2 ×ˢ range nCl, ∑ j ∈ range 2 ×ˢ range nCl, ((k2 (poly ra)) ((Ps i.1) (Z i.1 i.2))) ((Ps j.1) (Z j.1 j.2)) * (S.g2 ((Ps i.1) (c i.2))) ((Ps j.1) (c j.2)) ≤ (S.V2 fun r => 1 / r) - S.V2 fw
  have s0 : sgn 0 = 1 := if_pos rfl
  have s1 : sgn 1 = -1 := if_neg one_ne_zero
  simp only [sum_product, sum_range_succ (n := 1), sum_range_one, PsPs _ (k2_sw (ker_poly ra)), s0, s1, ← gs_eq] at b
  norm_num only at b
  simp only [zero_mul, one_mul, sum_const_zero, add_zero, zero_add] at b
  --> b : 2 * (∑ x ∈ range nCl, ((S.gs 0) (Z 0 x)) (c x) + ∑ x ∈ range nCl, ((S.gs 1) (Z 1 x)) (c x)) - (∑ x ∈ range nCl, ∑ x_1 ∈ range nCl, ((k2 (poly ra)) (Z 0 x)) ((Ps 0) (Z 0 x_1)) * ((S.gs 0) (c x)) (c x_1) + ∑ x ∈ range nCl, ∑ x_1 ∈ range nCl, ((k2 (poly ra)) (Z 1 x)) ((Ps 1) (Z 1 x_1)) * ((S.gs 1) (c x)) (c x_1)) ≤ (S.V2 fun r => 1 / r) - S.V2 fw
  have key (s) (hs : s < 2) : 0 ≤ S4 (fun p q r t => WW p q r t * S.gs s (pp p q) (pp r t)) + ∑ a ∈ range nCl, S.gs s (Z s a) (c a) - (∑ R ∈ range (nB + 6), S2 fun p q => Zo R p q * S.gs s (row (nRw + R)) (pp p q))
      - 1 / 2 * ∑ a ∈ range nCl, ∑ b ∈ range nCl, k2 (poly ra) (Z s a) (Ps s (Z s b)) * S.gs s (c a) (c b) := by
    have p0 : 0 ≤ ∑ a ∈ range nPr, ∑ b ∈ range nPr, FM s a b * S.gs s (c a) (c b) := by
      have k (x y : Bool) := psd_ip (hF s hs) fun a => an2 (n := 10) S.F x y (Ps s (c a))
      --> k : ∀ (x y : Bool), 0 ≤ ∑ a ∈ range nPr, ∑ b ∈ range nPr, FM s a b * (ip ((an2 S.F x y) ((Ps s) (c a)))) ((an2 S.F x y) ((Ps s) (c b)))
      simp only [gs_eq, g2_eq, Fintype.sum_bool, mul_add, sum_add_distrib]
      exact add_nonneg (add_nonneg (k _ _) (k _ _)) (add_nonneg (k _ _) (k _ _))
    have t1 : ∑ a ∈ range nPr, ∑ b ∈ range nPr, pm2 a * (WH s (pa a) (pb a) b + sgn s * WH s (pb a) (pa a) b) * S.gs s (c a) (c b) = S4 (fun p q r t => WW p q r t * S.gs s (pp p q) (pp r t)) := by
      trans S2 fun p q => ∑ b ∈ range nPr, WH s p q b * S.gs s (c b) (pp p q)
      --> ⊢ … = S2 fun p q => ∑ b ∈ range nPr, WH s p q b * ((S.gs s) (c b)) (pp p q)
      · rw [S2_sum, sum_comm]; /-> ⊢ ∑ y ∈ range nPr, ∑ x ∈ range nPr, pm2 x * (WH s (pa x) (pb x) y + sgn s * WH s (pb x) (pa x) y) * ((S.gs s) (c x)) (c y) = ∑ t ∈ range nPr, S2 fun p q => WH s p q t * ((S.gs s) (c t)) (pp p q) -/ exact rcongr fun b _ => by rw [red]; /-> b : ℕ;  x✝ : b < nPr  ⊢ ∑ x ∈ range nPr, pm2 x * (WH s (pa x) (pb x) b + sgn s * WH s (pb x) (pa x) b) * ((S.gs s) (c x)) (c b) = ∑ a ∈ range nPr, pm2 a * (WH s (pa a) (pb a) b + sgn s * WH s (pb a) (pa a) b) * ((S.gs s) (c b)) (c a) -/ simp only [S.gs_cm s (c b)]
      --> ⊢ (S2 fun p q => ∑ b ∈ range nPr, WH s p q b * ((S.gs s) (c b)) (pp p q)) = …
      · exact rcongr fun p _ => rcongr fun q _ => ((red s _ (WW p q)).trans (rcongr fun b _ => by rw [gs_cm, WH])).symm
    have t2 (a b) : (if s ≠ 0 ∧ pa b = pb b then dl a b else 0) * S.gs s (c a) (c b) = 0 := by
      split_ifs with h; swap; /-> h : ¬(s ≠ 0 ∧ pa b = pb b)  ⊢ 0 * ((S.gs s) (c a)) (c b) = 0 -/ simp
      --> h : s ≠ 0 ∧ pa b = pb b  ⊢ dl a b * ((S.gs s) (c a)) (c b) = 0
      have := S.gs_sw s (c a) (pb b) (pb b)
      --> this : ((S.gs s) (c a)) (pp (pb b) (pb b)) = sgn s * ((S.gs s) (c a)) (pp (pb b) (pb b))
      rw [sgn, if_neg h.1] at this
      --> this : ((S.gs s) (c a)) (pp (pb b) (pb b)) = -1 * ((S.gs s) (c a)) (pp (pb b) (pb b))
      exact mul_eq_zero_of_right _ (by rw [show c b = pp (pb b) (pb b) by simp only [c, h.2]]; /-> ⊢ ((S.gs s) (c a)) (pp (pb b) (pb b)) = 0 -/ linarith)
    have t3 (a b) : ∑ R ∈ range nRt, ZZ s a R * RZ s b R = k2 (poly ra) (Z s a) (Ps s (Z s b)) := by
      simp only [RZ, RG_eq]; /-> ⊢ ∑ x ∈ range nRt, ZZ s a x * ∑ x_1 ∈ range nRt, ZZ s b x_1 * ((k2 (poly ra)) (row x)) ((Ps s) (row x_1)) = … -/ exact (bsum' ((k2 (poly ra)).compl₂ (Ps s)) _ _ _ _ _ _).symm
    have t4 (R) (hR : R < nB + 6) : S2 (fun p q => Zo R p q * S.gs s (row (nRw + R)) (pp p q)) = ∑ a ∈ range nCl, ZZ s a (nRw + R) * S.gs s (row (nRw + R)) (c a) := by
      rw [red, ← lt_sum CP]; refine rcongr fun a ha => ?_
      --> a : ℕ;  ha : a < nPr
      --> ⊢ pm2 a * (Zo R (pa a) (pb a) + sgn s * Zo R (pb a) (pa a)) * ((S.gs s) (row (nRw + R))) (c a) = if a < nCl then … else 0
      split_ifs with h
      --> h : a < nCl
      --> ⊢ pm2 a * (Zo R (pa a) (pb a) + sgn s * Zo R (pb a) (pa a)) * ((S.gs s) (row (nRw + R))) (c a) = ZZ s a (nRw + R) * ((S.gs s) (row (nRw + R))) (c a)
      · simp [ZZ]
      --> h : ¬a < nCl
      --> ⊢ pm2 a * (Zo R (pa a) (pb a) + sgn s * Zo R (pb a) (pa a)) * ((S.gs s) (row (nRw + R))) (c a) = 0
      · obtain ⟨x, y⟩ := (hp a ha).2.2.resolve_left h
        --> x : 6 ≤ pa a;  y : 6 ≤ pb a
        have z (p q) (h : 6 ≤ p) : Zo R p q = 0 := by
          unfold Zo; split_ifs with k
          --> k : R < nB  ⊢ dl (fr R) p * (2 * bf R q + dl (fr R) q * zb R) = 0
          · have := (hv R (by omega)).1; /-> this : fr R < 6 -/ rw [dl, if_neg (by omega), zero_mul]
          --> k : ¬R < nB  ⊢ dl (R - nB) p * dl (R - nB) q = 0
          · rw [dl, if_neg (by omega), zero_mul]
        simp [z _ _ x, z _ _ y]
    have t5 (a) : S.gs s (Z s a) (c a) = ∑ b ∈ range nRw, zA s a b * S.gs s (c a) (c b) + ∑ R ∈ range (nB + 6), ZZ s a (nRw + R) * S.gs s (row (nRw + R)) (c a) := by
      simp only [Z]; rw [lsum, nRt, nRs, add_assoc, sum_range_add]; congr 1
      --> ⊢ ∑ x ∈ range nRw, ZZ s a x * ((S.gs s) (row x)) (c a) = ∑ b ∈ range nRw, zA s a b * ((S.gs s) (c a)) (c b)
      refine rcongr fun b h => ?_
      --> b : ℕ;  h : b < nRw  ⊢ ZZ s a b * ((S.gs s) (row b)) (c a) = zA s a b * ((S.gs s) (c a)) (c b)
      obtain ⟨x, y, -⟩ := hp b (by omega)
      --> x : pa b < nA;  y : pb b < nA
      rw [ZZ, if_pos h, row, if_pos (by rw [nRs]; omega), ri, rj, if_pos h, if_pos h, ← dd_lo (by omega), ← dd_lo (by omega), gs_cm]; /-> ⊢ zA s a b * ((S.gs s) (c a)) ((tens (dd (pa b))) (dd (pb b))) = zA s a b * ((S.gs s) (c a)) (c b) -/ rfl
    simp only [FM, add_mul, t2, add_zero, sum_add_distrib, t1] at p0
    --> p0 : 0 ≤ (S4 fun p q r t => WW p q r t * ((S.gs s) (pp p q)) (pp r t)) + ∑ x ∈ range nPr, ∑ x_1 ∈ range nPr, (if x < nCl then (if x_1 < nRw then zA s x x_1 else 0) - 1 / 2 * if x_1 < x + 1 then tw x x_1 * ∑ R ∈ range nRt, ZZ s x R * RZ s x_1 R else 0 else 0) * ((S.gs s) (c x)) (c x_1)
    simp only [ite_mul, zero_mul, sum_ite_irrel, sum_const_zero, lt_sum CP, sub_mul, sum_sub_distrib, lt_sum (RC.trans CP), t3, mul_assoc, ← mul_sum] at p0
    --> p0 : 0 ≤ … + (∑ x ∈ range nCl, ∑ i ∈ range nRw, zA s x i * ((S.gs s) (c x)) (c i) - 1 / 2 * ∑ i ∈ range nCl, ∑ i_1 ∈ range nPr, if i_1 < i + 1 then tw i i_1 * (((k2 (poly ra)) (Z s i)) ((Ps s) (Z s i_1)) * ((S.gs s) (c i)) (c i_1)) else 0)
    rw [rcongr (f := fun a => ∑ b ∈ range nPr, if b < a + 1 then _ else 0) fun a ha => lt_sum (by omega) _, tri _ _ fun a b => by
      --> p0 : 0 ≤ … + (… - 1 / 2 * ∑ i ∈ range nCl, ∑ i_1 ∈ range (i + 1), …);  a b : ℕ
      --> ⊢ … = ((k2 (poly ra)) (Z s b)) ((Ps s) (Z s a)) * ((S.gs s) (c b)) (c a)
      have e := k2_sw (ker_poly ra) (Z s a) (sw (Z s b))
      --> e : ((k2 (poly ra)) (sw (Z s a))) (sw (sw (Z s b))) = ((k2 (poly ra)) (Z s a)) (sw (Z s b))
      rw [sw_sw] at e
      --> e : ((k2 (poly ra)) (sw (Z s a))) (Z s b) = ((k2 (poly ra)) (Z s a)) (sw (Z s b))
      rw [gs_cm]; simp only [Ps_ap, map_smul, map_add, ← e]; simp only [k2, wip_cm _ (Z s b)]] at p0
    --> p0 : 0 ≤ … + (… - 1 / 2 * ∑ i ∈ range nCl, ∑ j ∈ range nCl, ((k2 (poly ra)) (Z s i)) ((Ps s) (Z s j)) * ((S.gs s) (c i)) (c j))
    rw [rcongr t4, sum_comm (s := range (nB + 6))]; simp only [t5, sum_add_distrib]
    --> ⊢ 0 ≤ … + (∑ x ∈ range nCl, ∑ b ∈ range nRw, zA s x b * ((S.gs s) (c x)) (c b) + ∑ x ∈ range nCl, ∑ R ∈ range (nB + 6), ZZ s x (nRw + R) * ((S.gs s) (row (nRw + R))) (c x)) - ∑ x ∈ range nCl, ∑ R ∈ range (nB + 6), ZZ s x (nRw + R) * ((S.gs s) (row (nRw + R))) (c x) - …
    linarith
  have k0 := key 0 (by omega); have k1 := key 1 (by omega)
  --> k0 : 0 ≤ ((S4 fun p q r t => WW p q r t * ((S.gs 0) (pp p q)) (pp r t)) + ∑ a ∈ range nCl, ((S.gs 0) (Z 0 a)) (c a) - ∑ R ∈ range (nB + 6), S2 fun p q => Zo R p q * ((S.gs 0) (row (nRw + R))) (pp p q)) - 1 / 2 * ∑ a ∈ range nCl, ∑ b ∈ range nCl, ((k2 (poly ra)) (Z 0 a)) ((Ps 0) (Z 0 b)) * ((S.gs 0) (c a)) (c b)
  --> k1 : 0 ≤ ((S4 fun p q r t => WW p q r t * ((S.gs 1) (pp p q)) (pp r t)) + ∑ a ∈ range nCl, ((S.gs 1) (Z 1 a)) (c a) - ∑ R ∈ range (nB + 6), S2 fun p q => Zo R p q * ((S.gs 1) (row (nRw + R))) (pp p q)) - 1 / 2 * ∑ a ∈ range nCl, ∑ b ∈ range nCl, ((k2 (poly ra)) (Z 1 a)) ((Ps 1) (Z 1 b)) * ((S.gs 1) (c a)) (c b)
  simp only [o2, S2, S4, gs_add, mul_add, sum_add_distrib] at k0 k1 ⊢
  --> k0 : 0 ≤ ∑ x ∈ range nA, ∑ x_1 ∈ range nA, ∑ x_2 ∈ range nA, ∑ x_3 ∈ range nA, WW x x_1 x_2 x_3 * ((S.gs 0) (pp x x_1)) (pp x_2 x_3) + … - ∑ R ∈ range (nB + 6), ∑ x ∈ range nA, ∑ x_1 ∈ range nA, Zo R x x_1 * ((S.gs 0) (row (nRw + R))) (pp x x_1) - …
  --> k1 : 0 ≤ ∑ x ∈ range nA, ∑ x_1 ∈ range nA, ∑ x_2 ∈ range nA, ∑ x_3 ∈ range nA, WW x x_1 x_2 x_3 * ((S.gs 1) (pp x x_1)) (pp x_2 x_3) + … - ∑ R ∈ range (nB + 6), ∑ x ∈ range nA, ∑ x_1 ∈ range nA, Zo R x x_1 * ((S.gs 1) (row (nRw + R))) (pp x x_1) - …
  --> ⊢ (long)
  linarith

lemma o1_S2 (X : ℕ → ℕ → ℕ → ℕ → ℝ) : S.o1 (fun a b => S2 fun c d => X a b c d * DS c d) = S4 fun a b c d => X a b c d * DS c d * S.g1 (dd a) (dd b) := by simp only [o1, S2, S4, sum_mul]
section
variable (X : ℕ → ℕ → ℕ → ℕ → ℝ)
lemma pA : S.o1 (fun a b => S2 fun c d => X c a d b * DS c d) = S4 fun p q r s => X p q r s * DS p r * S.g1 (dd q) (dd s) := by rw [o1_S2, S4b, S4a, S4c]
lemma pB : S.o2 (fun a b c d => X c a b d) = S4 fun p q r s => X p q r s * S.g2 (pp q r) (pp p s) := by rw [o2, S4b, S4a]
lemma pC : S.o2 (fun a b c d => X d a b c) = S4 fun p q r s => X p q r s * S.g2 (pp q r) (pp s p) := by rw [o2, S4c, S4b, S4a]
lemma pD : S.o2 (fun a b c d => X c d a b) = S4 fun p q r s => X p q r s * S.g2 (pp r s) (pp p q) := by rw [o2, S4b, S4a, S4c, S4b]
lemma pE : S.o1 (fun a b => S2 fun c d => X c b d a * DS c d) = S4 fun p q r s => X p q r s * DS p r * S.g1 (dd s) (dd q) := by rw [o1_S2, S4a, S4b, S4a, S4c]
lemma pF : S.o1 (fun a b => S2 fun c d => X b c a d * DS c d) = S4 fun p q r s => X p q r s * DS q s * S.g1 (dd r) (dd p) := by rw [o1_S2, S4a, S4b]
lemma pG : S.o1 (fun a b => S2 fun c d => X c b a d * DS c d) = S4 fun p q r s => X p q r s * DS p s * S.g1 (dd r) (dd q) := by rw [o1_S2, S4a, S4b, S4a]
lemma pI : S.o1 (fun a b => S2 fun c d => X b c d a * DS c d) = S4 fun p q r s => X p q r s * DS q r * S.g1 (dd s) (dd p) := by rw [o1_S2, S4a, S4b, S4c]
end
lemma XX_sum (k) (f : ℕ → ℕ → ℕ → ℕ → ℝ) : S4 (fun p q r s => XX k p q r s * f p q r s) = ∑ t ∈ range (gn k), S4 fun p q r s => gf p q (go k + t) * gf r s (go k + t) * f p q r s := by
  rw [← S4_sum]; refine S4_ext fun p q r s => ?_
  --> p q r s : ℕ
  --> ⊢ XX k p q r s * f p q r s = ∑ t ∈ range (gn k), gf p q (go k + t) * gf r s (go k + t) * f p q r s
  have e (p q r s) (h : r ≤ p) : X0 k p q r s = ∑ t ∈ range (gn k), gf p q (go k + t) * gf r s (go k + t) := by
    simp only [X0, if_pos h, gS, Nat.cast_sum, Nat.cast_mul, mul_sum, ← sum_sub_distrib, gf]; /-> ⊢ ∑ x ∈ range (gn k), (gU * gU * (↑(gi p q (go k + x)) * ↑(gi r s (go k + x))) - gO * (gU * ↑(gi p q (go k + x)) - gO / 2) - gO * (gU * ↑(gi r s (go k + x)) - gO / 2)) = ∑ t ∈ range (gn k), (gU * ↑(gi p q (go k + t)) - gO) * (gU * ↑(gi r s (go k + t)) - gO) -/ exact rcongr fun t _ => by ring
  rw [← sum_mul, XX]; split_ifs with h
  --> h : r ≤ p
  --> ⊢ X0 k p q r s * f p q r s = (∑ i ∈ range (gn k), gf p q (go k + i) * gf r s (go k + i)) * f p q r s
  · rw [e _ _ _ _ h]
  --> h : ¬r ≤ p
  --> ⊢ X0 k r s p q * f p q r s = (∑ i ∈ range (gn k), gf p q (go k + i) * gf r s (go k + i)) * f p q r s
  · rw [e _ _ _ _ (by omega)]; /-> ⊢ (∑ t ∈ range (gn k), gf r s (go k + t) * gf p q (go k + t)) * f p q r s = … -/ simp only [mul_comm]
lemma pair_le (f g : O) : 2 * S.g4 f f g g ≤ dot f f * S.g1 g g + dot g g * S.g1 f f := by
  have k (a b c d : Dom XS) (h : dot c b = 0) : 2 * S.m2 a b c d ≤ dot c c * S.m1 a a + dot b b * S.m1 d d := by
    have := ip_nn (S.ex c a - S.ex b d)
    --> this : 0 ≤ (ip (S.ex c a - S.ex b d)) (S.ex c a - S.ex b d)
    simp only [map_sub, LinearMap.sub_apply, ip_cm (S.ex b d) (S.ex c a)] at this
    --> this : 0 ≤ (ip (S.ex c a)) (S.ex c a) - (ip (S.ex c a)) (S.ex b d) - ((ip (S.ex c a)) (S.ex b d) - (ip (S.ex b d)) (S.ex b d))
    simp only [ex_ex, h, S.m2_r a c c a, S.m2_r d b b d] at this
    --> this : 0 ≤ (dot c) c * S.m1 a a + -S.m2 a c a c - (0 * S.m1 a d + S.m2 a b c d) - (0 * S.m1 a d + S.m2 a b c d - ((dot b) b * S.m1 d d + -S.m2 d b d b))
    have p (a b) : 0 ≤ S.m2 a b a b := ip_nn _
    linarith [p a c, p d b]
  have z (a b c) : S.m2 a a b c = 0 := by simp only [m2, aa_self, map_zero, LinearMap.zero_apply]
  have h (s : Bool) := k (so s f) (so (!s) f) (so s g) (so (!s) g) (by simp [dot_so])
  --> h : ∀ (s : Bool), 2 * S.m2 ((so s) f) ((so !s) f) ((so s) g) ((so !s) g) ≤ (dot ((so s) g)) ((so s) g) * S.m1 ((so s) f) ((so s) f) + (dot ((so !s) f)) ((so !s) f) * S.m1 ((so !s) g) ((so !s) g)
  have h1 := h true; have h2 := h false
  --> h1 : 2 * S.m2 ((so true) f) ((so !true) f) ((so true) g) ((so !true) g) ≤ (dot ((so true) g)) ((so true) g) * S.m1 ((so true) f) ((so true) f) + (dot ((so !true) f)) ((so !true) f) * S.m1 ((so !true) g) ((so !true) g)
  --> h2 : 2 * S.m2 ((so false) f) ((so !false) f) ((so false) g) ((so !false) g) ≤ (dot ((so false) g)) ((so false) g) * S.m1 ((so false) f) ((so false) f) + (dot ((so !false) f)) ((so !false) f) * S.m1 ((so !false) g) ((so !false) g)
  simp only [dot_so, if_true, Bool.not_true, Bool.not_false] at h1 h2
  --> h1 : 2 * S.m2 ((so true) f) ((so false) f) ((so true) g) ((so false) g) ≤ (dot g) g * S.m1 ((so true) f) ((so true) f) + (dot f) f * S.m1 ((so false) g) ((so false) g)
  --> h2 : 2 * S.m2 ((so false) f) ((so true) f) ((so false) g) ((so true) g) ≤ (dot g) g * S.m1 ((so false) f) ((so false) f) + (dot f) f * S.m1 ((so true) g) ((so true) g)
  simp only [g4_m, g1_m, Fintype.sum_bool, z]; /-> ⊢ 2 * (0 + S.m2 ((so false) f) ((so true) f) ((so false) g) ((so true) g) + (S.m2 ((so true) f) ((so false) f) ((so true) g) ((so false) g) + 0)) ≤ (dot f) f * (S.m1 ((so true) g) ((so true) g) + S.m1 ((so false) g) ((so false) g)) + (dot g) g * (S.m1 ((so true) f) ((so true) f) + S.m1 ((so false) f) ((so false) f)) -/ linarith
lemma qcond {F : ℕ} (h : F < nF) : 0 ≤ ∑ i ∈ range nF, ∑ j ∈ range nF, 2 * (TQ F i * TQ F j * DS i j ^ 2) - ∑ i ∈ range nF, ∑ j ∈ range nF, HQ F i j * S.g1 (dd j) (dd i)
    + t0 F ^ 2 * S.g2 (pp F F) (pp F F) + ∑ i ∈ range nF, 2 * t0 F * (TY F i * S.g2 (pp i i) (pp F F)) := by
  have a := S.pkQ.nn (range nF) (fun i => (dd i, dd i)) (TQ F)
  --> a : 0 ≤ ∑ i ∈ range nF, ∑ j ∈ range nF, TQ F i * TQ F j * S.KQ (dd i, dd i).1 (dd i, dd i).2 (dd j, dd j).1 (dd j, dd j).2
  have e (i j) : TQ F i * TQ F j * S.KQ (dd i) (dd i) (dd j) (dd j) = 2 * (TQ F i * TQ F j * DS i j ^ 2) - 2 * (TQ F i * TQ F j * DS i j) * S.g1 (dd j) (dd i) + (TQ F i * TQ F j) • S.g2 (pp i i) (pp j j) := by
    rw [S.g2_ps.cm]; simp only [KQ, DS_eq, pp, smul_eq_mul]; ring
  simp only [e, sum_add_distrib, sum_sub_distrib] at a
  --> a : 0 ≤ ∑ x ∈ range nF, ∑ x_1 ∈ range nF, 2 * (TQ F x * TQ F x_1 * DS x x_1 ^ 2) - ∑ x ∈ range nF, ∑ x_1 ∈ range nF, 2 * (TQ F x * TQ F x_1 * DS x x_1) * (S.g1 (dd x_1)) (dd x) + ∑ x ∈ range nF, ∑ x_1 ∈ range nF, (TQ F x * TQ F x_1) • (S.g2 (pp x x)) (pp x_1 x_1)
  rw [← bsum, show ∑ i ∈ range nF, TQ F i • pp i i = t0 F • pp F F + ∑ i ∈ range nF, TY F i • pp i i by simp only [TQ, add_smul, sum_add_distrib, mul_smul, dl_vsum h]] at a
  --> a : 0 ≤ … + (S.g2 (t0 F • pp F F + ∑ i ∈ range nF, TY F i • pp i i)) (t0 F • pp F F + ∑ i ∈ range nF, TY F i • pp i i)
  have p (i) : 0 ≤ TY F i := sum_nonneg fun v _ => by unfold dl ty; /-> i v : ℕ;  x✝ : v ∈ range nZ  ⊢ 0 ≤ if di v = i then (if fr v = F then 1 else 0) * if di v < nF then t1 v ^ 2 else 0 else 0 -/ positivity
  have b := sum_le_sum fun i (_ : i ∈ range nF) => sum_le_sum fun j (_ : j ∈ range nF) =>
    (by have := mul_le_mul_of_nonneg_left (S.pair_le (dd i) (dd j)) (mul_nonneg (p i) (p j)); simp only [DS_eq, pp, smul_eq_mul]; linarith :
      2 * ((TY F i * TY F j) • S.g2 (pp i i) (pp j j)) ≤ TY F i * DS i i * (TY F j * S.g1 (dd j) (dd j)) + TY F i * S.g1 (dd i) (dd i) * (TY F j * DS j j))
  --> b : ∑ i ∈ range nF, ∑ i_1 ∈ range nF, 2 * (TY F i * TY F i_1) • (S.g2 (pp i i)) (pp i_1 i_1) ≤ ∑ i ∈ range nF, ∑ i_1 ∈ range nF, (TY F i * DS i i * (TY F i_1 * (S.g1 (dd i_1)) (dd i_1)) + TY F i * (S.g1 (dd i)) (dd i) * (TY F i_1 * DS i_1 i_1))
  simp only [sum_add_distrib, ← mul_sum, ← sum_mul] at b
  --> b : 2 * ∑ i ∈ range nF, ∑ i_1 ∈ range nF, … ≤ (∑ i ∈ range nF, TY F i * DS i i) * ∑ i ∈ range nF, TY F i * (S.g1 (dd i)) (dd i) + (∑ i ∈ range nF, TY F i * (S.g1 (dd i)) (dd i)) * ∑ i ∈ range nF, TY F i * DS i i
  rw [← bsum] at b
  --> b : 2 * (S.g2 (∑ i ∈ range nF, TY F i • pp i i)) (∑ j ∈ range nF, TY F j • pp j j) ≤ …
  simp only [HQ, sub_mul, sum_sub_distrib]
  --> ⊢ 0 ≤ … - (∑ x ∈ range nF, ∑ x_1 ∈ range nF, 2 * (TQ F x * TQ F x_1 * DS x x_1) * (S.g1 (dd x_1)) (dd x) - ∑ x ∈ range nF, ∑ x_1 ∈ range nF, dl x x_1 * (TY F x * ∑ l ∈ range nF, TY F l * DS l l) * (S.g1 (dd x_1)) (dd x)) + t0 F ^ 2 * (S.g2 (pp F F)) (pp F F) + …
  rw [rcongr (f := fun i => ∑ j ∈ range nF, dl i j * _ * _) (g := fun i => TY F i * S.g1 (dd i) (dd i) * ∑ l ∈ range nF, TY F l * DS l l) fun i hi => by simp only [mul_assoc, dl_sum hi]; /-> i : ℕ;  hi : i < nF  ⊢ TY F i * ((∑ l ∈ range nF, TY F l * DS l l) * (S.g1 (dd i)) (dd i)) = TY F i * ((S.g1 (dd i)) (dd i) * ∑ l ∈ range nF, TY F l * DS l l) -/ ring,
    ← sum_mul, ← mul_sum _ _ (2 * t0 F), ← lsum S.g2]
  --> ⊢ 0 ≤ … - (… - (∑ i ∈ range nF, TY F i * (S.g1 (dd i)) (dd i)) * ∑ l ∈ range nF, TY F l * DS l l) + t0 F ^ 2 * (S.g2 (pp F F)) (pp F F) + 2 * t0 F * (S.g2 (∑ i ∈ range nF, TY F i • pp i i)) (pp F F)
  generalize ∑ i ∈ range nF, TY F i • pp i i = τ at a b
  --> τ : O2;  a : 0 ≤ … + (S.g2 (t0 F • pp F F + τ)) (t0 F • pp F F + τ);  b : 2 * (S.g2 τ) τ ≤ …
  --> ⊢ 0 ≤ … + 2 * t0 F * (S.g2 τ) (pp F F)
  simp only [map_add, map_smul, LinearMap.add_apply, LinearMap.smul_apply, smul_eq_mul, S.g2_ps.cm (pp F F) τ] at a
  --> a : 0 ≤ … + (t0 F * (t0 F * (S.g2 (pp F F)) (pp F F) + (S.g2 τ) (pp F F)) + (t0 F * (S.g2 τ) (pp F F) + (S.g2 τ) τ))
  linarith

def part1 := S.o1 (fun a b => he b a + ∑ F ∈ range 6, (11 * cb F * (dl F a * dl F b) - 2 * DS F F * FG F a b))
def part2 := S.o2 fun a b c d => if a < 6 then dl a c * (FG a b d - 2 * ba a d b) else 0
def part3 := S.o2 fun a b c d => if c < 6 then dl c d * CT c a b else 0
def part4 := S.o2 fun a b c d => if a < 6 then dl a b * (dl a c * (dl a d * t0 a ^ 2)) else 0
theorem squares : ELo + EQ + S.part4 + S.o1 hh + S.o2 WW ≤ ENuc + 12 * mu - 6 * fw 0 - NG 0 0 / 2 - ∑ F ∈ range 6, 24 * cb F * DS F F + S.part1 + S.part2 + S.part3
    - 1 / 2 * S4 fun p q r s => (∑ m ∈ range nN, KM m p q * GK r s m) * S.KS (dd p) (dd q) (dd r) (dd s) := by
  have pk {K : O × O → O × O → ℝ} (h : PK K) (t) : 0 ≤ S4 fun p q r s => gf p q t * gf r s t * K (dd p, dd q) (dd r, dd s) := by
    simpa only [S4_prod] using h.nn (range nA ×ˢ range nA) (fun x => (dd x.1, dd x.2)) fun x => gf x.1 x.2 t
  have iT : 0 ≤ S4 fun p q r s => XX 1 p q r s * S.KT (dd p) (dd q) (dd r) (dd s) := by rw [XX_sum]; /-> ⊢ 0 ≤ ∑ t ∈ range (gn 1), S4 fun p q r s => gf p q (go 1 + t) * gf r s (go 1 + t) * S.KT (dd p) (dd q) (dd r) (dd s) -/ exact sum_nonneg fun t _ => pk S.pkT _
  have iQ : 0 ≤ S4 fun p q r s => XX 2 p q r s * S.KQ (dd p) (dd q) (dd r) (dd s) := by rw [XX_sum]; /-> ⊢ 0 ≤ ∑ t ∈ range (gn 2), S4 fun p q r s => gf p q (go 2 + t) * gf r s (go 2 + t) * S.KQ (dd p) (dd q) (dd r) (dd s) -/ exact sum_nonneg fun t _ => pk S.pkQ _
  have iS : 0 ≤ (S4 fun p q r s => XX 0 p q r s * S.KS (dd p) (dd q) (dd r) (dd s)) + 2 * S.o1 (fun a b => ∑ t ∈ range (gn 0), gc t * gf a b (go 0 + t)) + ∑ t ∈ range (gn 0), gc t ^ 2 := by
    rw [XX_sum, o1]; simp only [sum_mul, S2_sum, mul_sum, ← sum_add_distrib]
    --> ⊢ 0 ≤ ∑ x ∈ range (gn 0), (((S4 fun p q r s => gf p q (go 0 + x) * gf r s (go 0 + x) * S.KS (dd p) (dd q) (dd r) (dd s)) + 2 * S2 fun a b => gc x * gf a b (go 0 + x) * (S.g1 (dd a)) (dd b)) + gc x ^ 2)
    refine sum_nonneg fun t _ => ?_
    --> t : ℕ;  x✝ : t ∈ range (gn 0)
    --> ⊢ 0 ≤ ((S4 fun p q r s => gf p q (go 0 + t) * gf r s (go 0 + t) * S.KS (dd p) (dd q) (dd r) (dd s)) + 2 * S2 fun a b => gc t * gf a b (go 0 + t) * (S.g1 (dd a)) (dd b)) + gc t ^ 2
    have := pk S.pkS (go 0 + t)
    --> this : 0 ≤ S4 fun p q r s => gf p q (go 0 + t) * gf r s (go 0 + t) * (S.KS (dd p, dd q).1 (dd p, dd q).2 (dd r, dd s).1 (dd r, dd s).2 - (S.g1 (dd p, dd q).1) (dd p, dd q).2 * (S.g1 (dd r, dd s).1) (dd r, dd s).2)
    have e : (S4 fun p q r s => gf p q (go 0 + t) * gf r s (go 0 + t) * (S.g1 (dd p) (dd q) * S.g1 (dd r) (dd s))) = (S2 fun p q => gf p q (go 0 + t) * S.g1 (dd p) (dd q)) ^ 2 := by
      simp only [S4, S2, mul_mul_mul_comm _ (gf _ _ _), ← mul_sum, ← sum_mul, pow_two]
    have sq := sq_nonneg (gc t + S2 fun p q => gf p q (go 0 + t) * S.g1 (dd p) (dd q))
    --> sq : 0 ≤ (gc t + S2 fun p q => gf p q (go 0 + t) * (S.g1 (dd p)) (dd q)) ^ 2
    simp only [S4, S2, mul_sub, sum_sub_distrib, mul_assoc (gc t), ← mul_sum _ _ (gc t)] at this e sq ⊢
    --> this : 0 ≤ ∑ x ∈ range nA, ∑ x_1 ∈ range nA, ∑ x_2 ∈ range nA, ∑ x_3 ∈ range nA, gf x x_1 (go 0 + t) * gf x_2 x_3 (go 0 + t) * S.KS (dd x) (dd x_1) (dd x_2) (dd x_3) - ∑ x ∈ range nA, ∑ x_1 ∈ range nA, ∑ x_2 ∈ range nA, ∑ x_3 ∈ range nA, gf x x_1 (go 0 + t) * gf x_2 x_3 (go 0 + t) * ((S.g1 (dd x)) (dd x_1) * (S.g1 (dd x_2)) (dd x_3))
    --> e : ∑ x ∈ range nA, ∑ x_1 ∈ range nA, ∑ x_2 ∈ range nA, ∑ x_3 ∈ range nA, gf x x_1 (go 0 + t) * gf x_2 x_3 (go 0 + t) * ((S.g1 (dd x)) (dd x_1) * (S.g1 (dd x_2)) (dd x_3)) = (∑ x ∈ range nA, ∑ x_1 ∈ range nA, gf x x_1 (go 0 + t) * (S.g1 (dd x)) (dd x_1)) ^ 2
    --> sq : 0 ≤ (gc t + ∑ x ∈ range nA, ∑ x_1 ∈ range nA, gf x x_1 (go 0 + t) * (S.g1 (dd x)) (dd x_1)) ^ 2
    --> ⊢ 0 ≤ ∑ x ∈ range nA, ∑ x_1 ∈ range nA, ∑ x_2 ∈ range nA, ∑ x_3 ∈ range nA, gf x x_1 (go 0 + t) * gf x_2 x_3 (go 0 + t) * S.KS (dd x) (dd x_1) (dd x_2) (dd x_3) + 2 * (gc t * ∑ i ∈ range nA, ∑ i_1 ∈ range nA, gf i i_1 (go 0 + t) * (S.g1 (dd i)) (dd i_1)) + gc t ^ 2
    linarith
  let NR := 12 + S.o1 PM
  let P : O →ₗ[ℝ] O →ₗ[ℝ] ℝ := (11 : ℝ) • S.g1 + ∑ q ∈ range nA, ∑ s ∈ range nA, PM q s • S.g2.compl₁₂ (tens.flip (dd q)) (tens.flip (dd s))
  have eP (f g) : P f g = 11 * S.g1 f g + S2 fun q s => PM q s * S.g4 f (dd q) g (dd s) := by
    simp only [P, S2, LinearMap.add_apply, LinearMap.smul_apply, LinearMap.sum_apply, LinearMap.compl₁₂_apply, LinearMap.flip_apply, smul_eq_mul]
  clear_value P
  let du (q) : O := ∑ p ∈ range nA, Sv q p • dd p
  have ex (f : O →ₗ[ℝ] O →ₗ[ℝ] ℝ) : S2 (fun q s => PM q s * f (dd q) (dd s)) = ∑ q ∈ range nA, ∑ s ∈ range nA, dot (du q) (du s) * f (dd q) (dd s) - 2 * ∑ q ∈ range nA, f (du q) (dd q) := by
    simp only [du, bsum']; simp only [lsum, S2, PM, DS_eq, sub_mul, sum_sub_distrib, mul_assoc, ← mul_sum]
    --> ⊢ ∑ x ∈ range nA, ∑ x_1 ∈ range nA, (∑ x_2 ∈ range nA, Sv x x_2 * ∑ x ∈ range nA, Sv x_1 x * (dot (dd x_2)) (dd x)) * (f (dd x)) (dd x_1) - 2 * ∑ i ∈ range nA, ∑ i_1 ∈ range nA, Sv i_1 i * (f (dd i)) (dd i_1) = ∑ x ∈ range nA, ∑ x_1 ∈ range nA, (∑ i ∈ range nA, Sv x i * ∑ j ∈ range nA, Sv x_1 j * (dot (dd i)) (dd j)) * (f (dd x)) (dd x_1) - 2 * ∑ x ∈ range nA, ∑ i ∈ range nA, Sv x i * (f (dd i)) (dd x)
    congr 2; /-> ⊢ ∑ i ∈ range nA, ∑ i_1 ∈ range nA, Sv i_1 i * (f (dd i)) (dd i_1) = ∑ x ∈ range nA, ∑ i ∈ range nA, Sv x i * (f (dd i)) (dd x) -/ exact sum_comm
  have ex2 (b) := ex (S.g2.compl₁₂ (tens b) (tens b))
  --> ex2 : ∀ (b : Dom Space), (S2 fun q s => PM q s * ((S.g2.compl₁₂ (tens b) (tens b)) (dd q)) (dd s)) = ∑ q ∈ range nA, ∑ s ∈ range nA, (dot (du q)) (du s) * ((S.g2.compl₁₂ (tens b) (tens b)) (dd q)) (dd s) - 2 * ∑ q ∈ range nA, ((S.g2.compl₁₂ (tens b) (tens b)) (du q)) (dd q)
  have ex := ex S.g1
  --> ex : (S2 fun q s => PM q s * (S.g1 (dd q)) (dd s)) = ∑ q ∈ range nA, ∑ s ∈ range nA, (dot (du q)) (du s) * (S.g1 (dd q)) (dd s) - 2 * ∑ q ∈ range nA, (S.g1 (du q)) (dd q)
  simp only [LinearMap.compl₁₂_apply] at ex2
  --> ex2 : ∀ (b : Dom Space), (S2 fun q s => PM q s * (S.g2 ((tens b) (dd q))) ((tens b) (dd s))) = ∑ q ∈ range nA, ∑ s ∈ range nA, (dot (du q)) (du s) * (S.g2 ((tens b) (dd q))) ((tens b) (dd s)) - 2 * ∑ q ∈ range nA, (S.g2 ((tens b) (du q))) ((tens b) (dd q))
  have yy (k) (B : O →ₗ[ℝ] O →ₗ[ℝ] ℝ) (h : ∀ b, 0 ≤ B b b) : 0 ≤ S2 fun p q => YY k p q * B (dd p) (dd q) := by
    simp only [YY, sum_mul, S2_sum]
    --> ⊢ 0 ≤ ∑ t ∈ range nA, S2 fun a b => yf k a t * yf k b t * (B (dd a)) (dd b)
    exact sum_nonneg fun t _ => by simpa only [bsum, smul_eq_mul, S2] using h (∑ p ∈ range nA, yf k p t • dd p)
  have ys (k) : YS k = S2 fun p q => YY k p q * dot (dd p) (dd q) := by simp only [YS, S2, DS_eq]
  have yP (k) : S2 (fun p q => YY k p q * P (dd p) (dd q)) = 11 * S.o1 (YY k) + S.o2 fun a b c d => YY k a c * PM b d := by
    rw [o2, S4b]; /-> ⊢ … = 11 * S.o1 (YY k) + S4 fun a b c d => YY k a b * PM c d * (S.g2 (pp a c)) (pp b d) -/ simp only [eP, o1, S2, S4, mul_add, sum_add_distrib, mul_left_comm _ (11 : ℝ), mul_assoc, ← mul_sum, pp]
  have iP := yy 0 P fun b => by have := S.numP (range nA) b du dd; simp only [eP, g4, ex2] at this ⊢; /-> b : O;  this : 0 ≤ 11 * (S.g1 b) b - 2 * ∑ x ∈ range nA, (S.g2 ((tens b) (du x))) ((tens b) (dd x)) + ∑ x ∈ range nA, ∑ x_1 ∈ range nA, (dot (du x)) (du x_1) * (S.g2 ((tens b) (dd x))) ((tens b) (dd x_1))  ⊢ 0 ≤ 11 * (S.g1 b) b + (∑ q ∈ range nA, ∑ s ∈ range nA, (dot (du q)) (du s) * (S.g2 ((tens b) (dd q))) ((tens b) (dd s)) - 2 * ∑ q ∈ range nA, (S.g2 ((tens b) (du q))) ((tens b) (dd q))) -/ linarith
  --> iP : 0 ≤ S2 fun p q => YY 0 p q * (P (dd p)) (dd q)
  have iH : 0 ≤ 2 * NR * YS 1 - S2 fun p q => YY 1 p q * P (dd p) (dd q) := by
    refine (yy 1 ((2 * NR) • dot - P) fun b => ?_).trans_eq ?_ <;> simp only [LinearMap.sub_apply, LinearMap.smul_apply, smul_eq_mul]
    --> b : O  ⊢ 0 ≤ 2 * NR * (dot b) b - (P b) b
    · have := S.numH (range nA) b du dd
      --> this : 0 ≤ 24 * (dot b) b - 11 * (S.g1 b) b - 2 * ∑ i ∈ range nA, S.hol b (du i) (dd i) + ∑ i ∈ range nA, ∑ j ∈ range nA, (dot (du i)) (du j) * S.hol b (dd i) (dd j)
      simp only [hol, g4, mul_sub, sum_sub_distrib, mul_left_comm _ (2 * dot b b), ← mul_sum] at this
      --> this : 0 ≤ 24 * (dot b) b - 11 * (S.g1 b) b - (2 * (dot b) b * (2 * ∑ i ∈ range nA, (S.g1 (du i)) (dd i)) - 2 * ∑ x ∈ range nA, (S.g2 ((tens b) (du x))) ((tens b) (dd x))) + (2 * (dot b) b * ∑ i ∈ range nA, ∑ i_1 ∈ range nA, (dot (du i)) (du i_1) * (S.g1 (dd i)) (dd i_1) - ∑ x ∈ range nA, ∑ x_1 ∈ range nA, (dot (du x)) (du x_1) * (S.g2 ((tens b) (dd x))) ((tens b) (dd x_1)))
      simp only [NR, o1, eP, ex, g4, ex2]; /-> ⊢ 0 ≤ 2 * (12 + (∑ q ∈ range nA, ∑ s ∈ range nA, (dot (du q)) (du s) * (S.g1 (dd q)) (dd s) - 2 * ∑ q ∈ range nA, (S.g1 (du q)) (dd q))) * (dot b) b - (11 * (S.g1 b) b + (∑ q ∈ range nA, ∑ s ∈ range nA, (dot (du q)) (du s) * (S.g2 ((tens b) (dd q))) ((tens b) (dd s)) - 2 * ∑ q ∈ range nA, (S.g2 ((tens b) (du q))) ((tens b) (dd q)))) -/ linarith
    --> ⊢ (S2 fun p q => YY 1 p q * (2 * NR * (dot (dd p)) (dd q) - (P (dd p)) (dd q))) = …
    · simp only [ys, S2, mul_sub, sum_sub_distrib, mul_left_comm _ (2 * NR), ← mul_sum]
  have iB : 0 ≤ 2 * YS 2 - S.o1 (YY 2) := by
    refine (yy 2 ((2 : ℝ) • dot - S.g1) fun b => ?_).trans_eq ?_ <;> simp only [LinearMap.sub_apply, LinearMap.smul_apply, smul_eq_mul]
    --> b : O  ⊢ 0 ≤ 2 * (dot b) b - (S.g1 b) b
    · linarith [S.pauli b]
    --> ⊢ (S2 fun p q => YY 2 p q * (2 * (dot (dd p)) (dd q) - (S.g1 (dd p)) (dd q))) = 2 * YS 2 - S.o1 (YY 2)
    · simp only [ys, o1, S2, mul_sub, sum_sub_distrib, mul_left_comm _ (2 : ℝ), ← mul_sum]
  rw [yP] at iP iH
  --> iP : 0 ≤ 11 * S.o1 (YY 0) + S.o2 fun a b c d => YY 0 a c * PM b d
  --> iH : 0 ≤ 2 * NR * YS 1 - (11 * S.o1 (YY 1) + S.o2 fun a b c d => YY 1 a c * PM b d)
  have eS : S.o1 (fun a b => S2 fun c d => XG c a d b * DS c d) + S.o2 (fun a b c d => XG c a b d) = (S4 fun p q r s => XX 0 p q r s * S.KS (dd p) (dd q) (dd r) (dd s)) +
      1 / 2 * S4 fun p q r s => (∑ m ∈ range nN, KM m p q * GK r s m) * S.KS (dd p) (dd q) (dd r) (dd s) := by
    rw [pA, pB]; simp only [S4_mul, S4_add]; /-> ⊢ (S4 fun a b c d => XG a b c d * DS a c * (S.g1 (dd b)) (dd d) + XG a b c d * (S.g2 (pp b c)) (pp a d)) = S4 fun a b c d => XX 0 a b c d * S.KS (dd a) (dd b) (dd c) (dd d) + 1 / 2 * ((∑ m ∈ range nN, KM m a b * GK c d m) * S.KS (dd a) (dd b) (dd c) (dd d)) -/ exact S4_ext fun p q r s => by simp only [XG, KS, DS_eq, pp]; /-> p q r s : ℕ  ⊢ (long) -/ ring
  have eT : 3 * S.o1 (fun a b => S2 fun c d => XX 1 c a d b * DS c d) + -2 * S.o2 (fun a b c d => XX 1 d a b c) + -1 * S.o2 (fun a b c d => XX 1 c a b d) = S4 fun p q r s => XX 1 p q r s * S.KT (dd p) (dd q) (dd r) (dd s) := by
    rw [S.pA (XX 1), S.pB (XX 1), S.pC (XX 1)]; simp only [S4_mul, S4_add]; /-> ⊢ (S4 fun a b c d => 3 * (XX 1 a b c d * DS a c * (S.g1 (dd b)) (dd d)) + -2 * (XX 1 a b c d * (S.g2 (pp b c)) (pp d a)) + -1 * (XX 1 a b c d * (S.g2 (pp b c)) (pp a d))) = … -/ exact S4_ext fun p q r s => by simp only [KT, DS_eq, pp]; /-> p q r s : ℕ  ⊢ 3 * (XX 1 p q r s * (dot (dd p)) (dd r) * (S.g1 (dd q)) (dd s)) + -2 * (XX 1 p q r s * (S.g2 ((tens (dd q)) (dd r))) ((tens (dd s)) (dd p))) + -1 * (XX 1 p q r s * (S.g2 ((tens (dd q)) (dd r))) ((tens (dd p)) (dd s))) = XX 1 p q r s * (3 * (dot (dd p)) (dd r) * (S.g1 (dd q)) (dd s) - 2 * S.g4 (dd q) (dd r) (dd s) (dd p) - S.g4 (dd q) (dd r) (dd p) (dd s)) -/ ring
  have eQ : S4 (fun p q r s => XX 2 p q r s * (4 * DS p r * DS q s - 2 * DS p s * DS q r)) + -2 * S.o1 (fun a b => S2 fun c d => XX 2 c b d a * DS c d) + -2 * S.o1 (fun a b => S2 fun c d => XX 2 b c a d * DS c d)
      + S.o1 (fun a b => S2 fun c d => XX 2 c b a d * DS c d) + S.o1 (fun a b => S2 fun c d => XX 2 b c d a * DS c d) + S.o2 (fun a b c d => XX 2 c d a b) = S4 fun p q r s => XX 2 p q r s * S.KQ (dd p) (dd q) (dd r) (dd s) := by
    rw [S.pE (XX 2), S.pF (XX 2), S.pG (XX 2), S.pI (XX 2), S.pD (XX 2)]; simp only [S4_mul, S4_add]; /-> ⊢ (S4 fun a b c d => XX 2 a b c d * (4 * DS a c * DS b d - 2 * DS a d * DS b c) + -2 * (XX 2 a b c d * DS a c * (S.g1 (dd d)) (dd b)) + -2 * (XX 2 a b c d * DS b d * (S.g1 (dd c)) (dd a)) + XX 2 a b c d * DS a d * (S.g1 (dd c)) (dd b) + XX 2 a b c d * DS b c * (S.g1 (dd d)) (dd a) + XX 2 a b c d * (S.g2 (pp c d)) (pp a b)) = … -/ exact S4_ext fun p q r s => by simp only [KQ, DS_eq, pp]; ring
  have a1 (f g : ℕ → ℕ → ℝ) : S.o1 (fun a b => f a b + g a b) = S.o1 f + S.o1 g := by simp only [o1, S2, add_mul, sum_add_distrib]
  have a2 (f g : ℕ → ℕ → ℝ) : S.o1 (fun a b => f a b - g a b) = S.o1 f - S.o1 g := by simp only [o1, S2, sub_mul, sum_sub_distrib]
  have a3 (k : ℝ) (f : ℕ → ℕ → ℝ) : S.o1 (fun a b => k * f a b) = k * S.o1 f := by simp only [o1, S2, mul_assoc, mul_sum]
  have b1 (f g : ℕ → ℕ → ℕ → ℕ → ℝ) : S.o2 (fun a b c d => f a b c d + g a b c d) = S.o2 f + S.o2 g := by simp only [o2, S4, add_mul, sum_add_distrib]
  have b2 (f g : ℕ → ℕ → ℕ → ℕ → ℝ) : S.o2 (fun a b c d => f a b c d - g a b c d) = S.o2 f - S.o2 g := by simp only [o2, S4, sub_mul, sum_sub_distrib]
  have b3 (k : ℝ) (f : ℕ → ℕ → ℕ → ℕ → ℝ) : S.o2 (fun a b c d => k * f a b c d) = k * S.o2 f := by simp only [o2, S4, mul_assoc, mul_sum]
  unfold hh WW ELo part1 part2 part3 part4
  simp only [add_mul, sub_mul, sum_add_distrib (s := range nA), sum_sub_distrib (s := range nA), mul_assoc _ (XX _ _ _ _ _), ← mul_sum (range nA) _ (2 : ℝ), ← mul_sum (range nA) _ (3 : ℝ)]
  simp only [NR, a1, a2, a3, b1, b2, b3] at iH ⊢
  --> iH : 0 ≤ 2 * (12 + S.o1 PM) * YS 1 - (11 * S.o1 (YY 1) + S.o2 fun a b c d => YY 1 a c * PM b d)
  --> ⊢ (long)
  simp only [S2, S4] at eS eT eQ iS iT iQ ⊢
  --> eS : ((S.o1 fun a b => ∑ x ∈ range nA, ∑ x_1 ∈ range nA, XG x a x_1 b * DS x x_1) + S.o2 fun a b c d => XG c a b d) = ∑ x ∈ range nA, ∑ x_1 ∈ range nA, ∑ x_2 ∈ range nA, ∑ x_3 ∈ range nA, XX 0 x x_1 x_2 x_3 * S.KS (dd x) (dd x_1) (dd x_2) (dd x_3) + 1 / 2 * ∑ x ∈ range nA, ∑ x_1 ∈ range nA, ∑ x_2 ∈ range nA, ∑ x_3 ∈ range nA, (∑ m ∈ range nN, KM m x x_1 * GK x_2 x_3 m) * S.KS (dd x) (dd x_1) (dd x_2) (dd x_3)
  --> eT : (((3 * S.o1 fun a b => ∑ x ∈ range nA, ∑ x_1 ∈ range nA, XX 1 x a x_1 b * DS x x_1) + …) + …) = ∑ x ∈ range nA, ∑ x_1 ∈ range nA, ∑ x_2 ∈ range nA, ∑ x_3 ∈ range nA, XX 1 x x_1 x_2 x_3 * S.KT (dd x) (dd x_1) (dd x_2) (dd x_3)
  --> iS : 0 ≤ (∑ x ∈ range nA, ∑ x_1 ∈ range nA, ∑ x_2 ∈ range nA, ∑ x_3 ∈ range nA, XX 0 x x_1 x_2 x_3 * S.KS (dd x) (dd x_1) (dd x_2) (dd x_3) + …) + ∑ t ∈ range (gn 0), gc t ^ 2
  --> iT : 0 ≤ ∑ x ∈ range nA, ∑ x_1 ∈ range nA, ∑ x_2 ∈ range nA, ∑ x_3 ∈ range nA, XX 1 x x_1 x_2 x_3 * S.KT (dd x) (dd x_1) (dd x_2) (dd x_3)
  --> iQ : 0 ≤ ∑ x ∈ range nA, ∑ x_1 ∈ range nA, ∑ x_2 ∈ range nA, ∑ x_3 ∈ range nA, XX 2 x x_1 x_2 x_3 * S.KQ (dd x) (dd x_1) (dd x_2) (dd x_3)
  --> ⊢ (long)
  linarith

set_option maxHeartbeats 1000000 in
theorem lower (F : Facts) (ob : ∀ (ψ : H1) (z : ℕ → ℝ), 0 ≤ kin ψ ψ - wip Vn (vl ψ) (vl ψ) + wip (om 0).1 (vl ψ) (vl ψ) - mu * dot (vl ψ) (vl ψ) + ∑ q ∈ range nF, dot (fh q) (vl ψ) * dot (dd q) (vl ψ)
    + 2 * ∑ v ∈ range nZ, z v * dot (gv v) (vl ψ) + ∑ v ∈ range nZ, ∑ w ∈ range nZ, NN v w * (z v * z w)) : ELo ≤ S.T - S.V1 Vn + S.V2 (fun r => 1 / r) / 2 + ENuc := by
  have i1 := S.twobody F
  --> i1 : 0 ≤ ((S.V2 fun r => 1 / r) - S.V2 fw) / 2 + S.o2 WW - ∑ R ∈ range (nB + 6), S2 fun p q => Zo R p q * (S.g2 (row (nRw + R))) (pp p q)
  have i2 := S.squares
  --> i2 : ELo + EQ + S.part4 + S.o1 hh + S.o2 WW ≤ ENuc + 12 * mu - 6 * fw 0 - NG 0 0 / 2 - ∑ F ∈ range 6, 24 * cb F * DS F F + S.part1 + S.part2 + S.part3 - 1 / 2 * S4 fun p q r s => (∑ m ∈ range nN, KM m p q * GK r s m) * S.KS (dd p) (dd q) (dd r) (dd s)
  obtain ⟨-, -, ⟨A6, ⟨AF, FU⟩, UV, VM, BZ, N0, hv, hb, hk⟩, -, -, -, -, -, -, ⟨-, hp, -⟩, -⟩ := F
  --> A6 : 6 ≤ nA;  AF : nA ≤ nF;  FU : nF ≤ nU;  UV : nU ≤ nV;  VM : nV ≤ nM;  BZ : nB ≤ nZ;  N0 : 0 < nN
  --> hv : ∀ v < nZ, fr v < 6 ∧ (di v < nV ∨ nM ≤ di v);  hb : ∀ v < nB, di v < nM
  --> hk : ∀ m < nN, ∀ p < nA, ik m p = 0 ∨ nV ≤ ik m p ∧ ik m p < nM ∧ km (ik m p) = m ∧ kp (ik m p) = p
  --> hp : psd nA fun a b => hh a b
  have AM : nA ≤ nM := by omega
  have i3 : 0 ≤ S.o1 hh := by
    have k (x : Bool) := psd_ip hp fun a => an (n := 11) (so x (dd a)) S.F
    --> k : ∀ (x : Bool), 0 ≤ ∑ a ∈ range nA, ∑ b ∈ range nA, hh a b * (ip ((an ((so x) (dd a))) S.F)) ((an ((so x) (dd b))) S.F)
    simp only [o1, S2, g1_eq, Fintype.sum_bool, mul_add, sum_add_distrib]; /-> ⊢ 0 ≤ ∑ x ∈ range nA, ∑ x_1 ∈ range nA, hh x x_1 * (ip ((an ((so true) (dd x))) S.F)) ((an ((so true) (dd x_1))) S.F) + ∑ x ∈ range nA, ∑ x_1 ∈ range nA, hh x x_1 * (ip ((an ((so false) (dd x))) S.F)) ((an ((so false) (dd x_1))) S.F) -/ exact add_nonneg (k _) (k _)
  have i4 := S.onsager ker_fw (range nN) om NG node_psd (dl 0) (range nA) dd KM fun m p q => by simp only [KM, or_comm]; /-> m p q : ℕ  ⊢ (if ik m p = 0 ∨ ik m q = 0 then 0 else kc m q p - kc m p q) = -if ik m p = 0 ∨ ik m q = 0 then 0 else kc m p q - kc m q p -/ split_ifs <;> ring
  --> i4 : 0 ≤ 12 * fw 0 + S.V2 fw + 2 * ∑ m ∈ range nN, (∑ x ∈ range nA ×ˢ range nA, KM m x.1 x.2 * (S.g1 ((mul (om m)) (dd x.1))) (dd x.2) - dl 0 m * S.V1 (om m).val) + ∑ m ∈ range nN, ∑ l ∈ range nN, NG m l * (dl 0 m * dl 0 l + ∑ x ∈ range nA ×ˢ range nA, ∑ y ∈ range nA ×ˢ range nA, KM m x.1 x.2 * KM l y.1 y.2 * S.KS (dd x.1) (dd x.2) (dd y.1) (dd y.2))
  have o1' : ∑ m ∈ range nN, ∑ l ∈ range nN, NG m l * (dl 0 m * dl 0 l) = NG 0 0 := by simp [dl, N0]
  have o2' : ∑ m ∈ range nN, ∑ l ∈ range nN, NG m l * S4 (fun p q r s => KM m p q * KM l r s * S.KS (dd p) (dd q) (dd r) (dd s)) = S4 fun p q r s => (∑ m ∈ range nN, KM m p q * GK r s m) * S.KS (dd p) (dd q) (dd r) (dd s) := by
    simp only [GK, mul_sum, sum_mul, S4_sum, S4_mul]; /-> ⊢ (∑ x ∈ range nN, ∑ x_1 ∈ range nN, S4 fun a b c d => NG x x_1 * (KM x a b * KM x_1 c d * S.KS (dd a) (dd b) (dd c) (dd d))) = ∑ x ∈ range nN, ∑ t ∈ range nN, S4 fun a b c d => KM x a b * (NG x t * KM t c d) * S.KS (dd a) (dd b) (dd c) (dd d) -/ exact rcongr fun m _ => rcongr fun l _ => S4_ext fun _ _ _ _ => by ring
  simp only [S4_prod, mul_add, sum_add_distrib, o1', o2', sum_sub_distrib, dl_sum N0] at i4
  --> i4 : 0 ≤ 12 * fw 0 + S.V2 fw + 2 * (∑ x ∈ range nN, ∑ x_1 ∈ range nA ×ˢ range nA, KM x x_1.1 x_1.2 * (S.g1 ((mul (om x)) (dd x_1.1))) (dd x_1.2) - S.V1 (om 0).val) + (NG 0 0 + S4 fun p q r s => (∑ m ∈ range nN, KM m p q * GK r s m) * S.KS (dd p) (dd q) (dd r) (dd s))
  simp only [sum_product] at i4
  --> i4 : 0 ≤ 12 * fw 0 + S.V2 fw + 2 * (∑ x ∈ range nN, ∑ x_1 ∈ range nA, ∑ x_2 ∈ range nA, KM x x_1 x_2 * (S.g1 ((mul (om x)) (dd x_1))) (dd x_2) - S.V1 (om 0).val) + …
  let eta (v) : O := ∑ w ∈ range nZ, Eg v w • dd (di w) + ∑ p ∈ range nA, Ee v p • dd p
  have i5 := S.lift (om 0) mu (range nF) (range nZ) fh dd gv NN ob (fun v => dd (fr v)) eta fun v w => by unfold NN; split_ifs with h; /-> v w : ℕ;  h : fr v = fr w  ⊢ Nd v (lj w) = 0 ∨ dd (fr v) = dd (fr w) -/ exacts [.inr (congrArg dd h), .inl rfl]
  --> i5 : 0 ≤ S.T - S.V1 Vn + S.V1 (om 0).val - mu * 12 + ∑ i ∈ range nF, (S.g1 (fh i)) (dd i) + 2 * ∑ j ∈ range nZ, S.g4 (gv j) (eta j) (dd (fr j)) (dd (fr j)) + ∑ j ∈ range nZ, ∑ l ∈ range nZ, NN j l * ((dot (eta j)) (eta l) * S.g4 (dd (fr j)) (dd (fr j)) (dd (fr j)) (dd (fr j)))
  clear ob o1' o2' hp
  have fA (v) (h : v < nZ) : fr v < nA := (hv v h).1.trans_le A6
  have ec (v) : ∑ w ∈ range nZ, NN v w * dot (eta v) (eta w) = cost v := by
    have m (v w) (x : ℝ) : (if fr v = fr w then Eg v w * x else 0) = Eg v w * x := by unfold Eg; /-> ⊢ (if fr v = fr w then (if fr v = fr w then dl v w * zq v / 2 + (As v (lj w) - As w (lj v)) else 0) * x else 0) = (if fr v = fr w then dl v w * zq v / 2 + (As v (lj w) - As w (lj v)) else 0) * x -/ split_ifs <;> simp
    have e (v i) : Ed v i = dot (dd i) (eta v) := by simp only [Ed, m, eta, map_add, rsum, DS_eq]
    refine rcongr fun u _ => ?_
    --> u : ℕ;  x✝ : u < nZ
    --> ⊢ NN v u * (dot (eta v)) (eta u) = if fr v = fr u then NN v u * ((∑ w ∈ range nZ, if fr v = fr w then Eg v w * EZ u w else 0) + ∑ p ∈ range nA, Ee v p * EA u p) else 0
    split_ifs with h; swap; /-> h : ¬fr v = fr u  ⊢ NN v u * (dot (eta v)) (eta u) = 0 -/ simp [NN, h]
    --> h : fr v = fr u  ⊢ NN v u * (dot (eta v)) (eta u) = …
    rw [show eta v = _ + _ from rfl, LinearMap.map_add₂, lsum, lsum]; simp only [EA, EZ, e, ← h]; congr 2
    --> ⊢ ∑ i ∈ range nZ, Eg v i * (dot (dd (di i))) (eta u) = ∑ x ∈ range nZ, if fr v = fr x then Eg v x * if fr v = fr x then (dot (dd (di x))) (eta u) else 0 else 0
    exact rcongr fun w _ => by rw [← m]; /-> w : ℕ;  x✝ : w < nZ  ⊢ (if fr v = fr w then Eg v w * (dot (dd (di w))) (eta u) else 0) = if fr v = fr w then Eg v w * if fr v = fr w then (dot (dd (di w))) (eta u) else 0 else 0 -/ split_ifs <;> rfl
  simp only [← mul_assoc (NN _ _), ← sum_mul, ec] at i5
  --> i5 : 0 ≤ … + ∑ x ∈ range nZ, cost x * S.g4 (dd (fr x)) (dd (fr x)) (dd (fr x)) (dd (fr x))
  let b (v) : O →ₗ[ℝ] O →ₗ[ℝ] ℝ := tens.compr₂ (S.g2.flip (pp (fr v) (fr v)))
  have eb (v f g) : S.g4 f g (dd (fr v)) (dd (fr v)) = b v f g := rfl
  have bc (v f g) : b v f g = b v g f := S.g4_sw _ _ _ _
  have be (v w) (h : fr v = fr w) : b v = b w := by simp only [b, h]
  clear_value b
  have frag {n} (hn : n ≤ nZ) (f : ℕ → ℕ → ℝ) : ∑ F ∈ range 6, ∑ v ∈ range n, (if fr v = F then f v F else 0) = ∑ v ∈ range n, f v (fr v) := by
    rw [sum_comm]; /-> ⊢ (∑ y ∈ range n, ∑ x ∈ range 6, if fr y = x then f y x else 0) = ∑ v ∈ range n, f v (fr v) -/ exact rcongr fun v h => by simp [(hv v (by omega)).1]
  have e3 : S.part3 = ∑ v ∈ range nZ, (zq v * b v (xv v) (xv v) + Zl v * b v (dd (fr v)) (xv v) - cost v * b v (dd (fr v)) (dd (fr v))) := by
    rw [part3, S.pD fun c d a b => if c < 6 then dl c d * CT c a b else 0]
    --> ⊢ (S4 fun p q r s => (if p < 6 then dl p q * CT p r s else 0) * (S.g2 (pp r s)) (pp p q)) = …
    simp only [S4, ite_mul, zero_mul, sum_ite_irrel, sum_const_zero, lt_sum A6, mul_assoc, ← mul_sum]
    --> ⊢ ∑ i ∈ range 6, ∑ x ∈ range nA, dl i x * ∑ i_1 ∈ range nA, ∑ i_2 ∈ range nA, CT i i_1 i_2 * (S.g2 (pp i_1 i_2)) (pp i x) = …
    trans ∑ F ∈ range 6, ∑ v ∈ range nZ, if fr v = F then S2 fun p q => ((zq v * Xi v p + dl (fr v) p * Zl v) * Xi v q - dl (fr v) p * dl (fr v) q * cost v) * S.g2 (pp p q) (pp F F) else 0
    --> ⊢ … = ∑ F ∈ range 6, ∑ v ∈ range nZ, if fr v = F then S2 fun p q => ((zq v * Xi v p + dl (fr v) p * Zl v) * Xi v q - dl (fr v) p * dl (fr v) q * cost v) * (S.g2 (pp p q)) (pp F F) else 0
    · refine rcongr fun F h => ?_
      --> F : ℕ;  h : F < 6
      --> ⊢ ∑ x ∈ range nA, dl F x * ∑ i ∈ range nA, ∑ i_1 ∈ range nA, CT F i i_1 * (S.g2 (pp i i_1)) (pp F x) = …
      rw [dl_sum (by omega)]; simp only [CT, sum_mul]
      --> ⊢ ∑ x ∈ range nA, ∑ i ∈ range nA, ∑ i_1 ∈ range nZ, (if fr i_1 = F then (zq i_1 * Xi i_1 x + dl (fr i_1) x * Zl i_1) * Xi i_1 i - dl (fr i_1) x * dl (fr i_1) i * cost i_1 else 0) * (S.g2 (pp x i)) (pp F F) = …
      exact (S2_sum _ _).trans (rcongr fun v _ => by split_ifs <;> simp [S2])
    --> ⊢ (∑ F ∈ range 6, ∑ v ∈ range nZ, if fr v = F then S2 fun p q => ((zq v * Xi v p + dl (fr v) p * Zl v) * Xi v q - dl (fr v) p * dl (fr v) q * cost v) * (S.g2 (pp p q)) (pp F F) else 0) = …
    rw [frag le_rfl]; refine rcongr fun v h => ?_
    --> v : ℕ;  h : v < nZ  ⊢ (S2 fun p q => … * (S.g2 (pp p q)) (pp (fr v) (fr v))) = … - …
    simp only [S2, pp, eb, sub_mul, add_mul, sum_sub_distrib, sum_add_distrib, mul_assoc, ← mul_sum, dl_sum (fA v h)]
    --> ⊢ zq v * ∑ i ∈ range nA, Xi v i * ∑ i_1 ∈ range nA, Xi v i_1 * ((b v) (dd i)) (dd i_1) + Zl v * ∑ i ∈ range nA, Xi v i * ((b v) (dd (fr v))) (dd i) - … = zq v * ((b v) (xv v)) (xv v) + Zl v * ((b v) (dd (fr v))) (xv v) - cost v * ((b v) (dd (fr v))) (dd (fr v))
    rw [xv, bsum', rsum]
  have e4 : ∑ v ∈ range nZ, b v (gv v) (eta v) = ∑ v ∈ range nZ, (zq v / 2 * b v (gv v) (gv v) + zq v * b v (gv v) (xv v) + Zl v / 2 * b v (gv v) (dd (fr v))) := by
    have t1 (v) (h : v < nZ) : eta v = ∑ w ∈ range nZ, Eg v w • gv w + zq v • xv v + (Zl v / 2) • dd (fr v) := by
      simp only [eta, Ee, gv, sub_smul, add_smul, smul_sub, sum_sub_distrib, sum_add_distrib, mul_smul, dl_vsum (fA v h), sum_smul]
      --> ⊢ ∑ w ∈ range nZ, Eg v w • dd (di w) + (∑ x ∈ range nA, zq v • Xi v x • dd x + (Zl v / 2) • dd (fr v) - ∑ x ∈ range nA, ∑ x_1 ∈ range nZ, Eg v x_1 • Xi x_1 x • dd x) = ∑ x ∈ range nZ, Eg v x • dd (di x) - ∑ x ∈ range nZ, Eg v x • xv x + zq v • xv v + (Zl v / 2) • dd (fr v)
      rw [sum_comm (s := range nA)]; simp only [← smul_sum, xv]; /-> ⊢ ∑ w ∈ range nZ, Eg v w • dd (di w) + (zq v • ∑ x ∈ range nA, Xi v x • dd x + (Zl v / 2) • dd (fr v) - ∑ x ∈ range nZ, Eg v x • ∑ x_1 ∈ range nA, Xi x x_1 • dd x_1) = ∑ w ∈ range nZ, Eg v w • dd (di w) - ∑ x ∈ range nZ, Eg v x • ∑ p ∈ range nA, Xi x p • dd p + zq v • ∑ p ∈ range nA, Xi v p • dd p + (Zl v / 2) • dd (fr v) -/ abel
    have t2 (v w) : Eg v w * b v (gv v) (gv w) + Eg w v * b w (gv w) (gv v) = 2 * (dl v w * (zq v / 2 * b v (gv v) (gv w))) := by
      by_cases e : v = w
      --> e : v = w
      · simp [e, Eg, dl]; /-> ⊢ zq w / 2 * ((b w) (gv w)) (gv w) + zq w / 2 * ((b w) (gv w)) (gv w) = 2 * (zq w / 2 * ((b w) (gv w)) (gv w)) -/ ring
      --> e : ¬v = w
      by_cases h : fr v = fr w
      --> h : fr v = fr w
      · simp [Eg, h, be v w h, dl, e, Ne.symm e, bc w (gv w) (gv v)]; /-> ⊢ (As v (lj w) - As w (lj v)) * ((b w) (gv v)) (gv w) + (As w (lj v) - As v (lj w)) * ((b w) (gv v)) (gv w) = 0 -/ ring
      --> h : ¬fr v = fr w
      · simp [Eg, h, Ne.symm h, dl, e]
    have t3 := rcongr (n := nZ) fun v h => (rcongr (n := nZ) fun w _ => t2 v w).trans (by rw [← mul_sum, dl_sum h] : _ = 2 * (zq v / 2 * b v (gv v) (gv v)))
    --> t3 : ∑ i ∈ range nZ, ∑ i_1 ∈ range nZ, (Eg i i_1 * ((b i) (gv i)) (gv i_1) + Eg i_1 i * ((b i_1) (gv i_1)) (gv i)) = ∑ i ∈ range nZ, 2 * (zq i / 2 * ((b i) (gv i)) (gv i))
    simp only [sum_add_distrib, ← mul_sum] at t3
    --> t3 : ∑ x ∈ range nZ, ∑ x_1 ∈ range nZ, Eg x x_1 * ((b x) (gv x)) (gv x_1) + ∑ x ∈ range nZ, ∑ x_1 ∈ range nZ, Eg x_1 x * ((b x_1) (gv x_1)) (gv x) = 2 * ∑ i ∈ range nZ, zq i / 2 * ((b i) (gv i)) (gv i)
    rw [sum_comm (f := fun v w => Eg w v * b w (gv w) (gv v))] at t3
    --> t3 : … + ∑ y ∈ range nZ, ∑ x ∈ range nZ, Eg y x * ((b y) (gv y)) (gv x) = …
    rw [rcongr fun v h => congrArg (b v (gv v)) (t1 v h)]
    --> ⊢ ∑ i ∈ range nZ, ((b i) (gv i)) (∑ w ∈ range nZ, Eg i w • gv w + zq i • xv i + (Zl i / 2) • dd (fr i)) = …
    simp only [map_add, rsum, map_smul, smul_eq_mul, sum_add_distrib]; /-> ⊢ ∑ x ∈ range nZ, ∑ i ∈ range nZ, Eg x i * ((b x) (gv x)) (gv i) + ∑ x ∈ range nZ, zq x * ((b x) (gv x)) (xv x) + ∑ x ∈ range nZ, Zl x / 2 * ((b x) (gv x)) (dd (fr x)) = ∑ x ∈ range nZ, zq x / 2 * ((b x) (gv x)) (gv x) + ∑ x ∈ range nZ, zq x * ((b x) (gv x)) (xv x) + ∑ x ∈ range nZ, Zl x / 2 * ((b x) (gv x)) (dd (fr x)) -/ linarith
  have e5 : 2 * ∑ v ∈ range nZ, b v (gv v) (eta v) + ∑ v ∈ range nZ, cost v * b v (dd (fr v)) (dd (fr v)) + S.part3 =
      ∑ v ∈ range nB, zb v * b v (dd (fr v)) (dd (di v)) + ∑ v ∈ range nZ, zq v * b v (dd (di v)) (dd (di v)) := by
    rw [e3, e4, ← lt_sum BZ]; simp only [mul_sum, ← sum_add_distrib]; refine rcongr fun v _ => ?_
    --> v : ℕ;  x✝ : v < nZ
    --> ⊢ 2 * (zq v / 2 * ((b v) (gv v)) (gv v) + zq v * ((b v) (gv v)) (xv v) + Zl v / 2 * ((b v) (gv v)) (dd (fr v))) + … + (zq v * ((b v) (xv v)) (xv v) + Zl v * ((b v) (dd (fr v))) (xv v) - cost v * ((b v) (dd (fr v))) (dd (fr v))) = (if v < nB then … else 0) + …
    simp only [gv, map_sub, LinearMap.sub_apply, bc v _ (dd (fr v)), bc v (xv v) (dd (di v)), Zl]; /-> ⊢ 2 * (zq v / 2 * (((b v) (dd (di v))) (dd (di v)) - ((b v) (dd (di v))) (xv v) - (((b v) (dd (di v))) (xv v) - ((b v) (xv v)) (xv v))) + zq v * (((b v) (dd (di v))) (xv v) - ((b v) (xv v)) (xv v)) + (if v < nB then zb v else 0) / 2 * (((b v) (dd (fr v))) (dd (di v)) - ((b v) (dd (fr v))) (xv v))) + … + (zq v * ((b v) (xv v)) (xv v) + (if v < nB then zb v else 0) * ((b v) (dd (fr v))) (xv v) - …) = … -/ split_ifs <;> ring
  have e6 : ∑ R ∈ range (nB + 6), (S2 fun p q => Zo R p q * S.g2 (row (nRw + R)) (pp p q)) = 2 * ∑ v ∈ range nB, ∑ q ∈ range nA, bf v q * S.g4 (dd (fr v)) (dd (di v)) (dd (fr v)) (dd q)
      + ∑ v ∈ range nB, zb v * b v (dd (fr v)) (dd (di v)) + ∑ v ∈ range nZ, zd v * b v (dd (di v)) (dd (di v)) := by
    have d (v) (h : v < nZ) : eo (di v) = dd (di v) := (if_pos (hv v h).2).symm
    rw [sum_range_add, mul_sum, ← sum_add_distrib]; congr 1
    --> ⊢ (∑ x ∈ range nB, S2 fun p q => Zo x p q * (S.g2 (row (nRw + x))) (pp p q)) = ∑ x ∈ range nB, (2 * ∑ q ∈ range nA, bf x q * S.g4 (dd (fr x)) (dd (di x)) (dd (fr x)) (dd q) + zb x * ((b x) (dd (fr x))) (dd (di x)))
    · refine rcongr fun v h => ?_
      --> v : ℕ;  h : v < nB
      --> ⊢ (S2 fun p q => Zo v p q * (S.g2 (row (nRw + v))) (pp p q)) = 2 * ∑ q ∈ range nA, bf v q * S.g4 (dd (fr v)) (dd (di v)) (dd (fr v)) (dd q) + zb v * ((b v) (dd (fr v))) (dd (di v))
      have f := fA v (by omega)
      --> f : fr v < nA
      have : row (nRw + v) = tens (dd (fr v)) (dd (di v)) := by simp [row, nRs, h, ri, rj, d v (by omega), dd_lo (show fr v < nV by omega)]
      simp only [this, Zo, h, if_true, S2, mul_assoc, add_mul, ← mul_sum, sum_add_distrib, dl_sum f, pp, ← eb]
    --> ⊢ (∑ x ∈ range 6, S2 fun p q => Zo (nB + x) p q * (S.g2 (row (nRw + (nB + x)))) (pp p q)) = …
    · simp only [← eb]
      --> ⊢ … = ∑ x ∈ range nZ, zd x * S.g4 (dd (di x)) (dd (di x)) (dd (fr x)) (dd (fr x))
      rw [← frag le_rfl fun v F => zd v * S.g4 (dd (di v)) (dd (di v)) (dd F) (dd F)]; refine rcongr fun F h => ?_
      --> F : ℕ;  h : F < 6
      --> ⊢ (S2 fun p q => Zo (nB + F) p q * (S.g2 (row (nRw + (nB + F)))) (pp p q)) = ∑ v ∈ range nZ, if fr v = F then zd v * S.g4 (dd (di v)) (dd (di v)) (dd F) (dd F) else 0
      simp only [Zo, show ¬nB + F < nB by omega, if_false, Nat.add_sub_cancel_left, S2, mul_assoc, ← mul_sum, dl_sum (show F < nA by omega)]
      --> ⊢ (S.g2 (row (nRw + (nB + F)))) (pp F F) = …
      have := row_ap (S.g2.flip (pp F F)) (nRw + (nB + F))
      --> this : (S.g2.flip (pp F F)) (row (nRw + (nB + F))) = if nRw + (nB + F) < nRs then (S.g2.flip (pp F F)) ((tens (eo (ri (nRw + (nB + F))))) (eo (rj (nRw + (nB + F))))) else ∑ v ∈ range nZ, if fr v = nRw + (nB + F) - nRs then zd v * (S.g2.flip (pp F F)) ((tens (eo (di v))) (eo (di v))) else 0
      simp only [LinearMap.flip_apply] at this
      --> this : (S.g2 (row (nRw + (nB + F)))) (pp F F) = if nRw + (nB + F) < nRs then (S.g2 …) (pp F F) else ∑ v ∈ range nZ, if fr v = nRw + (nB + F) - nRs then zd v * (S.g2 ((tens (eo (di v))) (eo (di v)))) (pp F F) else 0
      rw [this]
      --> ⊢ (if nRw + (nB + F) < nRs then (S.g2 ((tens (eo (ri (nRw + (nB + F))))) (eo (rj (nRw + (nB + F)))))) (pp F F) else ∑ v ∈ range nZ, if fr v = nRw + (nB + F) - nRs then zd v * (S.g2 ((tens (eo (di v))) (eo (di v)))) (pp F F) else 0) = …
      rw [← add_assoc, nRs, if_neg (by omega), Nat.add_sub_cancel_left]; /-> ⊢ (∑ v ∈ range nZ, if fr v = F then … else 0) = … -/ exact rcongr fun v h => by rw [d v h]; /-> v : ℕ;  h : v < nZ  ⊢ (if fr v = F then zd v * (S.g2 ((tens (dd (di v))) (dd (di v)))) (pp F F) else 0) = … -/ rfl
  let fv (F q) : O := ∑ i ∈ range nM, FV F q i • dd i
  have efv (F q) : fv F q = ∑ v ∈ range nB, (dl (fr v) F * bf v q) • dd (di v) + ∑ p ∈ range nA, ba F q p • dd p := by
    simp only [fv, FV, add_smul, sum_add_distrib, sum_smul, ite_smul, zero_smul, lt_sum AM]; congr 1
    --> ⊢ (∑ x ∈ range nM, ∑ x_1 ∈ range nB, if di x_1 = x then (dl (fr x_1) F * bf x_1 q) • dd x else 0) = …
    rw [sum_comm]; /-> ⊢ (∑ y ∈ range nB, ∑ x ∈ range nM, if di y = x then (dl (fr y) F * bf y q) • dd x else 0) = … -/ exact rcongr fun v h => by simp [hb v h]
  let fh0 (q) : O := ∑ i ∈ range nM, FH0 q i • dd i
  have q1 : ∑ q ∈ range nF, S.g1 (fh q) (dd q) = ∑ q ∈ range nA, S.g1 (fh0 q) (dd q) + ∑ F ∈ range 6, ∑ i ∈ range nF, ∑ j ∈ range nF, HQ F i j * S.g1 (dd j) (dd i) := by
    simp only [fh, fh0, lsum, FH, add_mul, sum_add_distrib, ite_mul, zero_mul, sum_ite_irrel, sum_const_zero, lt_sum AF, lt_sum (show nF ≤ nM by omega), sum_mul]
    --> ⊢ ∑ i ∈ range nA, ∑ x ∈ range nM, FH0 i x * (S.g1 (dd x)) (dd i) + ∑ x ∈ range nF, ∑ i ∈ range nF, ∑ i_1 ∈ range 6, HQ i_1 x i * (S.g1 (dd i)) (dd x) = ∑ i ∈ range nA, ∑ x ∈ range nM, FH0 i x * (S.g1 (dd x)) (dd i) + …
    congr 1; /-> ⊢ ∑ x ∈ range nF, ∑ i ∈ range nF, ∑ i_1 ∈ range 6, HQ i_1 x i * (S.g1 (dd i)) (dd x) = ∑ F ∈ range 6, ∑ i ∈ range nF, ∑ j ∈ range nF, HQ F i j * (S.g1 (dd j)) (dd i) -/ exact (rcongr fun _ _ => sum_comm).trans sum_comm
  have q2 : S.part4 = ∑ F ∈ range 6, t0 F ^ 2 * S.g2 (pp F F) (pp F F) := by
    simp only [part4, o2, S4, ite_mul, zero_mul, sum_ite_irrel, sum_const_zero, lt_sum A6, mul_assoc, ← mul_sum]
    --> ⊢ ∑ i ∈ range 6, ∑ x ∈ range nA, dl i x * ∑ i_1 ∈ range nA, dl i i_1 * ∑ i_2 ∈ range nA, dl i i_2 * (t0 i ^ 2 * (S.g2 (pp i x)) (pp i_1 i_2)) = …
    exact rcongr fun F h => by simp only [dl_sum (show F < nA by omega)]
  have q3 : ∑ F ∈ range 6, ∑ i ∈ range nF, 2 * t0 F * (TY F i * S.g2 (pp i i) (pp F F)) = ∑ v ∈ range nZ, zd v * b v (dd (di v)) (dd (di v)) - ∑ v ∈ range nZ, zq v * b v (dd (di v)) (dd (di v)) := by
    simp only [TY, sum_mul, mul_sum, ← sum_sub_distrib]
    --> ⊢ ∑ x ∈ range 6, ∑ x_1 ∈ range nF, ∑ i ∈ range nZ, 2 * t0 x * ((if di i = x_1 then dl (fr i) x * ty i else 0) * (S.g2 (pp x_1 x_1)) (pp x x)) = ∑ x ∈ range nZ, (zd x * ((b x) (dd (di x))) (dd (di x)) - zq x * ((b x) (dd (di x))) (dd (di x)))
    refine ((rcongr fun _ _ => sum_comm).trans sum_comm).trans (rcongr fun v h => ?_)
    --> v : ℕ;  h : v < nZ
    --> ⊢ ∑ x ∈ range 6, ∑ x_1 ∈ range nF, 2 * t0 x * ((if di v = x_1 then dl (fr v) x * ty v else 0) * (S.g2 (pp x_1 x_1)) (pp x x)) = zd v * ((b v) (dd (di v))) (dd (di v)) - zq v * ((b v) (dd (di v))) (dd (di v))
    by_cases k : di v < nF <;> simp [zq, ty, k, dl, (hv v h).1, ← eb, pp]; /-> k : di v < nF  ⊢ 2 * t0 (fr v) * (t1 v ^ 2 * (S.g2 ((tens (dd (di v))) (dd (di v)))) ((tens (dd (fr v))) (dd (fr v)))) = zd v * S.g4 (dd (di v)) (dd (di v)) (dd (fr v)) (dd (fr v)) - (zd v - 2 * t0 (fr v) * t1 v ^ 2) * S.g4 (dd (di v)) (dd (di v)) (dd (fr v)) (dd (fr v)) -/ ring
  have q4 := sum_nonneg fun F (h : F ∈ range 6) => S.qcond (F := F) (by have := mem_range.1 h; /-> F : ℕ;  h : F ∈ range 6;  this : F < 6  ⊢ F < nF -/ omega)
  --> q4 : 0 ≤ ∑ i ∈ range 6, (∑ i_1 ∈ range nF, ∑ j ∈ range nF, 2 * (TQ i i_1 * TQ i j * DS i_1 j ^ 2) - ∑ i_1 ∈ range nF, ∑ j ∈ range nF, HQ i i_1 j * (S.g1 (dd j)) (dd i_1) + t0 i ^ 2 * (S.g2 (pp i i)) (pp i i) + ∑ i_1 ∈ range nF, 2 * t0 i * (TY i i_1 * (S.g2 (pp i_1 i_1)) (pp i i)))
  rw [sum_add_distrib, sum_add_distrib, sum_sub_distrib, ← EQ, ← q2, q3] at q4
  --> q4 : 0 ≤ EQ - ∑ x ∈ range 6, ∑ i ∈ range nF, ∑ j ∈ range nF, HQ x i j * (S.g1 (dd j)) (dd i) + S.part4 + (∑ v ∈ range nZ, zd v * ((b v) (dd (di v))) (dd (di v)) - ∑ v ∈ range nZ, zq v * ((b v) (dd (di v))) (dd (di v)))
  have efh (q) : fh0 q = ∑ F ∈ range 6, (4 * DS F F) • fv F q - ∑ m ∈ range nN, ∑ p ∈ range nA, KM m p q • mul (om m) (dd p) - ∑ p ∈ range nA, he q p • dd p := by
    simp only [fh0, FH0, sub_smul, sum_sub_distrib, sum_smul, ite_smul, zero_smul, lt_sum AM]; congr 2
    --> ⊢ ∑ x ∈ range nM, ∑ i ∈ range 6, (4 * DS i i * FV i q x) • dd x = ∑ F ∈ range 6, (4 * DS F F) • fv F q
    · rw [sum_comm]; /-> ⊢ ∑ y ∈ range 6, ∑ x ∈ range nM, (4 * DS y y * FV y q x) • dd x = ∑ F ∈ range 6, (4 * DS F F) • fv F q -/ simp only [fv, smul_sum, smul_smul]
    --> ⊢ (∑ x ∈ range nM, ∑ x_1 ∈ range nN, ∑ x_2 ∈ range nA, if ik x_1 x_2 = x then KM x_1 x_2 q • dd x else 0) = …
    · rw [sum_comm]; refine rcongr fun m hm => ?_
      --> m : ℕ;  hm : m < nN
      --> ⊢ (∑ x ∈ range nM, ∑ x_1 ∈ range nA, if ik m x_1 = x then KM m x_1 q • dd x else 0) = …
      rw [sum_comm]; refine rcongr fun p hp => ?_
      --> p : ℕ;  hp : p < nA
      --> ⊢ (∑ x ∈ range nM, if ik m p = x then KM m p q • dd x else 0) = KM m p q • (mul (om m)) (dd p)
      rcases hk m hm p hp with h | ⟨a, b, c, d⟩
      --> h : ik m p = 0
      · simp [KM, h]
      --> eb : ∀ (v : ℕ) (f g : O), S.g4 f g (dd (fr v)) (dd (fr v)) = ((b✝ v) f) g
      --> bc : ∀ (v : ℕ) (f g : O), ((b✝ v) f) g = ((b✝ v) g) f;  be : ∀ (v w : ℕ), fr v = fr w → b✝ v = b✝ w
      --> e3 : S.part3 = ∑ v ∈ range nZ, (zq v * ((b✝ v) (xv v)) (xv v) + Zl v * ((b✝ v) (dd (fr v))) (xv v) - cost v * ((b✝ v) (dd (fr v))) (dd (fr v)))
      --> e4 : ∑ v ∈ range nZ, ((b✝ v) (gv v)) (eta v) = ∑ v ∈ range nZ, (zq v / 2 * ((b✝ v) (gv v)) (gv v) + zq v * ((b✝ v) (gv v)) (xv v) + Zl v / 2 * ((b✝ v) (gv v)) (dd (fr v)))
      --> e5 : 2 * ∑ v ∈ range nZ, ((b✝ v) (gv v)) (eta v) + ∑ v ∈ range nZ, cost v * ((b✝ v) (dd (fr v))) (dd (fr v)) + S.part3 = ∑ v ∈ range nB, zb v * ((b✝ v) (dd (fr v))) (dd (di v)) + ∑ v ∈ range nZ, zq v * ((b✝ v) (dd (di v))) (dd (di v))
      --> e6 : … = … + ∑ v ∈ range nB, zb v * ((b✝ v) (dd (fr v))) (dd (di v)) + ∑ v ∈ range nZ, zd v * ((b✝ v) (dd (di v))) (dd (di v))
      --> q3 : … = ∑ v ∈ range nZ, zd v * ((b✝ v) (dd (di v))) (dd (di v)) - ∑ v ∈ range nZ, zq v * ((b✝ v) (dd (di v))) (dd (di v))
      --> q4 : 0 ≤ … + (∑ v ∈ range nZ, zd v * ((b✝ v) (dd (di v))) (dd (di v)) - ∑ v ∈ range nZ, zq v * ((b✝ v) (dd (di v))) (dd (di v)))
      --> a : nV ≤ ik m p;  b : ik m p < nM;  c : km (ik m p) = m;  d : kp (ik m p) = p
      · rw [sum_ite_eq, if_pos (mem_range.2 b), dd, if_neg (by omega), c, d, dd_lo (by omega)]
  have e7 : ∑ q ∈ range nA, S.g1 (fh0 q) (dd q) = ∑ F ∈ range 6, 4 * DS F F * ∑ q ∈ range nA, S.g1 (fv F q) (dd q) - ∑ m ∈ range nN, ∑ p ∈ range nA, ∑ q ∈ range nA, KM m p q * S.g1 (mul (om m) (dd p)) (dd q) - S.o1 fun a b => he b a := by
    simp only [efh, LinearMap.map_sub₂, LinearMap.map_sum₂, LinearMap.map_smul₂, smul_eq_mul, sum_sub_distrib, mul_sum]; congr 1; congr 1
    --> ⊢ ∑ x ∈ range nA, ∑ x_1 ∈ range 6, 4 * DS x_1 x_1 * (S.g1 (fv x_1 x)) (dd x) = ∑ x ∈ range 6, ∑ i ∈ range nA, 4 * DS x x * (S.g1 (fv x i)) (dd i)
    exacts [sum_comm, sum_comm.trans (rcongr fun _ _ => sum_comm), sum_comm]
  have i6 (F) : 0 ≤ 24 * cb F * DS F F - (11 * cb F * S.g1 (dd F) (dd F) - 2 * DS F F * S.o1 (FG F)) - 4 * DS F F * ∑ q ∈ range nA, S.g1 (fv F q) (dd q)
      + 2 * ∑ v ∈ range nB, (if fr v = F then ∑ q ∈ range nA, bf v q * S.g4 (dd F) (dd (di v)) (dd F) (dd q) else 0) - S2 fun p q => (FG F p q - 2 * ba F q p) * S.g2 (pp F p) (pp F q) := by
    have c0 : 0 < cb F := exp_pos _
    have eg (p q) : dot (fv F p) (fv F q) = cb F * FG F p q := by rw [FG, mul_div_cancel₀ _ c0.ne']; /-> ⊢ (dot (fv F p)) (fv F q) = ∑ i ∈ range nM, FV F p i * FS F q i -/ simp only [fv, bsum', FS, DS_eq]
    have e : ∑ v ∈ range nB, (if fr v = F then ∑ q ∈ range nA, bf v q * S.g4 (dd F) (dd (di v)) (dd F) (dd q) else 0) =
        ∑ q ∈ range nA, S.g4 (dd F) (fv F q) (dd F) (dd q) - ∑ p ∈ range nA, ∑ q ∈ range nA, ba F q p * S.g4 (dd F) (dd p) (dd F) (dd q) := by
      simp only [g4, efv, map_add, map_sum, map_smul, LinearMap.add_apply, LinearMap.sum_apply, LinearMap.smul_apply, smul_eq_mul, sum_add_distrib]
      rw [sum_comm (s := range nA) (t := range nA), add_sub_cancel_right, sum_comm]; /-> ⊢ (∑ x ∈ range nB, if fr x = F then ∑ x_1 ∈ range nA, bf x x_1 * (S.g2 ((tens (dd F)) (dd (di x)))) ((tens (dd F)) (dd x_1)) else 0) = ∑ y ∈ range nB, ∑ x ∈ range nA, dl (fr y) F * bf y x * (S.g2 ((tens (dd F)) (dd (di y)))) ((tens (dd F)) (dd x)) -/ simp [dl]
    have := mul_nonneg c0.le (S.numH (range nA) (dd F) (fun q => (cb F)⁻¹ • fv F q) dd)
    --> this : 0 ≤ cb F * (24 * (dot (dd F)) (dd F) - 11 * (S.g1 (dd F)) (dd F) - 2 * ∑ i ∈ range nA, S.hol (dd F) ((cb F)⁻¹ • fv F i) (dd i) + ∑ i ∈ range nA, ∑ j ∈ range nA, (dot ((cb F)⁻¹ • fv F i)) ((cb F)⁻¹ • fv F j) * S.hol (dd F) (dd i) (dd j))
    rw [e]; clear_value fv
    --> ⊢ 0 ≤ … + 2 * (∑ q ∈ range nA, S.g4 (dd F) (fv F q) (dd F) (dd q) - ∑ p ∈ range nA, ∑ q ∈ range nA, ba F q p * S.g4 (dd F) (dd p) (dd F) (dd q)) - …
    simp only [hol, g4, map_smul, LinearMap.smul_apply, smul_eq_mul, eg, ← DS_eq, mul_sub, sum_sub_distrib, mul_assoc, mul_left_comm (FG _ _ _), ← mul_sum] at this
    simp only [o1, S2, g4, pp, sub_mul, sum_sub_distrib, mul_assoc, ← mul_sum]
    exact this.trans_eq (by field_simp; ring)
  have i7 := sum_nonneg fun F (_ : F ∈ range 6) => i6 F
  --> i7 : 0 ≤ ∑ i ∈ range 6, ((24 * cb i * DS i i - (11 * cb i * (S.g1 (dd i)) (dd i) - 2 * DS i i * S.o1 (FG i)) - 4 * DS i i * ∑ q ∈ range nA, (S.g1 (fv i q)) (dd q) + 2 * ∑ v ∈ range nB, if fr v = i then ∑ q ∈ range nA, bf v q * S.g4 (dd i) (dd (di v)) (dd i) (dd q) else 0) - S2 fun p q => (FG i p q - 2 * ba i q p) * (S.g2 (pp i p)) (pp i q))
  have e8 : S.part1 = S.o1 (fun a b => he b a) + ∑ F ∈ range 6, (11 * cb F * S.g1 (dd F) (dd F) - 2 * DS F F * S.o1 (FG F)) := by
    simp only [part1, o1, S2, add_mul, sum_add_distrib, sum_mul]; congr 1
    --> ⊢ ∑ x ∈ range nA, ∑ x_1 ∈ range nA, ∑ i ∈ range 6, (11 * cb i * (dl i x * dl i x_1) - 2 * DS i i * FG i x x_1) * (S.g1 (dd x)) (dd x_1) = ∑ x ∈ range 6, (11 * cb x * (S.g1 (dd x)) (dd x) - 2 * DS x x * ∑ x_1 ∈ range nA, ∑ x_2 ∈ range nA, FG x x_1 x_2 * (S.g1 (dd x_1)) (dd x_2))
    refine (S2_sum _ _).trans (rcongr fun F h => ?_)
    --> F : ℕ;  h : F < 6
    --> ⊢ (S2 fun x x_1 => (11 * cb F * (dl F x * dl F x_1) - 2 * DS F F * FG F x x_1) * (S.g1 (dd x)) (dd x_1)) = 11 * cb F * (S.g1 (dd F)) (dd F) - 2 * DS F F * ∑ x ∈ range nA, ∑ x_1 ∈ range nA, FG F x x_1 * (S.g1 (dd x)) (dd x_1)
    simp only [S2, sub_mul, sum_sub_distrib, mul_assoc, ← mul_sum, dl_sum (show F < nA by omega)]
  have e9 : S.part2 = ∑ F ∈ range 6, S2 fun p q => (FG F p q - 2 * ba F q p) * S.g2 (pp F p) (pp F q) := by
    simp only [part2, o2, S4, ite_mul, zero_mul, sum_ite_irrel, sum_const_zero, lt_sum A6, mul_assoc, ← mul_sum]
    --> ⊢ ∑ i ∈ range 6, ∑ x ∈ range nA, ∑ x_1 ∈ range nA, dl i x_1 * ∑ i_1 ∈ range nA, (FG i x i_1 - 2 * ba i i_1 x) * (S.g2 (pp i x)) (pp x_1 i_1) = …
    exact rcongr fun F h => by simp only [dl_sum (show F < nA by omega), S2]
  simp only [sum_sub_distrib (s := range 6), sum_add_distrib (s := range 6), ← mul_sum (range 6), frag BZ] at i7 e8
  --> i7 : 0 ≤ ∑ x ∈ range 6, 24 * cb x * DS x x - (∑ x ∈ range 6, 11 * cb x * (S.g1 (dd x)) (dd x) - ∑ x ∈ range 6, 2 * DS x x * S.o1 (FG x)) - ∑ x ∈ range 6, 4 * DS x x * ∑ q ∈ range nA, (S.g1 (fv x q)) (dd q) + 2 * ∑ v ∈ range nB, ∑ q ∈ range nA, bf v q * S.g4 (dd (fr v)) (dd (di v)) (dd (fr v)) (dd q) - ∑ x ∈ range 6, S2 fun p q => (FG x p q - 2 * ba x q p) * (S.g2 (pp x p)) (pp x q)
  --> e8 : S.part1 = (S.o1 fun a b => he b a) + (∑ x ∈ range 6, 11 * cb x * (S.g1 (dd x)) (dd x) - ∑ x ∈ range 6, 2 * DS x x * S.o1 (FG x))
  simp only [eb] at i5
  --> i5 : 0 ≤ … + 2 * ∑ x ∈ range nZ, ((b x) (gv x)) (eta x) + ∑ x ∈ range nZ, cost x * ((b x) (dd (fr x))) (dd (fr x))
  linarith only [i1, i2, i3, i4, i5, i7, e5, e6, e7, e8, e9, q1, q4]
end St

end LB
end
end

theorem LB.final (F : Facts) {a b : ℝ} (a0 : a ≤ 0) (ha : a ≤ Numerics.ELo) (hb : Numerics.EUp < b) : Claim a ∧ ¬Claim b := by
  have lo : ∀ e ∈ (molecule 12 6 nuclei).energy '' {ψ | (molecule 12 6 nuclei).IsState ψ}, a ≤ e := by
    rintro _ ⟨ψ, h, rfl⟩
    --> ψ : (Fin 12 → Space) → ℝ;  h : ψ ∈ {ψ | (molecule 12 6 nuclei).IsState ψ}
    --> ⊢ a ≤ (molecule 12 6 nuclei).energy ψ
    obtain ⟨S, e⟩ := LB.toSt h
    --> S : St
    --> e : (molecule 12 6 nuclei).energy ψ = S.T - S.V1 Vn + (S.V2 fun r => 1 / r) / 2 + nuclearRepulsion nuclei
    rw [e, LB.ENuc_eq]; /-> ⊢ a ≤ S.T - S.V1 Vn + (S.V2 fun r => 1 / r) / 2 + Numerics.ENuc -/ exact ha.trans (S.lower F (LB.onebody F))
  exact ⟨Real.le_sInf lo a0, fun h => (LB.upper_num (fun ψ s => le_trans h (csInf_le ⟨a, lo⟩ ⟨ψ, s, rfl⟩)) F).not_gt hb⟩

theorem main : Facts → Claim (-30.98546) ∧ ¬Claim (-30.78053) :=
  fun F => LB.final F (by norm_num) F.2.2.2.2.2.2.2.2.2.1.1 F.1.1
```
